# Critical charge of BeLiH₂⁻: bounds proved in Lean

## Problem

I want rigorous lower and upper bounds on the least nuclear charge that binds ten electrons. Start from the cluster BeLiH₂⁻, and scale all its nuclear charges by one factor, so that their sum is a real number Z > 0. The nuclei stay fixed, and the Lean file below gives their positions in bohr. The quantity is the infimum of the Z at which the lowest energy with ten electrons is strictly below that with one fewer. The Hamiltonian is the nonrelativistic Coulomb one for point charges, with no other interaction.

## Result

The exact value is between 6.87000 and 9.00000000000000000001. The bounds differ by 24% of the upper one.

## The claim in Lean 4

```lean
import Mathlib

open MeasureTheory

abbrev Space := EuclideanSpace ℝ (Fin 3)

/-- `N` quantum particles: their masses, their potential energy, and a condition on their wave function. -/
structure Particles (N : ℕ) where
  mass : Fin N → ℝ
  potential : (Fin N → Space) → ℝ
  Allowed : ((Fin N → Space) → ℝ) → Prop

def Particles.IsState {N : ℕ} (S : Particles N) (ψ : (Fin N → Space) → ℝ) : Prop :=
  ContDiff ℝ (⊤ : ℕ∞) ψ ∧ HasCompactSupport ψ ∧ S.Allowed ψ ∧ ∫ x, ψ x ^ 2 = 1

noncomputable def kinetic {N : ℕ} (mass : Fin N → ℝ) (ψ : (Fin N → Space) → ℝ)
    (x : Fin N → Space) : ℝ :=
  ∑ i, ∑ k, fderiv ℝ ψ x (Pi.single i (EuclideanSpace.single k 1)) ^ 2 / (2 * mass i)

noncomputable def Particles.energy {N : ℕ} (S : Particles N) (ψ : (Fin N → Space) → ℝ) : ℝ :=
  ∫ x, (kinetic S.mass ψ x + S.potential x * ψ x ^ 2)

noncomputable def Particles.groundEnergy {N : ℕ} (S : Particles N) : ℝ :=
  sInf (S.energy '' {ψ | S.IsState ψ})

/-- The Pauli principle for electrons, of which the first `up` have spin up and the rest spin down. -/
def Pauli {N : ℕ} (up : ℕ) (ψ : (Fin N → Space) → ℝ) : Prop :=
  ∀ i j : Fin N, i ≠ j → (i.val < up ↔ j.val < up) → ∀ x, ψ (x ∘ Equiv.swap i j) = -ψ x

/-- The Coulomb energy of electrons at `x`, among nuclei given as (charge, position). -/
noncomputable def coulomb {N : ℕ} (nuclei : List (ℝ × Space)) (x : Fin N → Space) : ℝ :=
  ∑ i, ((∑ j ∈ Finset.Iio i, 1 / ‖x i - x j‖) - (nuclei.map fun n => n.1 / ‖x i - n.2‖).sum)

/-- The Coulomb repulsion of the nuclei, with each pair counted once. -/
noncomputable def nuclearRepulsion : List (ℝ × Space) → ℝ
  | [] => 0
  | n :: rest => (rest.map fun m => n.1 * m.1 / ‖n.2 - m.2‖).sum + nuclearRepulsion rest

/-- `N` electrons, `up` of them with spin up, among fixed nuclei. -/
noncomputable def molecule (N up : ℕ) (nuclei : List (ℝ × Space)) : Particles N where
  mass _ := 1
  potential x := coulomb nuclei x + nuclearRepulsion nuclei
  Allowed := Pauli up

/-- The same particles, with a further condition on their wave function. -/
def Particles.restrict {N : ℕ} (S : Particles N) (P : ((Fin N → Space) → ℝ) → Prop) : Particles N :=
  { S with Allowed := fun ψ => S.Allowed ψ ∧ P ψ }

/-- The same particles, with `V` added to their potential energy. -/
def Particles.perturb {N : ℕ} (S : Particles N) (V : (Fin N → Space) → ℝ) : Particles N :=
  { S with potential := fun x => S.potential x + V x }

/-- The energy levels, by the min-max principle. They are counted from 0, with multiplicity. -/
noncomputable def Particles.level {N : ℕ} (S : Particles N) (k : ℕ) : ℝ :=
  sInf {E | ∃ ψ : Fin (k + 1) → (Fin N → Space) → ℝ, ∀ c : Fin (k + 1) → ℝ, ∑ a, c a ^ 2 = 1 →
    S.IsState (∑ a, c a • ψ a) ∧ S.energy (∑ a, c a • ψ a) ≤ E}

noncomputable def mean {N : ℕ} (f ψ : (Fin N → Space) → ℝ) : ℝ :=
  ∫ x, f x * ψ x ^ 2

/-- The value of `A` in the ground state, or its least value if there are several: the lower limit of
`A ψ` as the energy of `ψ` tends to the lowest. -/
noncomputable def Particles.groundValue {N : ℕ} (S : Particles N) (A : ((Fin N → Space) → ℝ) → ℝ) : ℝ :=
  sSup {a | ∃ ε > 0, ∀ ψ, S.IsState ψ → S.energy ψ ≤ S.groundEnergy + ε → a ≤ A ψ}

noncomputable def nuclei : List (ℝ × Space) :=
  [(4, !₂[0, 0, 2.266]), (3, !₂[0, 0, -2.683]), (1, !₂[0, 0, -5.932]),
   (1, !₂[0, 0, 4.916])]

noncomputable def scaled (Z : ℝ) : List (ℝ × Space) :=
  nuclei.map fun n => (Z * n.1 / 9, n.2)

noncomputable def quantity : ℝ :=
  sInf {Z : ℝ | 0 < Z ∧
    (molecule 10 5 (scaled Z)).groundEnergy < (molecule 9 5 (scaled Z)).groundEnergy}

def Claim (bound : ℝ) : Prop :=
  bound ≤ quantity
```

## Numerical facts

These assertions were checked in ball arithmetic. The proof assumes them, as the proposition `Facts` about exact real numbers, with their definitions in the namespace `Numerics`. A body of `...` stands for an array in the certificate.

```python
bits = 128

# ---------- The nuclei (charges as fractions of Z), and the charge ZS at which the certificates are made.
def nq(n: Nat) -> Real:
    return 4 / 9 if n == 0 else (3 / 9 if n == 1 else 1 / 9)
def nz(n: Nat) -> Real:
    return 2.266 if n == 0 else (-2.683 if n == 1 else (-5.932 if n == 2 else 4.916))
def ZS() -> Real: ...

# ---------- A trial function of 7 electrons: a sum of products of orbitals, which are sums of Gaussians.
def gN() -> Nat: ...
def gO() -> Nat: ...
def gT() -> Nat: ...
def gal(a: Nat) -> Real: ...
def gce(a: Nat, k: Nat) -> Real: ...
def gco(p: Nat, a: Nat) -> Real: ...
def gct(t: Nat) -> Real: ...
def gor(t: Nat, i: Nat) -> Nat: ...
def gsw(i: Nat, j: Nat, t: Nat) -> Nat: ...
def gm(p: Real, q: Real) -> Real:
    return p * q / (p + q)
def gcl(p: Real, d: Real) -> Real:
    return 2 * pi / p * boys(0, p * d)
@table(gN(), gN(), 3)
def gP(a: Nat, b: Nat, k: Nat) -> Real:
    return (gal(a) * gce(a, k) + gal(b) * gce(b, k)) / (gal(a) + gal(b))
@table(gN(), gN())
def gE(a: Nat, b: Nat) -> Real:
    return exp(-gm(gal(a), gal(b)) * sum((gce(a, k) - gce(b, k)) ** 2 for k in range(3)))
@table(gN(), gN())
def gS(a: Nat, b: Nat) -> Real:
    return gE(a, b) * sqrt(pi / (gal(a) + gal(b))) ** 3
@table(3, gN(), gN())
def gK(k: Nat, a: Nat, b: Nat) -> Real:
    return 2 * gm(gal(a), gal(b)) * (1 - 2 * gm(gal(a), gal(b)) * (gce(a, k) - gce(b, k)) ** 2) * gS(a, b)
@table(gN(), gN())
def gV(a: Nat, b: Nat) -> Real:
    return gE(a, b) * sum(nq(n) * gcl(gal(a) + gal(b), gP(a, b, 0) ** 2 + gP(a, b, 1) ** 2 + (gP(a, b, 2) - nz(n)) ** 2) for n in range(4))
def gee(p: Real, q: Real, d: Real) -> Real:
    return sqrt(pi / (p + q)) ** 3 * gcl(gm(p, q), d)
def gG0(a: Nat, b: Nat, c: Nat, d: Nat) -> Real:
    return gE(a, b) * gE(c, d) * gee(gal(a) + gal(b), gal(c) + gal(d), sum((gP(a, b, k) - gP(c, d, k)) ** 2 for k in range(3)))
@table(gN(), gN(), gN(), gN())
def gH(a: Nat, b: Nat, c: Nat, d: Nat) -> Real:
    return 0 if a < b or c < d or a < c else gG0(a, b, c, d)
def gH1(a: Nat, b: Nat, c: Nat, d: Nat) -> Real:
    return gH(c, d, a, b) if a < c else gH(a, b, c, d)
def gH2(a: Nat, b: Nat, c: Nat, d: Nat) -> Real:
    return gH1(a, b, d, c) if c < d else gH1(a, b, c, d)
def gG(a: Nat, b: Nat, c: Nat, d: Nat) -> Real:
    return gH2(b, a, c, d) if a < b else gH2(a, b, c, d)
@table(gN(), gN(), gN(), gO())
def gG1(a: Nat, b: Nat, c: Nat, s: Nat) -> Real:
    return sum(gco(s, d) * gG(a, b, c, d) for d in range(gN()))
@table(gN(), gN(), gO(), gO())
def gG2(a: Nat, b: Nat, r: Nat, s: Nat) -> Real:
    return sum(gco(r, c) * gG1(a, b, c, s) for c in range(gN()))
@table(gN(), gO(), gO(), gO())
def gG3(a: Nat, q: Nat, r: Nat, s: Nat) -> Real:
    return sum(gco(q, b) * gG2(a, b, r, s) for b in range(gN()))
@table(gO(), gO(), gO(), gO())
def oG(p: Nat, q: Nat, r: Nat, s: Nat) -> Real:
    return sum(gco(p, a) * gG3(a, q, r, s) for a in range(gN()))
@table(gO(), gO())
def oS(p: Nat, q: Nat) -> Real:
    return sum(gco(p, a) * sum(gco(q, b) * gS(a, b) for b in range(gN())) for a in range(gN()))
@table(gO(), gO())
def oV(p: Nat, q: Nat) -> Real:
    return sum(gco(p, a) * sum(gco(q, b) * gV(a, b) for b in range(gN())) for a in range(gN()))
@table(3, gO(), gO())
def oK(k: Nat, p: Nat, q: Nat) -> Real:
    return sum(gco(p, a) * sum(gco(q, b) * gK(k, a, b) for b in range(gN())) for a in range(gN()))
def oX(t: Nat, s: Nat, i: Nat, j: Nat) -> Real:
    return prod(1 if l == i or l == j else oS(gor(t, l), gor(s, l)) for l in range(7))
tS = sum(gct(t) * sum(gct(s) * prod(oS(gor(t, l), gor(s, l)) for l in range(7)) for s in range(gT())) for t in range(gT()))
def tK1(i: Nat, k: Nat) -> Real:
    return sum(gct(t) * sum(gct(s) * (oK(k, gor(t, i), gor(s, i)) * oX(t, s, i, i)) for s in range(gT())) for t in range(gT()))
def tV1(i: Nat) -> Real:
    return sum(gct(t) * sum(gct(s) * (oV(gor(t, i), gor(s, i)) * oX(t, s, i, i)) for s in range(gT())) for t in range(gT()))
def tR1(i: Nat, j: Nat) -> Real:
    return 0 if j == i else sum(gct(t) * sum(gct(s) * (oG(gor(t, i), gor(s, i), gor(t, j), gor(s, j)) * oX(t, s, i, j)) for s in range(gT())) for t in range(gT()))
# The trial energy is tH - Z * tV.
tH = sum(sum(tK1(i, k) for k in range(3)) / 2 + sum(tR1(i, j) for j in range(7)) / 2 for i in range(7)) / tS
tV = sum(tV1(i) for i in range(7)) / tS
assert 0 < tS and all(0 < gal(a) for a in range(gN())) and all(i == j or not i // 4 == j // 4 or (gsw(i, j, t) < gT() and gsw(i, j, gsw(i, j, t)) == t and gct(gsw(i, j, t)) == -gct(t) and gor(gsw(i, j, t), j if k == i else (i if k == j else k)) == gor(t, k)) for i in range(7) for j in range(7) for t in range(gT()) for k in range(7))

# ---------- The grid in cylindrical coordinates (rho, z).
def nI() -> Nat: ...
def nJ() -> Nat: ...
def hrn(i: Nat) -> Nat: ...
def hzn(j: Nat) -> Nat: ...
def ern(i: Nat) -> Nat: ...
def ezn(j: Nat) -> Nat: ...
@table(nI() + 1)
def rn(i: Nat) -> Nat:
    return sum(hrn(k) + 1 for k in range(i))
@table(nJ() + 1)
def zn(j: Nat) -> Nat:
    return sum(hzn(k) + 1 for k in range(j))
@table(nI() + 1)
def gr(i: Nat) -> Real:
    return rn(i) / 4096
@table(nJ() + 1)
def gz(j: Nat) -> Real:
    return zn(j) / 4096 - 128
def gs(i: Nat) -> Real:
    return gr(i) ** 2
def dr(i: Nat) -> Real:
    return gr(i + 1) - gr(i)
def dz(j: Nat) -> Real:
    return gz(j + 1) - gz(j)
def ds(i: Nat) -> Real:
    return gs(i + 1) - gs(i)
def kp(i: Nat) -> Real:
    return dr(i) / (gr(i) + gr(i + 1))
def vol(i: Nat, j: Nat) -> Real:
    return pi * ds(i) * dz(j)
assert rn(nI()) == 524288 and zn(nJ()) == 1048576
assert all(3 / 4 * dr(i) ** 2 + 256 * (dr(i) * kp(i)) ** 2 <= ern(i + a) / 16777216 for i in range(nI()) for a in range(2)) and all(3 / 4 * dz(j) ** 2 <= ezn(j + b) / 16777216 for j in range(nJ()) for b in range(2))

# ---------- The pair inequalities. Certificate c = 0 is the weighted one for 10 electrons, c = 1 the energy bound for 9.
def rh(m: Nat) -> Nat:
    return 18 if m == 0 else (12 if m == 1 else (5 if m == 2 else 2))
def rk(c: Nat, m: Nat) -> Nat:
    return 2 * rh(m)
def nF() -> Nat: ...
def sri(i: Nat) -> Nat: ...
def szi(j: Nat) -> Nat: ...
def srw(i: Nat, a: Nat) -> Nat: ...
def szw(j: Nat, b: Nat) -> Nat: ...
def sco(c: Nat, k: Nat, i: Nat, j: Nat) -> Nat: ...
def wn(c: Nat, j: Nat, i: Nat) -> Nat: ...
def un(c: Nat, j: Nat, i: Nat) -> Nat: ...
def tn(c: Nat, j: Nat, i: Nat) -> Nat: ...
def Un(c: Nat, j: Nat, i: Nat) -> Nat: ...
def bb(c: Nat, k: Nat) -> Real: ...
@table(2 * (nJ() + 1) * (nI() + 1) * nF())
def Ft(x: Nat) -> Nat:
    i = x // nF() % (nI() + 1)
    y = x // nF() // (nI() + 1)
    j = y % (nJ() + 1)
    return sum(srw(i, a) * szw(j, b) * sco(y // (nJ() + 1), x % nF(), sri(i) + a, szi(j) + b) for a in range(4) for b in range(4)) // 4294967296 % 2147483648
@table(2, nJ() + 1, nI() + 1, 4)
def Fa(c: Nat, j: Nat, i: Nat, m: Nat) -> Nat:
    return ((c * (nJ() + 1) + j) * (nI() + 1) + i) * nF() + sum(rk(c, l) for l in range(m))
@table(2, nJ() + 1, nI() + 1, 4)
def Fs(c: Nat, j: Nat, i: Nat, m: Nat) -> Nat:
    return sum(Ft(Fa(c, j, i, m) + k) for k in range(rk(c, m)))
def df(a: Nat, b: Nat) -> Nat:
    return (a - b) + (b - a)
def nod(P: Nat, D: Nat, E: Nat) -> Nat:
    t = P * P * (E // 1024 + 1) // 536870912 + 1
    return 0 if t < 1000000000 and 2 * (P * P * (D // 1024 + 1)) + t * t <= 576460752303423488 else 1
def pol(n: Nat, k: Nat, l: Nat, e: Nat, k1: Nat, k2: Nat, k3: Nat) -> Nat:
    s1 = n * n * l
    s2 = 4 * n * k * l
    s3 = l * (df(3 * k, l) * df(3 * k, l))
    return (e + 134217728 * (s1 + s2 + s3) - (268435456 * (n * n * n) + 2 * (k1 * s1 + k2 * s2 + k3 * s3))) // (n * n * n) + 1
def ang(n: Nat, k0: Nat, k1: Nat, k2: Nat, k3: Nat, D: Nat, R: Nat) -> Nat:
    E = 4 * R // n + 1
    e = (k0 + k1 + k2 + k3 + 4) * (n * n * n) + (2 * df(k2, 67108864) + 12 * df(k3, 67108864)) * n
    return sum(nod(pol(n, n - l, l, e, k1, k2, k3), D + E * l, E) for l in range(n + 1))
# The same test as ang, unrolled for speed.
def an4(k0: Nat, k1: Nat, k2: Nat, k3: Nat, D: Nat, R: Nat) -> Nat:
    E = 4 * R // 4 + 1
    e = (k0 + k1 + k2 + k3 + 4) * 64 + (2 * df(k2, 67108864) + 12 * df(k3, 67108864)) * 4
    return nod((e + 0 - (17179869184 + 2 * (k1 * 0 + k2 * 0 + k3 * 0))) // 64 + 1, D + E * 0, E) + nod((e + 17179869184 - (17179869184 + 2 * (k1 * 16 + k2 * 48 + k3 * 64))) // 64 + 1, D + E * 1, E) + nod((e + 17179869184 - (17179869184 + 2 * (k1 * 32 + k2 * 64 + k3 * 32))) // 64 + 1, D + E * 2, E) + nod((e + 12884901888 - (17179869184 + 2 * (k1 * 48 + k2 * 48 + k3 * 0))) // 64 + 1, D + E * 3, E) + nod((e + 17179869184 - (17179869184 + 2 * (k1 * 64 + k2 * 0 + k3 * 64))) // 64 + 1, D + E * 4, E)
# Left out here: 4 repetitive lines, which define an16.

def angs(k0: Nat, k1: Nat, k2: Nat, k3: Nat, D: Nat, R: Nat) -> Nat:
    return 0 if 0 < k1 and 0 < k2 and 0 < k3 and (an4(k0, k1, k2, k3, D, R) == 0 or an16(k0, k1, k2, k3, D, R) == 0 or ang(64, k0, k1, k2, k3, D, R) == 0 or ang(512, k0, k1, k2, k3, D, R) == 0) else 1
# The dot products of the features use Winograd's identity, with two features in each word, for three nodes at a time.
@table(2 * (nJ() + 1) * (nI() + 1) * nF() - 1)
def ywd(x: Nat) -> Nat:
    return Ft(x) + 4294967296 * Ft(x + 1)
def xwd(x: Nat, n: Nat) -> Nat:
    return Ft(x + n + 1) + 4294967296 * Ft(x + n)
def wg(s: Nat) -> Nat:
    return (s // 4294967296) * (s % 4294967296)
@table(2, nJ() + 1, nI() + 1, 4)
def Fq(c: Nat, j: Nat, i: Nat, m: Nat) -> Nat:
    return 67108864 * Fs(c, j, i, m) + sum(Ft(Fa(c, j, i, m) + 2 * n) * Ft(Fa(c, j, i, m) + 2 * n + 1) for n in range(rh(m)))
def kq(g: Nat, s: Nat, W: Nat) -> Nat:
    return (g + 67108864 * W - s) // W
def pr3(c: Nat, k: Nat, l: Nat, r: Nat, a0_0: Nat, a0_1: Nat, a0_2: Nat, a0_3: Nat, a0_4: Nat, a0_5: Nat, a0_6: Nat, a0_7: Nat, a0_8: Nat, a0_9: Nat, a0_10: Nat, a0_11: Nat, a0_12: Nat, a0_13: Nat, a0_14: Nat, a0_15: Nat, a0_16: Nat, a0_17: Nat, a1_0: Nat, a1_1: Nat, a1_2: Nat, a1_3: Nat, a1_4: Nat, a1_5: Nat, a1_6: Nat, a1_7: Nat, a1_8: Nat, a1_9: Nat, a1_10: Nat, a1_11: Nat, a2_0: Nat, a2_1: Nat, a2_2: Nat, a2_3: Nat, a2_4: Nat, a3_0: Nat, a3_1: Nat, aq0: Nat, aq1: Nat, aq2: Nat, aq3: Nat, a_w: Nat, a_u: Nat, a_t: Nat, a_U: Nat, a_z: Nat, a_e: Nat, b0_0: Nat, b0_1: Nat, b0_2: Nat, b0_3: Nat, b0_4: Nat, b0_5: Nat, b0_6: Nat, b0_7: Nat, b0_8: Nat, b0_9: Nat, b0_10: Nat, b0_11: Nat, b0_12: Nat, b0_13: Nat, b0_14: Nat, b0_15: Nat, b0_16: Nat, b0_17: Nat, b1_0: Nat, b1_1: Nat, b1_2: Nat, b1_3: Nat, b1_4: Nat, b1_5: Nat, b1_6: Nat, b1_7: Nat, b1_8: Nat, b1_9: Nat, b1_10: Nat, b1_11: Nat, b2_0: Nat, b2_1: Nat, b2_2: Nat, b2_3: Nat, b2_4: Nat, b3_0: Nat, b3_1: Nat, bq0: Nat, bq1: Nat, bq2: Nat, bq3: Nat, b_w: Nat, b_u: Nat, b_t: Nat, b_U: Nat, b_z: Nat, b_e: Nat, d0_0: Nat, d0_1: Nat, d0_2: Nat, d0_3: Nat, d0_4: Nat, d0_5: Nat, d0_6: Nat, d0_7: Nat, d0_8: Nat, d0_9: Nat, d0_10: Nat, d0_11: Nat, d0_12: Nat, d0_13: Nat, d0_14: Nat, d0_15: Nat, d0_16: Nat, d0_17: Nat, d1_0: Nat, d1_1: Nat, d1_2: Nat, d1_3: Nat, d1_4: Nat, d1_5: Nat, d1_6: Nat, d1_7: Nat, d1_8: Nat, d1_9: Nat, d1_10: Nat, d1_11: Nat, d2_0: Nat, d2_1: Nat, d2_2: Nat, d2_3: Nat, d2_4: Nat, d3_0: Nat, d3_1: Nat, dq0: Nat, dq1: Nat, dq2: Nat, dq3: Nat, d_w: Nat, d_u: Nat, d_t: Nat, d_U: Nat, d_z: Nat, d_e: Nat) -> Nat:
    y0 = Fa(c, l, k, 0)
    q0 = Fq(c, l, k, 0)
    y1 = Fa(c, l, k, 1)
    q1 = Fq(c, l, k, 1)
    y2 = Fa(c, l, k, 2)
    q2 = Fq(c, l, k, 2)
    y3 = Fa(c, l, k, 3)
    q3 = Fq(c, l, k, 3)
    y0_0 = ywd(y0 + 0)
    y0_1 = ywd(y0 + 2)
    y0_2 = ywd(y0 + 4)
    y0_3 = ywd(y0 + 6)
    y0_4 = ywd(y0 + 8)
    y0_5 = ywd(y0 + 10)
    … (30 more lines like those above)
    y3_1 = ywd(y3 + 2)
    w = wn(c, l, k)
    u = un(c, l, k)
    t = tn(c, l, k)
    U = Un(c, l, k)
    x = df(r, rn(k))
    R = r * rn(k)
    z = zn(l)
    e = ern(k)
    f = ezn(l)
    return angs(kq(wg(a0_0 + y0_0) + wg(a0_1 + y0_1) + wg(a0_2 + y0_2) + wg(a0_3 + y0_3) + wg(a0_4 + y0_4) + wg(a0_5 + y0_5) + wg(a0_6 + y0_6) + wg(a0_7 + y0_7) + wg(a0_8 + y0_8) + wg(a0_9 + y0_9) + wg(a0_10 + y0_10) + wg(a0_11 + y0_11) + wg(a0_12 + y0_12) + wg(a0_13 + y0_13) + wg(a0_14 + y0_14) + wg(a0_15 + y0_15) + wg(a0_16 + y0_16) + wg(a0_17 + y0_17) + 162129586585337856 + (1048576 * (a_u + u) + a_t * U + a_U * t), aq0 + q0 + 2251799813685248, a_w + w), kq(wg(a1_0 + y1_0) + wg(a1_1 + y1_1) + wg(a1_2 + y1_2) + wg(a1_3 + y1_3) + wg(a1_4 + y1_4) + wg(a1_5 + y1_5) + wg(a1_6 + y1_6) + wg(a1_7 + y1_7) + wg(a1_8 + y1_8) + wg(a1_9 + y1_9) + wg(a1_10 + y1_10) + wg(a1_11 + y1_11) + 108086391056891904, aq1 + q1, a_w + w), kq(wg(a2_0 + y2_0) + wg(a2_1 + y2_1) + wg(a2_2 + y2_2) + wg(a2_3 + y2_3) + wg(a2_4 + y2_4) + 45035996273704960, aq2 + q2, a_w + w), kq(wg(a3_0 + y3_0) + wg(a3_1 + y3_1) + 18014398509481984, aq3 + q3, a_w + w), x * x + df(a_z, z) * df(a_z, z) + a_e + e + f, R) + angs(kq(wg(b0_0 + y0_0) + wg(b0_1 + y0_1) + wg(b0_2 + y0_2) + wg(b0_3 + y0_3) + wg(b0_4 + y0_4) + wg(b0_5 + y0_5) + wg(b0_6 + y0_6) + wg(b0_7 + y0_7) + wg(b0_8 + y0_8) + wg(b0_9 + y0_9) + wg(b0_10 + y0_10) + wg(b0_11 + y0_11) + wg(b0_12 + y0_12) + wg(b0_13 + y0_13) + wg(b0_14 + y0_14) + wg(b0_15 + y0_15) + wg(b0_16 + y0_16) + wg(b0_17 + y0_17) + 162129586585337856 + (1048576 * (b_u + u) + b_t * U + b_U * t), bq0 + q0 + 2251799813685248, b_w + w), kq(wg(b1_0 + y1_0) + wg(b1_1 + y1_1) + wg(b1_2 + y1_2) + wg(b1_3 + y1_3) + wg(b1_4 + y1_4) + wg(b1_5 + y1_5) + wg(b1_6 + y1_6) + wg(b1_7 + y1_7) + wg(b1_8 + y1_8) + wg(b1_9 + y1_9) + wg(b1_10 + y1_10) + wg(b1_11 + y1_11) + 108086391056891904, bq1 + q1, b_w + w), kq(wg(b2_0 + y2_0) + wg(b2_1 + y2_1) + wg(b2_2 + y2_2) + wg(b2_3 + y2_3) + wg(b2_4 + y2_4) + 45035996273704960, bq2 + q2, b_w + w), kq(wg(b3_0 + y3_0) + wg(b3_1 + y3_1) + 18014398509481984, bq3 + q3, b_w + w), x * x + df(b_z, z) * df(b_z, z) + b_e + e + f, R) + angs(kq(wg(d0_0 + y0_0) + wg(d0_1 + y0_1) + wg(d0_2 + y0_2) + wg(d0_3 + y0_3) + wg(d0_4 + y0_4) + wg(d0_5 + y0_5) + wg(d0_6 + y0_6) + wg(d0_7 + y0_7) + wg(d0_8 + y0_8) + wg(d0_9 + y0_9) + wg(d0_10 + y0_10) + wg(d0_11 + y0_11) + wg(d0_12 + y0_12) + wg(d0_13 + y0_13) + wg(d0_14 + y0_14) + wg(d0_15 + y0_15) + wg(d0_16 + y0_16) + wg(d0_17 + y0_17) + 162129586585337856 + (1048576 * (d_u + u) + d_t * U + d_U * t), dq0 + q0 + 2251799813685248, d_w + w), kq(wg(d1_0 + y1_0) + wg(d1_1 + y1_1) + wg(d1_2 + y1_2) + wg(d1_3 + y1_3) + wg(d1_4 + y1_4) + wg(d1_5 + y1_5) + wg(d1_6 + y1_6) + wg(d1_7 + y1_7) + wg(d1_8 + y1_8) + wg(d1_9 + y1_9) + wg(d1_10 + y1_10) + wg(d1_11 + y1_11) + 108086391056891904, dq1 + q1, d_w + w), kq(wg(d2_0 + y2_0) + wg(d2_1 + y2_1) + wg(d2_2 + y2_2) + wg(d2_3 + y2_3) + wg(d2_4 + y2_4) + 45035996273704960, dq2 + q2, d_w + w), kq(wg(d3_0 + y3_0) + wg(d3_1 + y3_1) + 18014398509481984, dq3 + q3, d_w + w), x * x + df(d_z, z) * df(d_z, z) + d_e + e + f, R)
def row3(c: Nat, i: Nat, r: Nat, a0_0: Nat, a0_1: Nat, a0_2: Nat, a0_3: Nat, a0_4: Nat, a0_5: Nat, a0_6: Nat, a0_7: Nat, a0_8: Nat, a0_9: Nat, a0_10: Nat, a0_11: Nat, a0_12: Nat, a0_13: Nat, a0_14: Nat, a0_15: Nat, a0_16: Nat, a0_17: Nat, a1_0: Nat, a1_1: Nat, a1_2: Nat, a1_3: Nat, a1_4: Nat, a1_5: Nat, a1_6: Nat, a1_7: Nat, a1_8: Nat, a1_9: Nat, a1_10: Nat, a1_11: Nat, a2_0: Nat, a2_1: Nat, a2_2: Nat, a2_3: Nat, a2_4: Nat, a3_0: Nat, a3_1: Nat, aq0: Nat, aq1: Nat, aq2: Nat, aq3: Nat, a_w: Nat, a_u: Nat, a_t: Nat, a_U: Nat, a_z: Nat, a_e: Nat, b0_0: Nat, b0_1: Nat, b0_2: Nat, b0_3: Nat, b0_4: Nat, b0_5: Nat, b0_6: Nat, b0_7: Nat, b0_8: Nat, b0_9: Nat, b0_10: Nat, b0_11: Nat, b0_12: Nat, b0_13: Nat, b0_14: Nat, b0_15: Nat, b0_16: Nat, b0_17: Nat, b1_0: Nat, b1_1: Nat, b1_2: Nat, b1_3: Nat, b1_4: Nat, b1_5: Nat, b1_6: Nat, b1_7: Nat, b1_8: Nat, b1_9: Nat, b1_10: Nat, b1_11: Nat, b2_0: Nat, b2_1: Nat, b2_2: Nat, b2_3: Nat, b2_4: Nat, b3_0: Nat, b3_1: Nat, bq0: Nat, bq1: Nat, bq2: Nat, bq3: Nat, b_w: Nat, b_u: Nat, b_t: Nat, b_U: Nat, b_z: Nat, b_e: Nat, d0_0: Nat, d0_1: Nat, d0_2: Nat, d0_3: Nat, d0_4: Nat, d0_5: Nat, d0_6: Nat, d0_7: Nat, d0_8: Nat, d0_9: Nat, d0_10: Nat, d0_11: Nat, d0_12: Nat, d0_13: Nat, d0_14: Nat, d0_15: Nat, d0_16: Nat, d0_17: Nat, d1_0: Nat, d1_1: Nat, d1_2: Nat, d1_3: Nat, d1_4: Nat, d1_5: Nat, d1_6: Nat, d1_7: Nat, d1_8: Nat, d1_9: Nat, d1_10: Nat, d1_11: Nat, d2_0: Nat, d2_1: Nat, d2_2: Nat, d2_3: Nat, d2_4: Nat, d3_0: Nat, d3_1: Nat, dq0: Nat, dq1: Nat, dq2: Nat, dq3: Nat, d_w: Nat, d_u: Nat, d_t: Nat, d_U: Nat, d_z: Nat, d_e: Nat) -> Nat:
    return sum(sum(pr3(c, k, l, r, a0_0, a0_1, a0_2, a0_3, a0_4, a0_5, a0_6, a0_7, a0_8, a0_9, a0_10, a0_11, a0_12, a0_13, a0_14, a0_15, a0_16, a0_17, a1_0, a1_1, a1_2, a1_3, a1_4, a1_5, a1_6, a1_7, a1_8, a1_9, a1_10, a1_11, a2_0, a2_1, a2_2, a2_3, a2_4, a3_0, a3_1, aq0, aq1, aq2, aq3, a_w, a_u, a_t, a_U, a_z, a_e, b0_0, b0_1, b0_2, b0_3, b0_4, b0_5, b0_6, b0_7, b0_8, b0_9, b0_10, b0_11, b0_12, b0_13, b0_14, b0_15, b0_16, b0_17, b1_0, b1_1, b1_2, b1_3, b1_4, b1_5, b1_6, b1_7, b1_8, b1_9, b1_10, b1_11, b2_0, b2_1, b2_2, b2_3, b2_4, b3_0, b3_1, bq0, bq1, bq2, bq3, b_w, b_u, b_t, b_U, b_z, b_e, d0_0, d0_1, d0_2, d0_3, d0_4, d0_5, d0_6, d0_7, d0_8, d0_9, d0_10, d0_11, d0_12, d0_13, d0_14, d0_15, d0_16, d0_17, d1_0, d1_1, d1_2, d1_3, d1_4, d1_5, d1_6, d1_7, d1_8, d1_9, d1_10, d1_11, d2_0, d2_1, d2_2, d2_3, d2_4, d3_0, d3_1, dq0, dq1, dq2, dq3, d_w, d_u, d_t, d_U, d_z, d_e) for k in range(i + 1)) for l in range(nJ() + 1))
def chk3(c: Nat, i: Nat, ja: Nat, jb: Nat, jd: Nat) -> Nat:
    a0 = Fa(c, ja, i, 0)
    a1 = Fa(c, ja, i, 1)
    a2 = Fa(c, ja, i, 2)
    a3 = Fa(c, ja, i, 3)
    b0 = Fa(c, jb, i, 0)
    b1 = Fa(c, jb, i, 1)
    b2 = Fa(c, jb, i, 2)
    b3 = Fa(c, jb, i, 3)
    d0 = Fa(c, jd, i, 0)
    d1 = Fa(c, jd, i, 1)
    d2 = Fa(c, jd, i, 2)
    d3 = Fa(c, jd, i, 3)
    return row3(c, i, rn(i), xwd(a0, 0), xwd(a0, 2), xwd(a0, 4), xwd(a0, 6), xwd(a0, 8), xwd(a0, 10), xwd(a0, 12), xwd(a0, 14), xwd(a0, 16), xwd(a0, 18), xwd(a0, 20), xwd(a0, 22), xwd(a0, 24), xwd(a0, 26), xwd(a0, 28), xwd(a0, 30), xwd(a0, 32), xwd(a0, 34), xwd(a1, 0), xwd(a1, 2), xwd(a1, 4), xwd(a1, 6), xwd(a1, 8), xwd(a1, 10), xwd(a1, 12), xwd(a1, 14), xwd(a1, 16), xwd(a1, 18), xwd(a1, 20), xwd(a1, 22), xwd(a2, 0), xwd(a2, 2), xwd(a2, 4), xwd(a2, 6), xwd(a2, 8), xwd(a3, 0), xwd(a3, 2), Fq(c, ja, i, 0), Fq(c, ja, i, 1), Fq(c, ja, i, 2), Fq(c, ja, i, 3), wn(c, ja, i), un(c, ja, i), tn(c, ja, i), Un(c, ja, i), zn(ja), ern(i) + ezn(ja), xwd(b0, 0), xwd(b0, 2), xwd(b0, 4), xwd(b0, 6), xwd(b0, 8), xwd(b0, 10), xwd(b0, 12), xwd(b0, 14), xwd(b0, 16), xwd(b0, 18), xwd(b0, 20), xwd(b0, 22), xwd(b0, 24), xwd(b0, 26), xwd(b0, 28), xwd(b0, 30), xwd(b0, 32), xwd(b0, 34), xwd(b1, 0), xwd(b1, 2), xwd(b1, 4), xwd(b1, 6), xwd(b1, 8), xwd(b1, 10), xwd(b1, 12), xwd(b1, 14), xwd(b1, 16), xwd(b1, 18), xwd(b1, 20), xwd(b1, 22), xwd(b2, 0), xwd(b2, 2), xwd(b2, 4), xwd(b2, 6), xwd(b2, 8), xwd(b3, 0), xwd(b3, 2), Fq(c, jb, i, 0), Fq(c, jb, i, 1), Fq(c, jb, i, 2), Fq(c, jb, i, 3), wn(c, jb, i), un(c, jb, i), tn(c, jb, i), Un(c, jb, i), zn(jb), ern(i) + ezn(jb), xwd(d0, 0), xwd(d0, 2), xwd(d0, 4), xwd(d0, 6), xwd(d0, 8), xwd(d0, 10), xwd(d0, 12), xwd(d0, 14), xwd(d0, 16), xwd(d0, 18), xwd(d0, 20), xwd(d0, 22), xwd(d0, 24), xwd(d0, 26), xwd(d0, 28), xwd(d0, 30), xwd(d0, 32), xwd(d0, 34), xwd(d1, 0), xwd(d1, 2), xwd(d1, 4), xwd(d1, 6), xwd(d1, 8), xwd(d1, 10), xwd(d1, 12), xwd(d1, 14), xwd(d1, 16), xwd(d1, 18), xwd(d1, 20), xwd(d1, 22), xwd(d2, 0), xwd(d2, 2), xwd(d2, 4), xwd(d2, 6), xwd(d2, 8), xwd(d3, 0), xwd(d3, 2), Fq(c, jd, i, 0), Fq(c, jd, i, 1), Fq(c, jd, i, 2), Fq(c, jd, i, 3), wn(c, jd, i), un(c, jd, i), tn(c, jd, i), Un(c, jd, i), zn(jd), ern(i) + ezn(jd))
def wp(c: Nat, i: Nat, j: Nat) -> Real:
    return wn(c, j, i) / 4194304
def uu(c: Nat, i: Nat, j: Nat) -> Real:
    return un(c, j, i) / 16777216 - 64
def th(c: Nat, i: Nat, j: Nat) -> Real:
    return tn(c, j, i) / 4194304
def UU(c: Nat, i: Nat, j: Nat) -> Real:
    return Un(c, j, i) / 4194304
def ep(i: Nat, j: Nat) -> Real:
    return ern(i) / 16777216 + ezn(j) / 16777216
def FF(c: Nat, i: Nat, j: Nat, m: Nat, k: Nat) -> Real:
    return Ft(Fa(c, j, i, m) + k) / 4194304 - 16
@table(2, nI() + 1, nJ() + 1)
def ut(c: Nat, i: Nat, j: Nat) -> Real:
    return (9 - real(c)) * uu(c, i, j) + sum(bb(c, k) * FF(c, i, j, 0, k) for k in range(rk(c, 0))) - sum(FF(c, i, j, m, k) ** 2 for m in range(4) for k in range(rk(c, m))) / 2
# Outside the grid.
def fk(c: Nat) -> Real: ...
def fg(c: Nat) -> Real: ...
def fu(c: Nat) -> Real: ...
def ft(c: Nat) -> Real: ...
def fx(c: Nat, e: Nat, i: Nat, j: Nat) -> Real: ...
def fch(c: Nat, i: Nat, j: Nat, a: Real, b: Real, n: Real) -> Nat:
    m = (fk(c) * a ** 3 + wp(c, i, j) * b ** 3) / 2
    A = 3 / 2 * fk(c) * a - m - fu(c) - ft(c) * UU(c, i, j) - n
    C = 3 / 2 * wp(c, i, j) * b - m * (gr(i) ** 2 + gz(j) ** 2 + ep(i, j)) - uu(c, i, j) + 16384 * n
    return 0 if 0 <= a and 0 <= b and 0 <= n and 0 <= A and 0 <= C and (2 * m * gr(i) - fg(c) * FF(c, i, j, 1, 0)) ** 2 + (2 * m * gz(j) - fg(c) * FF(c, i, j, 0, 0)) ** 2 <= 4 * A * C else 1
assert all(0 < rk(c, 0) and 0 < rk(c, 1) and 0 <= fk(c) and 0 <= ft(c) and 2 * 0.65 ** 3 * fk(c) <= fg(c) ** 2 and fg(c) ** 2 / 2 + fu(c) <= 0.975 * fk(c) and all(fch(c, i, j, fx(c, 0, i, j), fx(c, 1, i, j), fx(c, 2, i, j)) == 0 for i in range(nI() + 1) for j in range(nJ() + 1)) for c in range(2))

# ---------- The smooth weight w: bilinear bounds wL <= w <= wU and |grad w|^2 <= wG in each cell.
def wm(i: Nat, j: Nat) -> Real: ...
def kw() -> Real: ...
eta = 1 / 1000000000000
def GG(t: Real) -> Real:
    return sqrt(t ** 3 + 8589934592)
def GD(t: Real) -> Real:
    return 3 * t ** 2 / (2 * GG(t))
def t0(i: Nat, j: Nat, z: Real) -> Real:
    return gs(i) + (gz(j) - z) ** 2
def tx(i: Nat, j: Nat, z: Real) -> Real:
    return max(t0(i + 1, j, z), t0(i + 1, j + 1, z))
def tc(i: Nat, j: Nat) -> Real:
    return (gs(i) + gs(i + 1)) / 2 + ((gz(j) + gz(j + 1)) / 2) ** 2
def dl(i: Nat, j: Nat) -> Real:
    return 2 * eta * (abs(wm(i, j)) + abs(wm(i, j + 1)) + abs(wm(i + 1, j)) + abs(wm(i + 1, j + 1)))
@table(nI(), nJ(), 2, 2)
def wU(i: Nat, j: Nat, a: Nat, b: Nat) -> Real:
    return wm(i + a, j + b) + dl(i, j) + kw() * GG(t0(i + a, j + b, 0))
@table(nI(), nJ(), 2, 2)
def wL(i: Nat, j: Nat, a: Nat, b: Nat) -> Real:
    return wm(i + a, j + b) - dl(i, j) + kw() * (GG(tc(i, j)) + GD(tc(i, j)) * (t0(i + a, j + b, 0) - dz(j) ** 2 / 4 - tc(i, j)))
def gb(d: Real, lo: Real, hi: Real) -> Real:
    return max((1 + eta) * max(d, 0) + hi, (1 + eta) * max(-d, 0) + lo) ** 2
def gx(i: Nat, j: Nat) -> Real:
    return kw() * GD(tx(i, j, 0))
def gA(i: Nat, j: Nat, b: Nat) -> Real:
    return gb((wm(i + 1, j + b) - wm(i, j + b)) / ds(i), 0, gx(i, j))
def gB(i: Nat, j: Nat, a: Nat) -> Real:
    return gb((wm(i + a, j + 1) - wm(i + a, j)) / dz(j), 2 * (gx(i, j) * max(-gz(j), 0)), 2 * (gx(i, j) * max(gz(j + 1), 0)))
@table(nI(), nJ(), 2, 2)
def wG(i: Nat, j: Nat, a: Nat, b: Nat) -> Real:
    return 4 * gs(i + a) * (gA(i, j, b) + eta * abs(gA(i, j, 1) - gA(i, j, 0))) + (gB(i, j, a) + eta * abs(gB(i, j, 1) - gB(i, j, 0)))
assert 0 < kw() and all(wm(nI(), j) == 0 for j in range(nJ() + 1)) and all(wm(i, 0) == 0 and wm(i, nJ()) == 0 for i in range(nI() + 1))

# ---------- The one-body inequalities, reduced to finite-volume forms.
def mu(c: Nat) -> Real: ...
def CC() -> Real: ...
def eH(c: Nat) -> Real: ...
def dW(c: Nat, i: Nat, j: Nat) -> Real: ...
def nu(c: Nat, i: Nat, j: Nat) -> Real: ...
def tau(c: Nat, i: Nat, j: Nat) -> Real: ...
def De(c: Nat, i: Nat, j: Nat) -> Real: ...
# The orbitals of the exchange terms: constant in each cell, with the angular harmonic hm.
def nP() -> Nat: ...
def hmn(c: Nat, p: Nat) -> Nat: ...
def ori(i: Nat) -> Nat: ...
def ozi(j: Nat) -> Nat: ...
def orw(i: Nat, a: Nat) -> Nat: ...
def ozw(j: Nat, b: Nat) -> Nat: ...
def oco(c: Nat, p: Nat, i: Nat, j: Nat) -> Nat: ...
def ow(c: Nat, i: Nat, j: Nat) -> Real: ...
def hm(c: Nat, p: Nat) -> Nat:
    return hmn(c, p) % 4
@table(2 * nI() * nJ() * nP())
def On(x: Nat) -> Nat:
    j = x // nP() % nJ()
    y = x // nP() // nJ()
    i = y % nI()
    return sum(orw(i, a) * ozw(j, b) * oco(y // nI(), x % nP(), ori(i) + a, ozi(j) + b) for a in range(4) for b in range(4)) // 8589934592
def ox(c: Nat, i: Nat, j: Nat) -> Nat:
    return ((c * nI() + i) * nJ() + j) * nP()
@table(2, nP(), nI(), nJ())
def ov(c: Nat, p: Nat, i: Nat, j: Nat) -> Real:
    return ow(c, i, j) * (real(On(ox(c, i, j) + p)) - 16384)
def nK() -> Nat: ...
def nS() -> Nat: ...
def Gc(c: Nat, p: Nat, k: Nat) -> Real: ...
@table(2, 4, nK(), nI(), nJ())
def gam(c: Nat, e: Nat, k: Nat, i: Nat, j: Nat) -> Real:
    return sum(Gc(c, p, k) * ov(c, p, i, j) if hm(c, p) == e else 0 for p in range(nP()))
def uK(i: Nat, j: Nat) -> Real:
    return ut(0, i, j) + CC() * th(0, i, j) - mu(0)
def uE(i: Nat, j: Nat) -> Real:
    return ut(1, i, j) + UU(0, i, j) - mu(1)
@table(2, nI(), nJ(), 2, 2)
def WW(c: Nat, i: Nat, j: Nat, a: Nat, b: Nat) -> Real:
    return ((uK(i + a, j + b) - wG(i, j, a, b) / (8 * wL(i, j, a, b))) / wU(i, j, a, b) if c == 0 else uE(i + a, j + b)) - dW(c, i, j)
def vb(c: Nat, i: Nat, j: Nat, z: Real, a: Nat, b: Nat) -> Real:
    return 1 / sqrt(t0(i + a, j + b, z) - dz(j) ** 2 / 4) if dz(j) ** 2 / 3 < min(t0(i, j, z), t0(i, j + 1, z)) else 1 / (4 * eH(c))
def ck(c: Nat) -> Real:
    return 1 - 8 * eH(c) * ZS()
@table(2, nI(), nJ(), 2, 2)
def pp(c: Nat, i: Nat, j: Nat, a: Nat, b: Nat) -> Real:
    return (WW(c, i, j, a, b) - ZS() * sum(nq(n) * vb(c, i, j, nz(n), a, b) for n in range(4))) / ck(c)
def be(c: Nat, i: Nat, j: Nat) -> Real:
    return max(0, nu(c, i, j) + tau(c, i, j) - min(min(pp(c, i, j, 0, 0), pp(c, i, j, 0, 1)), min(pp(c, i, j, 1, 0), pp(c, i, j, 1, 1))))
def kr(c: Nat, i: Nat, j: Nat) -> Real:
    return 1 - 2 * be(c, i, j) * (dr(i) ** 2 * (3 + kp(i)) / 24)
def kz(c: Nat, i: Nat, j: Nat) -> Real:
    return 1 - 2 * be(c, i, j) * (dz(j) ** 2 * 3 / 24)
def pav(p: Real, q: Real, r: Real, s: Real, n: Real) -> Real:
    return (p + q + r + s) / 4 - (((p + q - r - s) ** 2 + (p - q + r - s) ** 2) / 48 + (p - q - r + s) ** 2 / 144) / n
@table(2, 5, nI(), nJ())
def dd(c: Nat, e: Nat, i: Nat, j: Nat) -> Real:
    return vol(i, j) * (pav(pp(c, i, j, 0, 0), pp(c, i, j, 0, 1), pp(c, i, j, 1, 0), pp(c, i, j, 1, 1), nu(c, i, j)) + real(e) ** 2 / (2 * gs(i + 1))) - De(c, i, j)
@table(2, nI(), nJ())
def cr(c: Nat, i: Nat, j: Nat) -> Real:
    return gm(vol(i, j) * kr(c, i, j) * ((1 + kp(i)) / dr(i)) ** 2, vol(i + 1, j) * kr(c, i + 1, j) * ((1 - kp(i + 1)) / dr(i + 1)) ** 2) if i + 1 < nI() else 0
@table(2, nI(), nJ())
def cz(c: Nat, i: Nat, j: Nat) -> Real:
    return gm(vol(i, j) * kz(c, i, j) * (1 / dz(j)) ** 2, vol(i, j + 1) * kz(c, i, j + 1) * (1 / dz(j + 1)) ** 2) if j + 1 < nJ() else 0
# The form is a sum over slabs j of positive semidefinite forms, once the forms SS are passed between the slabs.
def Pen(c: Nat) -> Real: ...
def Sd(c: Nat, e: Nat, x: Nat, y: Nat, j: Nat) -> Real: ...
def Ss(c: Nat, e: Nat, j: Nat, x: Nat) -> Real: ...
def Sq(c: Nat, e: Nat, j: Nat, x: Nat) -> Real: ...
def Sp(c: Nat, e: Nat, j: Nat, x: Nat) -> Real: ...
@table(nJ(), 2, nS(), nI() + nK(), nI() + nK())
def Sc(j: Nat, c: Nat, e: Nat, x: Nat, y: Nat) -> Real:
    return 0 if j == 0 else (0 if x < y else Sc(j - 1, c, e, x, y) + Sd(c, e, x, y, j) * Sq(c, e, j, x) * Sq(c, e, j, y))
def SS(c: Nat, e: Nat, j: Nat, x: Nat, y: Nat) -> Real:
    return (-1 if x == y else 0) if j == nJ() else ((Pen(c) if x == y and nI() <= x else 0) if j == 0 else (Sp(c, e, j, x) if x == y else (Sc(j, c, e, x, y) * Ss(c, e, j, x) * Ss(c, e, j, y) if e < nS() and y < x else 0)))
def lk(c: Nat, e: Nat, n: Nat, j: Nat, k: Nat, x: Nat) -> Real:
    return (vol(x, j) * gam(c, e, k, x, j) if x < nI() else 0) + (1.0 if x == nI() + k else 0) - (1.0 if x == n + (nI() + k) else 0)
def spm(c: Nat, e: Nat, n: Nat, j: Nat, x: Nat, y: Nat) -> Real:
    return (((cr(c, x, j) + cz(c, x, j) + dd(c, e, x, j) if y == x else 0) - (2 * cr(c, x, j) if y == x + 1 else 0) - (2 * cz(c, x, j) if y == n + x else 0)) if x < nI() else 0) + (((cr(c, x - 1, j) if 1 <= x and x < 1 + nI() else 0) + (cz(c, x - n, j) if n <= x and x < n + nI() else 0)) if y == x else 0)
@table(2, nS(), nJ(), nK(), 2 * (nI() + nK()))
def lt(c: Nat, e: Nat, j: Nat, k: Nat, x: Nat) -> Real:
    return lk(c, e, nI() + nK(), j, k, x)
def KK(c: Nat, e: Nat) -> Nat:
    return nK() if e < nS() else 0
def slab(c: Nat, e: Nat, n: Nat, j: Nat, x: Nat, y: Nat) -> Real:
    return spm(c, e, n, j, x, y) + Pen(c) * sum(lt(c, e, j, k, x) * lt(c, e, j, k, y) for k in range(KK(c, e))) + ((SS(c, e, j, x, y) if y < n else 0) if x < n else (0 if y < n else -SS(c, e, j + 1, x - n, y - n)))
assert all(0 < eH(c) and 0 < ck(c) and all(0 < nu(c, i, j) and 0 <= kr(c, i, j) and 0 <= kz(c, i, j) for i in range(nI()) for j in range(nJ())) for c in range(2))

# ---------- The exchange and Pauli terms. Each column x has two orbitals xI, xA and a field xV.
def wa(c: Nat, i: Nat, j: Nat) -> Real:
    return (wU(i, j, 0, 0) + wU(i, j, 0, 1) + wU(i, j, 1, 0) + wU(i, j, 1, 1)) / 4 if c == 0 else 1
def nX() -> Nat: ...
def nR() -> Nat: ...
def xs(c: Nat, x: Nat) -> Nat: ...
def xI(c: Nat, x: Nat, p: Nat) -> Real: ...
def xA(c: Nat, x: Nat, p: Nat) -> Real: ...
def xV(c: Nat, x: Nat, l: Nat, k: Nat) -> Real: ...
def xl(c: Nat, x: Nat) -> Real: ...
def xg(c: Nat, x: Nat) -> Real:
    return 1.0 if xs(c, x) == 0 else -1
def dm(e: Nat) -> Real:
    return 1.0 if e == 0 else 2
def cc2(s: Real, m: Nat, n: Nat) -> Real:
    return ((1.0 if m == n else 0) + (s if m + n == 0 else 0)) / 2
def cc3(s: Real, m: Nat, l: Nat, n: Nat) -> Real:
    return ((s if m + l + n == 0 else 0) + (s if m == l + n else 0) + (1.0 if m + l == n else 0) + (1.0 if m + n == l else 0)) / 4
@table(2, 4, 4, 4, nX())
def ct3(c: Nat, m: Nat, l: Nat, n: Nat, x: Nat) -> Real:
    return cc3(xg(c, x), m, l, n)
@table(2, nI(), nJ())
def vw(c: Nat, i: Nat, j: Nat) -> Real:
    return vol(i, j) * wa(c, i, j)
@table(2, nP(), nP())
def Gram(c: Nat, p: Nat, q: Nat) -> Real:
    return sum(vw(c, i, j) * ov(c, p, i, j) * ov(c, q, i, j) for i in range(nI()) for j in range(nJ())) if hm(c, p) == hm(c, q) else 0
@table(2, nX())
def nrI(c: Nat, x: Nat) -> Real:
    return sum(xI(c, x, p) * xI(c, x, q) * cc2(1, hm(c, p), hm(c, q)) * Gram(c, p, q) for p in range(nP()) for q in range(nP()))
@table(2, nX())
def nrA(c: Nat, x: Nat) -> Real:
    return sum(xA(c, x, p) * xA(c, x, q) * cc2(xg(c, x), hm(c, p), hm(c, q)) * Gram(c, p, q) for p in range(nP()) for q in range(nP()))
def nr(c: Nat, x: Nat) -> Real:
    return (nrI(c, x) + nrA(c, x)) / 2
@table(2, nP(), nP())
def XN(c: Nat, p: Nat, q: Nat) -> Real:
    return sum((xl(c, x) ** 2 - nr(c, x)) * xI(c, x, p) * xI(c, x, q) * cc2(1, hm(c, p), hm(c, q)) - nr(c, x) * xA(c, x, p) * xA(c, x, q) * cc2(xg(c, x), hm(c, p), hm(c, q)) for x in range(nX()))
@table(2, nP(), 4, nR(), nP())
def XA(c: Nat, p: Nat, l: Nat, k: Nat, q: Nat) -> Real:
    return sum(xV(c, x, l, k) * (xI(c, x, p) * xA(c, x, q) * ct3(c, hm(c, p), l, hm(c, q), x) - xA(c, x, p) * xI(c, x, q) * ct3(c, hm(c, q), l, hm(c, p), x)) for x in range(nX())) if k < rk(c, l) else 0
@table(48)
def pw2(n: Nat) -> Nat:
    return prod(2 for k in range(n))
def toN(n: Nat, v: Real) -> Nat:
    return 0 if n == 0 else (pw2(n - 1) + toN(n - 1, v - pw2(n - 1)) if pw2(n - 1) <= v else toN(n - 1, v))
@table(2 * nP() * 4 * nR() * nP())
def An(x: Nat) -> Nat:
    y = x // nP() // nR()
    return toN(42, XA(y // 4 // nP(), y // 4 % nP(), y % 4, x // nP() % nR(), x % nP()) * 16384 + 2199023255552)
def ax(c: Nat, p: Nat, l: Nat, k: Nat) -> Nat:
    return (((c * nP() + p) * 4 + l) * nR() + k) * nP()
def dotn(n: Nat, x: Nat, y: Nat) -> Nat:
    return sum(An(x + q) * On(y + q) for q in range(n))
@table(2, nP(), 4, nR())
def AZ(c: Nat, p: Nat, l: Nat, k: Nat) -> Real:
    return 268435456 * sum(XA(c, p, l, k, q) for q in range(nP()))
def qlo(c: Nat, e: Nat, l: Nat) -> Nat: ...
def qln(c: Nat, e: Nat, l: Nat) -> Nat: ...
def Dqq(c: Nat, i: Nat, j: Nat, p: Nat, l: Nat, k: Nat) -> Nat:
    return dotn(qln(c, hm(c, p), l), ax(c, p, l, k) + qlo(c, hm(c, p), l), ox(c, i, j) + qlo(c, hm(c, p), l))
@table(2, nI(), nJ(), nP(), 2 * rh(0))
def Dq0(c: Nat, i: Nat, j: Nat, p: Nat, k: Nat) -> Nat:
    return Dqq(c, i, j, p, 0, k)
@table(2, nI(), nJ(), nP(), 2 * rh(1))
def Dq1(c: Nat, i: Nat, j: Nat, p: Nat, k: Nat) -> Nat:
    return Dqq(c, i, j, p, 1, k)
@table(2, nI(), nJ(), nP(), 2 * rh(2))
def Dq2(c: Nat, i: Nat, j: Nat, p: Nat, k: Nat) -> Nat:
    return Dqq(c, i, j, p, 2, k)
@table(2, nI(), nJ(), nP(), 2 * rh(3))
def Dq3(c: Nat, i: Nat, j: Nat, p: Nat, k: Nat) -> Nat:
    return Dqq(c, i, j, p, 3, k)
def Dql(c: Nat, i: Nat, j: Nat, p: Nat, l: Nat, k: Nat) -> Nat:
    return Dq0(c, i, j, p, k) if l == 0 else (Dq1(c, i, j, p, k) if l == 1 else (Dq2(c, i, j, p, k) if l == 2 else Dq3(c, i, j, p, k)))
@table(2, nI(), nJ(), 4, 4)
def OZ(c: Nat, i: Nat, j: Nat, e: Nat, l: Nat) -> Real:
    return 2199023255552 * sum(real(On(ox(c, i, j) + qlo(c, e, l) + q)) for q in range(qln(c, e, l)))
@table(2, nI() + 1, nJ() + 1, 4, nR())
def FT(c: Nat, i: Nat, j: Nat, l: Nat, k: Nat) -> Real:
    return FF(c, i, j, l, k) if k < rk(c, l) else 0
@table(2, nI() + 1, nJ() + 1, 4)
def FSm(c: Nat, i: Nat, j: Nat, l: Nat) -> Real:
    return sum(FT(c, i, j, l, k) for k in range(rk(c, l)))
@table(2, nI() + 1, nJ() + 1, nP())
def FZs(c: Nat, i: Nat, j: Nat, p: Nat) -> Real:
    return sum(FT(c, i, j, l, k) * AZ(c, p, l, k) for l in range(4) for k in range(rk(c, l)))
@table(2, nI(), nJ(), nP())
def NG(c: Nat, i: Nat, j: Nat, p: Nat) -> Real:
    return sum(XN(c, p, q) * ov(c, q, i, j) for q in range(nP()))
@table(2, nI(), nJ(), nP(), 2, 2)
def yy(c: Nat, i: Nat, j: Nat, p: Nat, a: Nat, b: Nat) -> Real:
    return (ow(c, i, j) / 16384 * (sum(sum(FT(c, i + a, j + b, l, k) * real(Dql(c, i, j, p, l, k)) for k in range(rk(c, l))) - OZ(c, i, j, hm(c, p), l) * FSm(c, i + a, j + b, l) for l in range(4)) - FZs(c, i + a, j + b, p)) + NG(c, i, j, p)) / (ck(c) * dm(hm(c, p)))
def yb(c: Nat, p: Nat, i: Nat, j: Nat) -> Real:
    return (yy(c, i, j, p, 0, 0) + yy(c, i, j, p, 0, 1) + yy(c, i, j, p, 1, 0) + yy(c, i, j, p, 1, 1)) / 4
@table(2, nP(), nI(), nJ(), 2, 2)
def dy(c: Nat, p: Nat, i: Nat, j: Nat, a: Nat, b: Nat) -> Real:
    return yy(c, i, j, p, a, b) - yb(c, p, i, j)
# A Schur complement, from approximate solutions ZZ of the finite-volume equations.
def nZr() -> Nat: ...
def nZz() -> Nat: ...
def Zr(c: Nat, e: Nat, i: Nat, a: Nat) -> Real: ...
def Zz(c: Nat, j: Nat, b: Nat) -> Real: ...
def Zc(c: Nat, p: Nat, a: Nat, b: Nat) -> Real: ...
def N1(c: Nat, p: Nat, q: Nat) -> Real: ...
@table(2, nP(), nJ() + 1, nZr())
def Z1(c: Nat, p: Nat, j: Nat, a: Nat) -> Real:
    return sum(Zc(c, p, a, b) * Zz(c, j, b) for b in range(nZz()))
@table(2, nP(), nI() + 1, nJ() + 1)
def ZZ(c: Nat, p: Nat, i: Nat, j: Nat) -> Real:
    return sum(Zr(c, hm(c, p), i, a) * Z1(c, p, j, a) for a in range(nZr()))
def flr(c: Nat, p: Nat, i: Nat, j: Nat) -> Real:
    return cr(c, i, j) * (ZZ(c, p, i, j) - ZZ(c, p, i + 1, j))
def flz(c: Nat, p: Nat, i: Nat, j: Nat) -> Real:
    return cz(c, i, j) * (ZZ(c, p, i, j) - ZZ(c, p, i, j + 1))
@table(2, nP(), nI(), nJ())
def BZ(c: Nat, p: Nat, i: Nat, j: Nat) -> Real:
    return (flr(c, p, i, j) - (0 if i == 0 else flr(c, p, i - 1, j))) + (flz(c, p, i, j) - (0 if j == 0 else flz(c, p, i, j - 1))) + dd(c, hm(c, p), i, j) * ZZ(c, p, i, j)
@table(2, nP(), nI(), nJ())
def Res(c: Nat, p: Nat, i: Nat, j: Nat) -> Real:
    return 2 * BZ(c, p, i, j) + vol(i, j) * (yb(c, p, i, j) - sum(N1(c, p, q) * ov(c, q, i, j) if hm(c, q) == hm(c, p) else 0 for q in range(nP())))
@table(2, nP(), nK())
def GZ(c: Nat, p: Nat, k: Nat) -> Real:
    return Gc(c, p, k) - sum(vol(i, j) * gam(c, hm(c, p), k, i, j) * ZZ(c, p, i, j) for i in range(nI()) for j in range(nJ()))
@table(2, nI(), nJ())
def iD(c: Nat, i: Nat, j: Nat) -> Real:
    return 1 / (4 * De(c, i, j))
@table(2, nI(), nJ())
def iT(c: Nat, i: Nat, j: Nat) -> Real:
    return vol(i, j) / (16 * tau(c, i, j))
@table(2, nP(), nP())
def Mx(c: Nat, p: Nat, q: Nat) -> Real:
    return N1(c, p, q) - sum(ZZ(c, p, i, j) * BZ(c, q, i, j) + iD(c, i, j) * (Res(c, p, i, j) * Res(c, q, i, j)) + iT(c, i, j) * sum(dy(c, p, i, j, a, b) * dy(c, q, i, j, a, b) for a in range(2) for b in range(2)) for i in range(nI()) for j in range(nJ())) - sum(GZ(c, p, k) * GZ(c, q, k) for k in range(KK(c, hm(c, p)))) if hm(c, p) == hm(c, q) else 0

# ---------- The conditions that join the parts.
LL = (8193 / 8192) ** 2
def mm(c: Nat) -> Real:
    return sum(xl(c, x) ** 2 * (2 * nrI(c, x)) for x in range(nX()))
def b2(c: Nat) -> Real:
    return sum(bb(c, k) ** 2 for k in range(rk(c, 0))) / 2
def crs(e: Nat, i: Nat, j: Nat, a: Nat, b: Nat, x: Nat, y: Nat) -> Real:
    return uK(i + a, j + b) - (wU(i, j, a, b) if e == 0 else wL(i, j, a, b)) * WW(0, i, j, x, y) - wG(i, j, a, b) * (1 / wL(i, j, x, y)) / 8
assert all(0 < wL(i, j, a, b) and (LL * wp(0, i + a, j + b)) ** 2 <= 2 * wa(0, i, j) * wL(i, j, a, b) - wa(0, i, j) ** 2 and th(0, i + a, j + b) <= wL(i, j, a, b) and tV * th(0, i + a, j + b) <= wL(i, j, a, b) * sum(nq(n) * (1 / sqrt(tx(i, j, nz(n)))) for n in range(4)) and (LL * wp(1, i + a, j + b)) ** 2 <= 1 / 4 and WW(1, i, j, a, b) <= uE(i + a, j + b) and all(0 <= crs(e, i, j, a, b, x, y) + crs(e, i, j, x, y, a, b) for e in range(2) for x in range(2) for y in range(2)) for i in range(nI()) for j in range(nJ()) for a in range(2) for b in range(2))
assert LL * fk(0) <= kw() and ft(0) <= kw() and tV * ft(0) <= 0.95 * kw() and (abs(bb(0, 0) * fg(0)) + 9 / 8 * kw()) / 128 + abs(mu(0)) / 16384 + 1.003 * kw() * ZS() <= 9 * fu(0) - fg(0) ** 2 / 2 + CC() * ft(0) and fu(1) == 0 and fg(1) == 0 and ZS() / 127 + mu(1) <= 0
assert 6.87000 <= ZS() and mm(0) + b2(0) <= 10 * mu(0) and tH - ZS() * tV + CC() + mm(1) + b2(1) <= 9 * mu(1)
assert all(psd(nI() + KK(c, e) + (nI() + KK(c, e)), lambda x, y: slab(c, e, nI() + KK(c, e), j, x, y)) for j in range(nJ()) for c in range(2) for e in range(5)) and all(all(0 < tau(c, i, j) and 0 < De(c, i, j) for i in range(nI()) for j in range(nJ())) and psd(nP(), lambda p, q: Mx(c, p, q)) and all(psd(rk(c, l), lambda k, n: (dm(l) if k == n else 0) - sum(xV(c, x, l, k) * xV(c, x, l, n) for x in range(nX()))) for l in range(4)) and all(real(An(ax(c, p, l, k) + q)) == XA(c, p, l, k, q) * 16384 + 2199023255552 and qlo(c, hm(c, p), l) + qln(c, hm(c, p), l) <= nP() and ((qlo(c, hm(c, p), l) <= q and q < qlo(c, hm(c, p), l) + qln(c, hm(c, p), l)) or XA(c, p, l, k, q) == 0) for p in range(nP()) for l in range(4) for k in range(rk(c, l)) for q in range(nP())) for c in range(2))
assert all(chk3(c, i, 3 * t, 3 * t + 1, 3 * t + 2) == 0 for c in range(2) for t in range(nJ() // 3 + 1) for i in range(nI() + 1))
```

The certificate's arrays, by value or by size: gN = 60; gO = 29; gT = 1728; gal: 60; gce: 60 × 3; gco: 29 × 60; gct: 1728; gor: 1728 × 7; gsw: 7 × 7 × 1728; sco: 2 × 74 × 51 × 144; wn: 2 × 396 × 134; un: 2 × 396 × 134; tn: 2 × 396 × 134; Un: 2 × 396 × 134; bb: 2 × 36; Pen = [16777216.0, 16777216.0]; hmn: 2 × 64; oco: 2 × 64 × 36 × 99; ow: 2 × 133 × 395; Gc: 2 × 64 × 5; Sd: 2 × 2 × 138 × 138 × 395; Ss: 2 × 2 × 395 × 138; Sp: 2 × 5 × 395 × 138; xs: 2 × 122; xI: 2 × 122 × 64; xA: 2 × 122 × 64; xV: 2 × 122 × 4 × 36; xl: 2 × 122; qlo: 2 × 4 × 4; qln: 2 × 4 × 4; Zr: 2 × 4 × 134 × 100; Zz: 2 × 396 × 260; Zc: 2 × 64 × 100 × 260; N1: 2 × 64 × 64; fk = [0.001079720711850591, 0.0]; fg = [0.024352342847660684, 0.0]; fu = [0.0007463519647430463, 0.0]; ft = [0.00013594899121530257, 0.0]; fx: 2 × 3 × 134 × 396; mu = [0.06402513190907344, -0.1580542618473319]; eH = [7.62939453125e-06, 5.245208740234375e-06]; dW: 2 × 133 × 395; nu: 2 × 133 × 395; tau: 2 × 133 × 395; De: 2 × 133 × 395; ZS = 6.8700000000001005; nI = 133; nJ = 395; hrn: 133; hzn: 395; ern: 134; ezn: 396; nF = 74; sri: 134; szi: 396; srw: 134 × 4; szw: 396 × 4; ori: 133; ozi: 395; orw: 133 × 4; ozw: 395 × 4; wm: 134 × 396; kw = 0.0010883584775453958; CC = 8.207; nK = 5; nS = 2; nP = 64; nX = 122; nR = 36; nZr = 100; nZz = 260; Sq: 2 × 2 × 395 × 138.

## Proof

Comments that start with `-->` or `/->` are Lean's own output: what is new in the first goal and its hypotheses before the next tactic, apart from very long entries. In them, … is a subterm that hasn't changed since that goal or hypothesis was last shown.

```lean
open MeasureTheory Filter Topology Finset
noncomputable section
namespace BL
section
abbrev Cf (N : ℕ) := Fin N → Space
instance cfHaar (N : ℕ) : (volume : Measure (Cf N)).IsAddHaarMeasure := inferInstance
instance cfBorel (N : ℕ) : BorelSpace (Cf N) := inferInstance
instance cfSF (N : ℕ) : SFinite (volume : Measure (Cf N)) := inferInstance
instance cfFD (N : ℕ) : FiniteDimensional ℝ (Cf N) := inferInstance
instance spHaar : (volume : Measure Space).IsAddHaarMeasure := inferInstance
instance spSF : SFinite (volume : Measure Space) := inferInstance

section hasI
variable {X Y : Type*} [MeasureSpace X] [MeasureSpace Y] {f g : X → ℝ} {a b : ℝ}
def HasI (f : X → ℝ) (a : ℝ) : Prop := Integrable f ∧ ∫ x, f x = a
lemma HasI.add (h : HasI f a) (k : HasI g b) : HasI (fun x => f x + g x) (a + b) :=
  ⟨h.1.add k.1, by rw [integral_add h.1 k.1, h.2, k.2]⟩
lemma HasI.sub (h : HasI f a) (k : HasI g b) : HasI (fun x => f x - g x) (a - b) :=
  ⟨h.1.sub k.1, by rw [integral_sub h.1 k.1, h.2, k.2]⟩
lemma HasI.cmul (h : HasI f a) (c : ℝ) : HasI (fun x => c * f x) (c * a) :=
  ⟨h.1.const_mul c, by rw [integral_const_mul, h.2]⟩
lemma HasI.mulc (h : HasI f a) (c : ℝ) : HasI (fun x => f x * c) (a * c) :=
  ⟨h.1.mul_const c, by rw [integral_mul_const, h.2]⟩
lemma HasI.divc (h : HasI f a) (c : ℝ) : HasI (fun x => f x / c) (a / c) := h.mulc c⁻¹
lemma HasI.sum {ι : Type*} (s : Finset ι) {f : ι → X → ℝ} {a : ι → ℝ} (h : ∀ i ∈ s, HasI (f i) (a i)) :
    HasI (fun x => ∑ i ∈ s, f i x) (∑ i ∈ s, a i) := …  -- left out, as it's much like another proof
lemma HasI.congr (h : HasI f a) (k : ∀ x, g x = f x) (l : b = a) : HasI g b := by
  rw [funext k, l]; exact h
lemma HasI.zero : HasI (fun _ : X => 0) 0 := ⟨integrable_zero _ _ _, by simp⟩
lemma HasI.le_ae (h : HasI f a) (k : HasI g b) (l : ∀ᵐ x, f x ≤ g x) : a ≤ b := by
  rw [← h.2, ← k.2]; exact integral_mono_ae h.1 k.1 l
lemma HasI.le (h : HasI f a) (k : HasI g b) (l : ∀ x, f x ≤ g x) : a ≤ b := h.le_ae k (.of_forall l)
lemma HasI.eq (h : HasI f a) (k : HasI g b) (l : ∀ x, f x = g x) : a = b := by
  rw [← h.2, ← k.2]; simp only [l]
lemma HasI.nonneg (h : HasI f a) (l : ∀ x, 0 ≤ f x) : 0 ≤ a := HasI.zero.le h l
lemma hasI_comp (e : Y ≃ᵐ X) (he : MeasurePreserving e) : HasI (fun y => f (e y)) a ↔ HasI f a := by
  unfold HasI
  rw [he.integral_comp' f, ← he.integrable_comp_emb e.measurableEmbedding]; rfl
variable [SFinite (volume : Measure X)] [SFinite (volume : Measure Y)]
lemma HasI.left {F : X × Y → ℝ} (h : HasI F a) : HasI (fun x => ∫ y, F (x, y)) a :=
  ⟨h.1.integral_prod_left, (integral_prod F h.1).symm.trans h.2⟩
lemma HasI.right {F : X × Y → ℝ} (h : HasI F a) : HasI (fun y => ∫ x, F (x, y)) a :=
  ⟨h.1.integral_prod_right, (integral_prod_symm F h.1).symm.trans h.2⟩
lemma HasI.prod {g : Y → ℝ} (h : HasI f a) (k : HasI g b) : HasI (fun p : X × Y => f p.1 * g p.2) (a * b) :=
  ⟨h.1.mul_prod k.1, by rw [← h.2, ← k.2]; exact integral_prod_mul f g⟩
end hasI

section gen
variable {E F : Type*} [NormedAddCommGroup E] [NormedSpace ℝ E] [NormedAddCommGroup F] [NormedSpace ℝ F]
structure TF (ψ : E → ℝ) : Prop where
  sm : ContDiff ℝ (⊤:ℕ∞) ψ
  cs : HasCompactSupport ψ
variable {ψ f g p q : E → ℝ}
lemma smd {f : E → F} (h : ContDiff ℝ (⊤:ℕ∞) f) : Differentiable ℝ f := h.differentiable (by simp)
lemma smD (h : ContDiff ℝ (⊤:ℕ∞) f) (e : E) : ContDiff ℝ (⊤:ℕ∞) fun x => fderiv ℝ f x e :=
  (h.fderiv_right (m := (⊤:ℕ∞)) (by simp)).clm_apply contDiff_const
lemma TF.c (h : TF ψ) : Continuous ψ := h.sm.continuous
lemma TF.D (h : TF ψ) (e : E) : TF fun x => fderiv ℝ ψ x e := ⟨smD h.sm e, h.cs.fderiv_apply ℝ e⟩
lemma TF.mul (h : TF ψ) (hf : ContDiff ℝ (⊤:ℕ∞) f) : TF fun x => f x * ψ x := ⟨hf.mul h.sm, h.cs.mul_left⟩
lemma TF.comp (h : TF ψ) {g : F → E} (hg : ContDiff ℝ (⊤:ℕ∞) g) (l : E → F) (hl : Continuous l)
    (k : ∀ x, l (g x) = x) : TF fun x => ψ (g x) :=
  ⟨h.sm.comp hg, HasCompactSupport.intro (h.cs.image hl) fun x hx =>
    image_eq_zero_of_notMem_tsupport fun h' => hx ⟨_, h', k x⟩⟩
lemma TF.sum {ι : Type*} (s : Finset ι) {f : ι → E → ℝ} (h : ∀ i, TF (f i)) : TF fun x => ∑ i ∈ s, f i x := by
  classical
  induction s using Finset.induction with
  | empty => exact ⟨by simpa using contDiff_const, HasCompactSupport.zero⟩
  | insert a s ha ih => simp only [sum_insert ha]; exact ⟨(h a).sm.add ih.sm, (h a).cs.add ih.cs⟩
lemma fd_congr {g : F → ℝ} (hf : ContDiff ℝ (⊤:ℕ∞) f) (hg : ContDiff ℝ (⊤:ℕ∞) g) {x e : E} {y d : F}
    (h : ∀ t : ℝ, f (x + t • e) = g (y + t • d)) : fderiv ℝ f x e = fderiv ℝ g y d := by
  rw [← (smd hf x).lineDeriv_eq_fderiv, ← (smd hg y).lineDeriv_eq_fderiv]
  --> ⊢ lineDeriv ℝ f x e = lineDeriv ℝ g y d
  simp only [lineDeriv, h]
lemma fd_line (hf : ContDiff ℝ (⊤:ℕ∞) f) (x e : E) : HasDerivAt (fun t : ℝ => f (x + t • e)) (fderiv ℝ f x e) 0 :=
  (smd hf x).hasFDerivAt.hasLineDerivAt e
lemma fd_mul (hf : ContDiff ℝ (⊤:ℕ∞) f) (hg : ContDiff ℝ (⊤:ℕ∞) g) (x e : E) :
    fderiv ℝ (fun x => f x * g x) x e = f x * fderiv ℝ g x e + g x * fderiv ℝ f x e := by
  rw [fderiv_fun_mul (smd hf x) (smd hg x)]; /-> ⊢ (f x • fderiv ℝ g x + g x • fderiv ℝ f x) e = f x * (fderiv ℝ g x) e + g x * (fderiv ℝ f x) e -/ simp
lemma fd_cmul (c : ℝ) (x e : E) : fderiv ℝ (fun x => c * f x) x e = c * fderiv ℝ f x e := by
  have := fderiv_const_smul_field (𝕜 := ℝ) (f := f) c
  --> this : fderiv ℝ (c • f) = c • fderiv ℝ f
  exact congrArg (fun F => F x e) this
lemma fd_scale (hf : ContDiff ℝ (⊤:ℕ∞) f) (c : ℝ) (x e : E) :
    fderiv ℝ (fun x => f (c • x)) x e = c * fderiv ℝ f (c • x) e := by
  rw [fd_congr (g := f) (y := c • x) (d := c • e) (by fun_prop) hf]
  --> ⊢ (fderiv ℝ f (c • x)) (c • e) = c * (fderiv ℝ f (c • x)) e
  · simp
  --> ⊢ ∀ (t : ℝ), f (c • (x + t • e)) = f (c • x + t • c • e)
  · intro t; congr 1; /-> t : ℝ  ⊢ c • (x + t • e) = c • x + t • c • e -/ module

variable [MeasureSpace E] [BorelSpace E] [FiniteDimensional ℝ E] [(volume : Measure E).IsAddHaarMeasure]
@[fun_prop] def LI (p : E → ℝ) : Prop := LocallyIntegrable p
@[fun_prop] lemma LI.of_cont (h : Continuous p) : LI p := h.locallyIntegrable
@[fun_prop] lemma LI.const (c : ℝ) : LI fun _ : E => c := .of_cont continuous_const
@[fun_prop] lemma LI.add (h : LI p) (k : LI q) : LI fun x => p x + q x := LocallyIntegrable.add h k
@[fun_prop] lemma LI.sub (h : LI p) (k : LI q) : LI fun x => p x - q x := LocallyIntegrable.sub h k
@[fun_prop] lemma LI.neg (h : LI p) : LI fun x => -p x := LocallyIntegrable.neg h
@[fun_prop] lemma LI.mulc (k : Continuous q) (h : LI p) : LI fun x => p x * q x :=
  locallyIntegrable_iff.2 fun K hK => (locallyIntegrable_iff.1 h K hK).mul_continuousOn k.continuousOn hK
@[fun_prop] lemma LI.cmul (k : Continuous q) (h : LI p) : LI fun x => q x * p x := by
  simpa only [mul_comm] using h.mulc k
@[fun_prop] lemma LI.divc (c : ℝ) (h : LI p) : LI fun x => p x / c := h.mulc continuous_const
@[fun_prop] lemma LI.sum {ι : Type*} (s : Finset ι) {f : ι → E → ℝ} (h : ∀ i, LI (f i)) :
    LI fun x => ∑ i ∈ s, f i x := locallyIntegrable_finsetSum s fun i _ => h i
lemma LI.bmul (h : LI p) (k : Measurable q) (C : ℝ) (l : ∀ x, |q x| ≤ C) : LI fun x => q x * p x :=
  locallyIntegrable_iff.2 fun K hK =>
    Integrable.bdd_mul (locallyIntegrable_iff.1 h K hK) k.aestronglyMeasurable (.of_forall l)
lemma LI.ind (h : LI p) {s : Set E} (k : MeasurableSet s) : LI (s.indicator p) := LocallyIntegrable.indicator h k
lemma LI.int (h : LI p) (k : TF ψ) : Integrable fun x => p x * ψ x :=
  LocallyIntegrable.integrable_smul_right_of_hasCompactSupport h k.c k.cs
def Mn (p ψ : E → ℝ) : ℝ := ∫ x, p x * ψ x ^ 2
def Nm (ψ : E → ℝ) : ℝ := ∫ x, ψ x ^ 2
def Kd (e : E) (ψ : E → ℝ) : ℝ := ∫ x, fderiv ℝ ψ x e ^ 2
lemma TF.mn (k : TF ψ) (h : LI p) : HasI (fun x => p x * ψ x ^ 2) (Mn p ψ) :=
  ⟨by simpa only [sq] using h.int (k.mul k.sm), rfl⟩
lemma TF.nm (k : TF ψ) : HasI (fun x => ψ x ^ 2) (Nm ψ) := ⟨by simpa using (k.mn (.const 1)).1, rfl⟩
lemma TF.kd (k : TF ψ) (e : E) : HasI (fun x => fderiv ℝ ψ x e ^ 2) (Kd e ψ) := (k.D e).nm
lemma Nm_nn (ψ : E → ℝ) : 0 ≤ Nm ψ := integral_nonneg fun _ => sq_nonneg _
lemma Kd_nn (e : E) (ψ : E → ℝ) : 0 ≤ Kd e ψ := integral_nonneg fun _ => sq_nonneg _
lemma Nm_cmul (c : ℝ) : Nm (fun x => c * ψ x) = c ^ 2 * Nm ψ := by simp [Nm, mul_pow, integral_const_mul]
lemma Kd_cmul (c : ℝ) (e : E) : Kd e (fun x => c * ψ x) = c ^ 2 * Kd e ψ := by
  simp [Kd, fd_cmul, mul_pow, integral_const_mul]
lemma Mn_cmul (c : ℝ) : Mn p (fun x => c * ψ x) = c ^ 2 * Mn p ψ := by
  simp only [Mn, ← integral_const_mul]; congr 1; ext; /-> x✝ : E  ⊢ p x✝ * (c * ψ x✝) ^ 2 = c ^ 2 * (p x✝ * ψ x✝ ^ 2) -/ ring
lemma Mn_const (c : ℝ) : Mn (fun _ => c) ψ = c * Nm ψ := integral_const_mul _ _
lemma TF.pos (k : TF ψ) {x : E} (h : ψ x ≠ 0) : 0 < Nm ψ := by
  simp only [Nm, sq]
  --> ⊢ 0 < ∫ (x : E), ψ x * ψ x
  exact (k.mul k.sm).c.integral_pos_of_hasCompactSupport_nonneg_nonzero (x := x) (k.mul k.sm).cs
    (fun _ => mul_self_nonneg _) (by simpa)
lemma TF.intD (k : TF ψ) (e : E) : HasI (fun x => fderiv ℝ ψ x e) 0 := by
  have h1 := (LI.const 1).int (k.D e)
  --> h1 : Integrable (fun x => 1 * (fderiv ℝ ψ x) e) volume
  refine ⟨by simpa using h1, ?_⟩
  --> ⊢ ∫ (x : E), (fun x => (fderiv ℝ ψ x) e) x = 0
  have := integral_mul_fderiv_eq_neg_fderiv_mul_of_integrable (μ := volume) (f := fun _ => (1:ℝ)) (g := ψ) (v := e)
    (by simp) h1 ((LI.const 1).int k) (by simp) (fun x _ => smd k.sm x)
  --> this : ∫ (x : E), 1 * (fderiv ℝ ψ x) e = -∫ (x : E), (fderiv ℝ (fun x => 1) x) e * ψ x
  simpa using this

lemma ims1 {ι : Type*} [Fintype ι] {f : ι → E → ℝ} (hf : ∀ a, ContDiff ℝ (⊤:ℕ∞) (f a))
    (hg : ContDiff ℝ (⊤:ℕ∞) g) (h : ∀ x, g x ^ 2 = ∑ a, f a x ^ 2) (k : TF ψ) (x e : E) :
    ∑ a, fderiv ℝ (fun x => f a x * ψ x) x e ^ 2 ≤
      fderiv ℝ (fun x => g x * ψ x) x e ^ 2 + (∑ a, fderiv ℝ (f a) x e ^ 2) * ψ x ^ 2 := by
  have h1 := (fd_line hg x e).fun_pow 2
  --> h1 : HasDerivAt (fun i => g (x + i • e) ^ 2) (↑2 * g (x + 0 • e) ^ (2 - 1) * (fderiv ℝ g x) e) 0
  have h2 := HasDerivAt.fun_sum (u := univ) fun a _ => (fd_line (hf a) x e).fun_pow 2
  --> h2 : HasDerivAt (fun y => ∑ i, f i (x + y • e) ^ 2) (∑ i, ↑2 * f i (x + 0 • e) ^ (2 - 1) * (fderiv ℝ (f i) x) e) 0
  simp only [h] at h1
  --> h1 : HasDerivAt (fun i => ∑ a, f a (x + i • e) ^ 2) (↑2 * g (x + 0 • e) ^ (2 - 1) * (fderiv ℝ g x) e) 0
  have h3 := h1.unique h2
  --> h3 : ↑2 * g (x + 0 • e) ^ (2 - 1) * (fderiv ℝ g x) e = ∑ i, ↑2 * f i (x + 0 • e) ^ (2 - 1) * (fderiv ℝ (f i) x) e
  simp only [zero_smul, add_zero, Nat.cast_ofNat, Nat.add_one_sub_one, pow_one] at h3
  --> h3 : 2 * g x * (fderiv ℝ g x) e = ∑ x_1, 2 * f x_1 x * (fderiv ℝ (f x_1) x) e
  simp only [fd_mul (hf _) k.sm, fd_mul hg k.sm]
  --> ⊢ ∑ x_1, (f x_1 x * (fderiv ℝ ψ x) e + ψ x * (fderiv ℝ (f x_1) x) e) ^ 2 ≤ (g x * (fderiv ℝ ψ x) e + ψ x * (fderiv ℝ g x) e) ^ 2 + …
  have : ∑ a, (f a x * fderiv ℝ ψ x e + ψ x * fderiv ℝ (f a) x e) ^ 2 =
      (∑ a, f a x ^ 2) * fderiv ℝ ψ x e ^ 2 + (∑ a, 2 * f a x * fderiv ℝ (f a) x e) * (ψ x * fderiv ℝ ψ x e)
        + (∑ a, fderiv ℝ (f a) x e ^ 2) * ψ x ^ 2 := by
    simp only [sum_mul, ← sum_add_distrib]; /-> ⊢ … = ∑ x_1, (f x_1 x ^ 2 * (fderiv ℝ ψ x) e ^ 2 + 2 * f x_1 x * (fderiv ℝ (f x_1) x) e * (ψ x * (fderiv ℝ ψ x) e) + (fderiv ℝ (f x_1) x) e ^ 2 * ψ x ^ 2) -/ exact sum_congr rfl fun _ _ => by ring
  rw [this, ← h, ← h3]; /-> ⊢ g x ^ 2 * (fderiv ℝ ψ x) e ^ 2 + 2 * g x * (fderiv ℝ g x) e * (ψ x * (fderiv ℝ ψ x) e) + … ≤ (g x * (fderiv ℝ ψ x) e + ψ x * (fderiv ℝ g x) e) ^ 2 + (∑ a, (fderiv ℝ (f a) x) e ^ 2) * ψ x ^ 2 -/ nlinarith [sq_nonneg (ψ x * fderiv ℝ g x e)]
end gen

variable {N : ℕ}
def ee (k : Fin 3) : Space := EuclideanSpace.single k 1
def ev (i : Fin N) (k : Fin 3) : Cf N := Pi.single i (ee k)
def g1 (φ : Space → ℝ) (y : Space) : ℝ := ∑ k, fderiv ℝ φ y (ee k) ^ 2
def T1 (φ : Space → ℝ) : ℝ := (∑ k, Kd (ee k) φ) / 2
def Ti (i : Fin N) (ψ : Cf N → ℝ) : ℝ := (∑ k, Kd (ev i k) ψ) / 2
def kin (ψ : Cf N → ℝ) (x : Cf N) : ℝ := ∑ i, (∑ k, fderiv ℝ ψ x (ev i k) ^ 2) / 2
def TT (ψ : Cf N → ℝ) : ℝ := ∑ i, Ti i ψ
def rep (i : Fin N) (x : Cf N) : ℝ := ∑ j, 1 / ‖x i - x j‖
def pot (v : Space → ℝ) (x : Cf N) : ℝ := ∑ i, (v (x i) + rep i x / 2)
def QQ (v : Space → ℝ) (ψ : Cf N → ℝ) : ℝ := TT ψ + Mn (pot v) ψ
def AS (σ : Fin N → Prop) (ψ : Cf N → ℝ) : Prop :=
  ∀ i j, i ≠ j → (σ i ↔ σ j) → ∀ x, ψ (x ∘ Equiv.swap i j) = -ψ x
def LB (σ : Fin N → Prop) (v : Space → ℝ) (E : ℝ) : Prop := ∀ ψ, TF ψ → AS σ ψ → E * Nm ψ ≤ QQ v ψ
lemma TF.t1 {φ : Space → ℝ} (h : TF φ) : HasI (fun y => g1 φ y / 2) (T1 φ) :=
  (HasI.sum _ fun k _ => h.kd _).divc 2
lemma TF.tt {ψ : Cf N → ℝ} (h : TF ψ) : HasI (kin ψ) (TT ψ) :=
  HasI.sum _ fun i _ => (HasI.sum _ fun k _ => h.kd _).divc 2
lemma Ti_nn (i : Fin N) (ψ) : 0 ≤ Ti i ψ := div_nonneg (sum_nonneg fun _ _ => Kd_nn _ _) zero_le_two
lemma T1_nn (ψ) : 0 ≤ T1 ψ := div_nonneg (sum_nonneg fun _ _ => Kd_nn _ _) zero_le_two
lemma rep_nn (i : Fin N) (x) : 0 ≤ rep i x := by unfold rep; positivity

def ins (i : Fin (N + 1)) (y : Space) (x : Cf N) : Cf (N + 1) := Fin.insertNth (α := fun _ => Space) i y x
def rem (i : Fin (N + 1)) (x : Cf (N + 1)) : Cf N := fun j => x (i.succAbove j)
variable (i : Fin (N + 1))
@[simp] lemma ins_same (y x) : ins i y x i = y := by simp [ins]
@[simp] lemma ins_above (y x j) : ins i y x (i.succAbove j) = x j := by simp [ins]
@[simp] lemma rem_ins (y x) : rem i (ins i y x) = x := by funext j; simp [rem]
lemma ins_ext {x z : Cf (N + 1)} (h : x i = z i) (k : ∀ j, x (i.succAbove j) = z (i.succAbove j)) : x = z :=
  funext (Fin.succAboveCases i h k)
lemma ins_sm : ContDiff ℝ (⊤:ℕ∞) fun p : Space × Cf N => ins i p.1 p.2 := by
  refine contDiff_pi.2 (Fin.succAboveCases i ?_ fun j => ?_) <;> simp only [ins_same, ins_above] <;> fun_prop
@[fun_prop] lemma rem_sm : ContDiff ℝ (⊤:ℕ∞) (rem i) := by unfold rem; fun_prop
lemma hasI_ins {F : Cf (N + 1) → ℝ} {a} : HasI (fun p : Space × Cf N => F (ins i p.1 p.2)) a ↔ HasI F a :=
  hasI_comp (MeasurableEquiv.piFinSuccAbove (fun _ => Space) i).symm (volume_preserving_piFinSuccAbove _ i).symm
lemma HasI.tens {f : Space → ℝ} {g : Cf N → ℝ} {a b} (h : HasI f a) (k : HasI g b) :
    HasI (fun x => f (x i) * g (rem i x)) (a * b) := (hasI_ins i).1 (by simpa using h.prod k)
variable {Φ : Cf (N + 1) → ℝ}
lemma TF.sl1 (h : TF Φ) (x : Cf N) : TF fun y => Φ (ins i y x) :=
  h.comp (g := fun y => ins i y x) ((ins_sm i).comp (contDiff_id.prodMk contDiff_const)) (fun z => z i) (by fun_prop) (by simp)
lemma TF.slN (h : TF Φ) (y : Space) : TF fun x => Φ (ins i y x) :=
  h.comp (g := fun x => ins i y x) ((ins_sm i).comp (contDiff_const.prodMk contDiff_id)) (rem i) (rem_sm i).continuous (by simp)
lemma TF.slT1 (h : TF Φ) : HasI (fun x => T1 fun y => Φ (ins i y x)) (Ti i Φ) := by
  refine (HasI.sum _ fun k _ => ?_).divc 2
  --> k : Fin 3;  x✝ : k ∈ univ  ⊢ HasI (fun x => Kd (ee k) fun y => Φ (ins i y x)) (Kd (ev i k) Φ)
  refine ((hasI_ins i).2 (h.kd (ev i k))).right.congr (fun x => ?_) rfl
  --> x : Cf N
  --> ⊢ (Kd (ee k) fun y => Φ (ins i y x)) = ∫ (x_1 : Space), (fderiv ℝ Φ (ins i (x_1, x).1 (x_1, x).2)) (ev i k) ^ 2
  unfold Kd; congr 1; ext y; congr 1
  --> y : Space
  --> ⊢ (fderiv ℝ (fun y => Φ (ins i y x)) y) (ee k) = (fderiv ℝ Φ (ins i (y, x).1 (y, x).2)) (ev i k)
  refine fd_congr (h.sl1 i x).sm h.sm fun t => ?_
  --> t : ℝ  ⊢ Φ (ins i (y + t • ee k) x) = Φ (ins i (y, x).1 (y, x).2 + t • ev i k)
  congr 1; /-> ⊢ ins i (y + t • ee k) x = ins i (y, x).1 (y, x).2 + t • ev i k -/ apply ins_ext i <;> simp [ev]
lemma TF.slTN (h : TF Φ) : HasI (fun y => TT fun x => Φ (ins i y x)) (TT Φ - Ti i Φ) := by
  rw [TT, Fin.sum_univ_succAbove _ i, add_sub_cancel_left]
  --> ⊢ HasI (fun y => TT fun x => Φ (ins i y x)) (∑ i_1, Ti (i.succAbove i_1) Φ)
  refine HasI.sum _ fun j _ => (HasI.sum _ fun k _ => ?_).divc 2
  --> j : Fin N;  x✝¹ : j ∈ univ;  k : Fin 3;  x✝ : k ∈ univ
  --> ⊢ HasI (fun y => Kd (ev j k) fun x => Φ (ins i y x)) (Kd (ev (i.succAbove j) k) Φ)
  refine ((hasI_ins i).2 (h.kd (ev (i.succAbove j) k))).left.congr (fun y => ?_) rfl
  --> y : Space
  --> ⊢ (Kd (ev j k) fun x => Φ (ins i y x)) = ∫ (y_1 : Cf N), (fderiv ℝ Φ (ins i (y, y_1).1 (y, y_1).2)) (ev (i.succAbove j) k) ^ 2
  unfold Kd; congr 1; ext x; congr 1
  --> x : Cf N
  --> ⊢ (fderiv ℝ (fun x => Φ (ins i y x)) x) (ev j k) = (fderiv ℝ Φ (ins i (y, x).1 (y, x).2)) (ev (i.succAbove j) k)
  refine fd_congr (h.slN i y).sm h.sm fun t => ?_
  --> t : ℝ  ⊢ Φ (ins i y (x + t • ev j k)) = Φ (ins i (y, x).1 (y, x).2 + t • ev (i.succAbove j) k)
  congr 1; /-> ⊢ ins i y (x + t • ev j k) = ins i (y, x).1 (y, x).2 + t • ev (i.succAbove j) k -/ apply ins_ext i <;> simp [ev, Pi.single_apply]
lemma TF.slM1 (h : TF Φ) {p} (k : LI p) :
    HasI (fun x => Mn (fun y => p (ins i y x)) fun y => Φ (ins i y x)) (Mn p Φ) := ((hasI_ins i).2 (h.mn k)).right
lemma TF.slMN (h : TF Φ) {p} (k : LI p) :
    HasI (fun y => Mn (fun x => p (ins i y x)) fun x => Φ (ins i y x)) (Mn p Φ) := ((hasI_ins i).2 (h.mn k)).left
lemma ins_swap (y x) (j k : Fin N) :
    ins i y (x ∘ Equiv.swap j k) = ins i y x ∘ Equiv.swap (i.succAbove j) (i.succAbove k) := by
  apply ins_ext i
  · simp [Equiv.swap_apply_of_ne_of_ne]
  · intro l; simp [(Fin.succAbove_right_injective (p := i)).swap_apply]
lemma AS.slN {σ} (h : AS σ Φ) (f : Space → ℝ) (y) :
    AS (σ ∘ i.succAbove) fun x => f (ins i y x i) * Φ (ins i y x) := by
  intro j k hjk hs x
  --> j k : Fin N;  hjk : j ≠ k;  hs : (σ ∘ i.succAbove) j ↔ (σ ∘ i.succAbove) k;  x : Fin N → Space
  --> ⊢ (fun x => f (ins i y x i) * Φ (ins i y x)) (x ∘ ⇑(Equiv.swap j k)) = -(fun x => f (ins i y x i) * Φ (ins i y x)) x
  simp only [ins_same]
  --> ⊢ f y * Φ (ins i y (x ∘ ⇑(Equiv.swap j k))) = -(f y * Φ (ins i y x))
  rw [ins_swap, h _ _ (by simpa) hs]; /-> ⊢ f y * -Φ (ins i y x) = -(f y * Φ (ins i y x)) -/ ring
lemma pot_rem (v) (x : Cf (N + 1)) : pot v x = v (x i) + rep i x + pot v (rem i x) := by
  simp only [pot, rep, rem, Fin.sum_univ_succAbove _ i, sum_add_distrib, add_div, ← sum_div, norm_sub_rev _ (x i),
    sub_self, norm_zero, div_zero]
  --> ⊢ v (x i) + (0 / 2 + (∑ i_1, 1 / ‖x i - x (i.succAbove i_1)‖) / 2) + (∑ x_1, v (x (i.succAbove x_1)) + ((∑ i_1, 1 / ‖x i - x (i.succAbove i_1)‖) / 2 + (∑ i_1, ∑ i_2, 1 / ‖x (i.succAbove i_1) - x (i.succAbove i_2)‖) / 2)) = v (x i) + (0 + ∑ i_1, 1 / ‖x i - x (i.succAbove i_1)‖) + (∑ x_1, v (x (i.succAbove x_1)) + (∑ i_1, ∑ i_2, 1 / ‖x (i.succAbove i_1) - x (i.succAbove i_2)‖) / 2)
  ring

lemma LI.coord {v : Space → ℝ} (h : LI v) (i : Fin N) : LI fun x : Cf N => v (x i) := by
  obtain _ | N := N; /-> i : Fin 0 -/ exact i.elim0
  --> i : Fin (N + 1)
  refine locallyIntegrable_iff.2 fun K hK => ?_
  --> K : Set (Cf (N + 1));  hK : IsCompact K  ⊢ IntegrableOn (fun x => v (x i)) K volume
  have k1 := hK.image (continuous_apply i)
  --> k1 : IsCompact ((fun p => p i) '' K)
  have k2 := hK.image (rem_sm i).continuous
  --> k2 : IsCompact (rem i '' K)
  have h1 := (locallyIntegrable_iff.1 h _ k1).integrable_indicator k1.measurableSet
  --> h1 : Integrable (((fun p => p i) '' K).indicator v) volume
  have h2 := (locallyIntegrable_iff.1 (LI.const 1) _ k2).integrable_indicator k2.measurableSet
  --> h2 : Integrable ((rem i '' K).indicator fun x => 1) volume
  refine (HasI.tens i ⟨h1, rfl⟩ ⟨h2, rfl⟩).1.integrableOn.congr_fun (fun x hx => ?_) hK.measurableSet
  --> x : Cf (N + 1);  hx : x ∈ K
  --> ⊢ (fun x => ((fun p => p i) '' K).indicator v (x i) * (rem i '' K).indicator (fun x => 1) (rem i x)) x = v (x i)
  dsimp only
  --> ⊢ ((fun p => p i) '' K).indicator v (x i) * (rem i '' K).indicator (fun x => 1) (rem i x) = v (x i)
  rw [Set.indicator_of_mem (Set.mem_image_of_mem (rem i) hx), Set.indicator_of_mem (Set.mem_image_of_mem (fun p : Cf (N+1) => p i) hx), mul_one]
lemma LI.shift {v : Space → ℝ} (h : LI v) (c : Space) : LI fun y => v (y - c) := by
  apply (locallyIntegrable_map_homeomorph (Homeomorph.subRight c) (f := v)).1
  --> ⊢ LocallyIntegrable v (Measure.map (⇑(Homeomorph.subRight c)) volume)
  convert h
  --> ⊢ LocallyIntegrable v (Measure.map (⇑(Homeomorph.subRight c)) volume) ↔ LI v
  exact iff_of_eq (congrArg _ (map_sub_right_eq_self volume c))
lemma LI_invpow (n : ℕ) (hn : n < 3) : LI fun y : Space => 1 / ‖y‖ ^ n := by
  refine locallyIntegrable_of_norm_le_rpow (C := 1) (α := n) (by simp) (by simpa) (.of_forall fun y => ?_)
    (Measurable.aestronglyMeasurable (by fun_prop))
  --> y : Space  ⊢ ‖1 / ‖y‖ ^ n‖ ≤ 1 * ‖y‖ ^ (-↑n)
  simp
lemma LI_inv : LI fun y : Space => 1 / ‖y‖ := by simpa using LI_invpow 1 (by norm_num)
lemma LI_pair (i j : Fin N) : LI fun x : Cf N => 1 / ‖x i - x j‖ := by
  by_cases h : j = i
  --> h : j = i
  · simpa [h] using LI.const 0
  --> h : ¬j = i
  let T : Cf N ≃ₗ[ℝ] Cf N :=
    { toFun := fun x => x - Pi.single i (x j)
      invFun := fun x => x + Pi.single i (x j)
      map_add' := fun x y => by simp [Pi.single_add]; /-> x y : Cf N  ⊢ x + y - (Pi.single i (x j) + Pi.single i (y j)) = x - Pi.single i (x j) + (y - Pi.single i (y j)) -/ abel
      map_smul' := fun c x => by simp [Pi.single_smul, smul_sub]
      left_inv := fun x => by simp [h]
      right_inv := fun x => by simp [h] }
  let L := T.toContinuousLinearEquiv
  have := L.isAddHaarMeasure_map (volume : Measure (Cf N))
  --> this : (Measure.map (⇑L) volume).IsAddHaarMeasure
  have h1 : LocallyIntegrable (fun x : Cf N => 1 / ‖x i‖) (volume.map L) := by
    rw [Measure.isAddLeftInvariant_eq_smul (volume.map L) volume]
    --> ⊢ LocallyIntegrable (fun x => 1 / ‖x i‖) ((Measure.map (⇑L) volume).addHaarScalarFactor volume • volume)
    refine locallyIntegrable_iff.2 fun K hK => ?_
    --> K : Set (Cf N);  hK : IsCompact K
    --> ⊢ IntegrableOn (fun x => 1 / ‖x i‖) K ((Measure.map (⇑L) volume).addHaarScalarFactor volume • volume)
    rw [IntegrableOn, Measure.restrict_smul]
    --> ⊢ Integrable (fun x => 1 / ‖x i‖) ((Measure.map (⇑L) volume).addHaarScalarFactor volume • volume.restrict K)
    exact Integrable.smul_measure_nnreal (locallyIntegrable_iff.1 (LI_inv.coord i) K hK)
  have := (locallyIntegrable_map_homeomorph L.toHomeomorph).1 h1
  --> this : LocallyIntegrable ((fun x => 1 / ‖x i‖) ∘ ⇑L.toHomeomorph) volume
  have e : (fun x : Cf N => 1 / ‖x i - x j‖) = (fun x => 1 / ‖x i‖) ∘ L.toHomeomorph := by ext x; /-> x : Cf N  ⊢ 1 / ‖x i - x j‖ = ((fun x => 1 / ‖x i‖) ∘ ⇑L.toHomeomorph) x -/ simp [L, T]
  rw [e]; /-> ⊢ LI ((fun x => 1 / ‖x i‖) ∘ ⇑L.toHomeomorph) -/ exact this
@[fun_prop] lemma LI_rep (i : Fin N) : LI (rep i) := LI.sum _ fun j => LI_pair i j
lemma LI.pot {v : Space → ℝ} (h : LI v) : LI (pot (N := N) v) := LI.sum _ fun i => (h.coord i).add ((LI_rep i).divc 2)
lemma LI.potr {v : Space → ℝ} (h : LI v) : LI fun x => BL.pot v (rem i x) := by
  convert (h.pot.sub (h.coord i)).sub (LI_rep i) using 2 with x
  --> x : Cf (N + 1)  ⊢ BL.pot v (rem i x) = BL.pot v x - v (x i) - rep i x
  rw [pot_rem i v x]; /-> ⊢ BL.pot v (rem i x) = v (x i) + rep i x + BL.pot v (rem i x) - v (x i) - rep i x -/ ring
lemma TF.qq {ψ : Cf N → ℝ} (h : TF ψ) {v} (k : LI v) : HasI (fun x => kin ψ x + pot v x * ψ x ^ 2) (QQ v ψ) :=
  h.tt.add (h.mn k.pot)
lemma TT_cmul (c : ℝ) (ψ : Cf N → ℝ) : TT (fun x => c * ψ x) = c ^ 2 * TT ψ := by
  simp only [TT, Ti, Kd_cmul, ← mul_sum, mul_div_assoc]
lemma T1_cmul (c : ℝ) (ψ) : T1 (fun x => c * ψ x) = c ^ 2 * T1 ψ := by
  simp only [T1, Kd_cmul, ← mul_sum, mul_div_assoc]
lemma QQ_cmul (c : ℝ) (v) (ψ : Cf N → ℝ) : QQ v (fun x => c * ψ x) = c ^ 2 * QQ v ψ := by
  simp only [QQ, TT_cmul, Mn_cmul, mul_add]

lemma ims {ι : Type*} [Fintype ι] {f : ι → Cf N → ℝ} {g ψ : Cf N → ℝ} (hf : ∀ a, ContDiff ℝ (⊤:ℕ∞) (f a))
    (hg : ContDiff ℝ (⊤:ℕ∞) g) (h : ∀ x, g x ^ 2 = ∑ a, f a x ^ 2) (k : TF ψ) (x : Cf N) :
    ∑ a, kin (fun x => f a x * ψ x) x ≤ kin (fun x => g x * ψ x) x + (∑ a, kin (f a) x) * ψ x ^ 2 := by
  have := sum_le_sum (s := univ) fun (i : Fin N) _ => sum_le_sum (s := univ) fun (c : Fin 3) _ => ims1 hf hg h k x (ev i c)
  --> this : ∑ i, ∑ i_1, ∑ a, (fderiv ℝ (fun x => f a x * ψ x) x) (ev i i_1) ^ 2 ≤ ∑ i, ∑ i_1, ((fderiv ℝ (fun x => g x * ψ x) x) (ev i i_1) ^ 2 + (∑ a, (fderiv ℝ (f a) x) (ev i i_1) ^ 2) * ψ x ^ 2)
  simp only [sum_add_distrib, ← sum_mul] at this
  --> this : … ≤ ∑ x_1, ∑ x_2, (fderiv ℝ (fun x => g x * ψ x) x) (ev x_1 x_2) ^ 2 + (∑ i, ∑ i_1, ∑ a, (fderiv ℝ (f a) x) (ev i i_1) ^ 2) * ψ x ^ 2
  simp only [kin, ← sum_div, sum_comm (γ := ι)]
  --> ⊢ (∑ x_1, ∑ y, ∑ x_2, (fderiv ℝ (fun x => f x_2 x * ψ x) x) (ev x_1 y) ^ 2) / 2 ≤ (∑ i, ∑ k, (fderiv ℝ (fun x => g x * ψ x) x) (ev i k) ^ 2) / 2 + (∑ x_1, ∑ y, ∑ x_2, (fderiv ℝ (f x_2) x) (ev x_1 y) ^ 2) / 2 * ψ x ^ 2
  linarith
lemma kin_cont {f : Cf N → ℝ} (h : ContDiff ℝ (⊤:ℕ∞) f) : Continuous (kin f) := by
  have := fun e => (smD h e).continuous
  --> this : ∀ (e : Cf N), Continuous fun x => (fderiv ℝ f x) e
  unfold kin; /-> ⊢ Continuous fun x => ∑ i, (∑ k, (fderiv ℝ f x) (ev i k) ^ 2) / 2 -/ fun_prop
lemma imsQ {ι : Type*} [Fintype ι] {f : ι → Cf N → ℝ} {σ : Fin N → Prop} {v E} (hv : LI v)
    (hf : ∀ a, ContDiff ℝ (⊤:ℕ∞) (f a)) (hp : ∀ x, 0 < ∑ a, f a x ^ 2)
    (hs : ∀ (i j : Fin N) x, ∑ a, f a (x ∘ Equiv.swap i j) ^ 2 = ∑ a, f a x ^ 2)
    (H : ∀ ψ, TF ψ → AS σ ψ → ∑ a, (E * Nm (fun x => f a x * ψ x) + Mn (kin (f a)) ψ) ≤ ∑ a, QQ v fun x => f a x * ψ x) :
    LB σ v E := by
  intro φ hφ aφ
  --> φ : Cf N → ℝ;  hφ : TF φ;  aφ : AS σ φ  ⊢ E * Nm φ ≤ QQ v φ
  let g := fun x => √(∑ a, f a x ^ 2)
  have hg : ContDiff ℝ (⊤:ℕ∞) g := ContDiff.sqrt (by fun_prop) fun x => (hp x).ne'
  have g0 : ∀ x, g x ≠ 0 := fun x => (Real.sqrt_pos.2 (hp x)).ne'
  have g2 : ∀ x, g x ^ 2 = ∑ a, f a x ^ 2 := fun x => Real.sq_sqrt (hp x).le
  obtain ⟨ψ, k, l, rfl⟩ : ∃ ψ, TF ψ ∧ AS σ ψ ∧ φ = fun x => g x * ψ x := by
    refine ⟨fun x => (g x)⁻¹ * φ x, hφ.mul (hg.inv g0), fun i j a b x => ?_, by simp [g0]⟩
    --> i j : Fin N;  a : i ≠ j;  b : σ i ↔ σ j;  x : Fin N → Space
    --> ⊢ (fun x => (g x)⁻¹ * φ x) (x ∘ ⇑(Equiv.swap i j)) = -(fun x => (g x)⁻¹ * φ x) x
    simp only [g, hs, aφ i j a b]; /-> ⊢ (√(∑ a, f a x ^ 2))⁻¹ * -φ x = -((√(∑ a, f a x ^ 2))⁻¹ * φ x) -/ ring
  --> ⊢ (E * Nm fun x => g x * ψ x) ≤ QQ v fun x => g x * ψ x
  have h1 := H ψ k l
  --> h1 : ∑ a, ((E * Nm fun x => f a x * ψ x) + Mn (kin (f a)) ψ) ≤ ∑ a, QQ v fun x => f a x * ψ x
  have h2 := ((HasI.sum univ fun a _ => (k.mul (hf a)).qq hv).add ((k.mul hg).nm.cmul E)).le
    (((k.mul hg).qq hv).add (HasI.sum univ fun a _ => ((k.mul (hf a)).nm.cmul E).add (k.mn (.of_cont (kin_cont (hf a))))))
    (fun x => by
      --> x : Cf N
      --> ⊢ ∑ i, (kin (fun x => f i x * ψ x) x + pot v x * (f i x * ψ x) ^ 2) + E * (g x * ψ x) ^ 2 ≤ kin (fun x => g x * ψ x) x + pot v x * (g x * ψ x) ^ 2 + ∑ i, (E * (f i x * ψ x) ^ 2 + kin (f i) x * ψ x ^ 2)
      have := ims hf hg g2 k x
      --> this : ∑ a, kin (fun x => f a x * ψ x) x ≤ kin (fun x => g x * ψ x) x + (∑ a, kin (f a) x) * ψ x ^ 2
      simp only [sum_add_distrib, mul_pow, ← mul_sum, ← sum_mul, g2]; /-> ⊢ ∑ x_1, kin (fun x => f x_1 x * ψ x) x + pot v x * ((∑ i, f i x ^ 2) * ψ x ^ 2) + E * ((∑ a, f a x ^ 2) * ψ x ^ 2) ≤ kin (fun x => g x * ψ x) x + pot v x * ((∑ a, f a x ^ 2) * ψ x ^ 2) + (E * ((∑ i, f i x ^ 2) * ψ x ^ 2) + (∑ i, kin (f i) x) * ψ x ^ 2) -/ linarith)
  --> h2 : ((∑ i, QQ v fun x => f i x * ψ x) + E * Nm fun x => g x * ψ x) ≤ (QQ v fun x => g x * ψ x) + ∑ i, ((E * Nm fun x => f i x * ψ x) + Mn (kin (f i)) ψ)
  linarith
lemma kin_coord {f : Space → ℝ} (h : ContDiff ℝ (⊤:ℕ∞) f) (i : Fin N) (x : Cf N) :
    kin (fun x => f (x i)) x = g1 f (x i) / 2 := by
  have : ∀ e : Cf N, fderiv ℝ (fun x => f (x i)) x e = fderiv ℝ f (x i) (e i) := fun e =>
    fd_congr (by fun_prop) h fun t => rfl
  simp only [kin, this]
  --> ⊢ ∑ x_1, (∑ x_2, (fderiv ℝ f (x i)) (ev x_1 x_2 i) ^ 2) / 2 = g1 f (x i) / 2
  rw [sum_eq_single i]
  --> ⊢ (∑ x_1, (fderiv ℝ f (x i)) (ev i x_1 i) ^ 2) / 2 = g1 f (x i) / 2
  · simp [ev, g1]
  --> ⊢ ∀ b ∈ univ, b ≠ i → (∑ x_1, (fderiv ℝ f (x i)) (ev b x_1 i) ^ 2) / 2 = 0
  · intro j _ hj; /-> j : Fin N;  a✝ : j ∈ univ;  hj : j ≠ i  ⊢ (∑ x_1, (fderiv ℝ f (x i)) (ev j x_1 i) ^ 2) / 2 = 0 -/ simp [ev, hj.symm]
  --> ⊢ i ∉ univ → (∑ x_1, (fderiv ℝ f (x i)) (ev i x_1 i) ^ 2) / 2 = 0
  · simp
end

section
variable {N : ℕ} {v : Space → ℝ} {E : ℝ}
lemma hasI_perm (π : Equiv.Perm (Fin N)) {F : Cf N → ℝ} {a} : HasI (fun x : Cf N => F (x ∘ π)) a ↔ HasI F a :=
  hasI_comp (MeasurableEquiv.piCongrLeft (fun _ => Space) π).symm (volume_measurePreserving_piCongrLeft _ π).symm
lemma TF.perm {ψ : Cf N → ℝ} (h : TF ψ) (π : Equiv.Perm (Fin N)) : TF fun x : Cf N => ψ (x ∘ π) :=
  h.comp (g := fun (x : Cf N) j => x (π j)) (by fun_prop) (fun x j => x (π.symm j)) (by fun_prop) (by simp)
lemma Nm_perm {ψ : Cf N → ℝ} (h : TF ψ) (π : Equiv.Perm (Fin N)) : Nm (fun x : Cf N => ψ (x ∘ π)) = Nm ψ :=
  ((hasI_perm π).2 h.nm).2
lemma QQ_perm {ψ : Cf N → ℝ} (h : TF ψ) (hv : LI v) (π : Equiv.Perm (Fin N)) :
    QQ v (fun x : Cf N => ψ (x ∘ π)) = QQ v ψ := by
  refine ((h.perm π).qq hv).eq ((hasI_perm π).2 (h.qq hv)) fun x => ?_
  --> x : Cf N
  --> ⊢ kin (fun x => ψ (x ∘ ⇑π)) x + pot v x * ψ (x ∘ ⇑π) ^ 2 = kin ψ (x ∘ ⇑π) + pot v (x ∘ ⇑π) * ψ (x ∘ ⇑π) ^ 2
  congr 1
  --> ⊢ kin (fun x => ψ (x ∘ ⇑π)) x = kin ψ (x ∘ ⇑π)
  · unfold kin; rw [← Equiv.sum_comp π]
    --> ⊢ ∑ i, (∑ k, (fderiv ℝ (fun x => ψ (x ∘ ⇑π)) x) (ev (π i) k) ^ 2) / 2 = ∑ i, (∑ k, (fderiv ℝ ψ (x ∘ ⇑π)) (ev i k) ^ 2) / 2
    refine sum_congr rfl fun i _ => ?_
    --> i : Fin N;  x✝ : i ∈ univ
    --> ⊢ (∑ k, (fderiv ℝ (fun x => ψ (x ∘ ⇑π)) x) (ev (π i) k) ^ 2) / 2 = (∑ k, (fderiv ℝ ψ (x ∘ ⇑π)) (ev i k) ^ 2) / 2
    congr 1; refine sum_congr rfl fun k _ => ?_
    --> k : Fin 3;  x✝ : k ∈ univ
    --> ⊢ (fderiv ℝ (fun x => ψ (x ∘ ⇑π)) x) (ev (π i) k) ^ 2 = (fderiv ℝ ψ (x ∘ ⇑π)) (ev i k) ^ 2
    congr 1; refine fd_congr (h.perm π).sm h.sm fun t => ?_
    --> t : ℝ  ⊢ ψ ((x + t • ev (π i) k) ∘ ⇑π) = ψ (x ∘ ⇑π + t • ev i k)
    congr 1; funext j; /-> j : Fin N  ⊢ ((x + t • ev (π i) k) ∘ ⇑π) j = (x ∘ ⇑π + t • ev i k) j -/ simp [ev, Pi.single_apply]
  --> ⊢ pot v x * ψ (x ∘ ⇑π) ^ 2 = pot v (x ∘ ⇑π) * ψ (x ∘ ⇑π) ^ 2
  · congr 1; unfold pot rep; rw [← Equiv.sum_comp π]
    --> ⊢ ∑ i, (v (x (π i)) + (∑ j, 1 / ‖x (π i) - x j‖) / 2) = ∑ i, (v ((x ∘ ⇑π) i) + (∑ j, 1 / ‖(x ∘ ⇑π) i - (x ∘ ⇑π) j‖) / 2)
    refine sum_congr rfl fun i _ => ?_
    --> i : Fin N;  x✝ : i ∈ univ
    --> ⊢ v (x (π i)) + (∑ j, 1 / ‖x (π i) - x j‖) / 2 = v ((x ∘ ⇑π) i) + (∑ j, 1 / ‖(x ∘ ⇑π) i - (x ∘ ⇑π) j‖) / 2
    rw [← Equiv.sum_comp π]; /-> ⊢ v (x (π i)) + (∑ i_1, 1 / ‖x (π i) - x (π i_1)‖) / 2 = … -/ rfl
lemma LB.perm {σ τ : Fin N → Prop} (h : LB σ v E) (hv : LI v) (π : Equiv.Perm (Fin N))
    (k : ∀ i j, (σ (π i) ↔ σ (π j)) → (τ i ↔ τ j)) : LB τ v E := by
  intro ψ a b
  --> ψ : Cf N → ℝ;  a : TF ψ;  b : AS τ ψ  ⊢ E * Nm ψ ≤ QQ v ψ
  rw [← QQ_perm a hv π, ← Nm_perm a π]
  --> ⊢ (E * Nm fun x => ψ (x ∘ ⇑π)) ≤ QQ v fun x => ψ (x ∘ ⇑π)
  refine h _ (a.perm π) fun i j hij hs x => ?_
  --> i j : Fin N;  hij : i ≠ j;  hs : σ i ↔ σ j;  x : Fin N → Space
  --> ⊢ ψ ((x ∘ ⇑(Equiv.swap i j)) ∘ ⇑π) = -ψ (x ∘ ⇑π)
  obtain ⟨i, rfl⟩ := π.surjective i
  --> hij : π i ≠ j;  hs : σ (π i) ↔ σ j  ⊢ ψ ((x ∘ ⇑(Equiv.swap (π i) j)) ∘ ⇑π) = -ψ (x ∘ ⇑π)
  obtain ⟨j, rfl⟩ := π.surjective j
  --> hij : π i ≠ π j;  hs : σ (π i) ↔ σ (π j)  ⊢ ψ ((x ∘ ⇑(Equiv.swap (π i) (π j))) ∘ ⇑π) = -ψ (x ∘ ⇑π)
  rw [← b i j (by simpa using hij) (k i j hs)]
  --> ⊢ ψ ((x ∘ ⇑(Equiv.swap (π i) (π j))) ∘ ⇑π) = ψ ((x ∘ ⇑π) ∘ ⇑(Equiv.swap i j))
  congr 1; funext l; /-> l : Fin N  ⊢ ((x ∘ ⇑(Equiv.swap (π i) (π j))) ∘ ⇑π) l = ((x ∘ ⇑π) ∘ ⇑(Equiv.swap i j)) l -/ simp [π.injective.swap_apply]

def anti (i : Fin N) (A : Finset (Fin N)) (Φ : Cf N → ℝ) (x : Cf N) : ℝ := Φ x - ∑ j ∈ A, Φ (x ∘ Equiv.swap i j)
lemma anti_swap {i : Fin N} {A : Finset (Fin N)} {Φ : Cf N → ℝ} (hi : i ∉ A)
    (h : ∀ j ∈ A, ∀ k ∈ A, j ≠ k → ∀ x, Φ (x ∘ Equiv.swap j k) = -Φ x) {k} (hk : k ∈ A) (x : Cf N) :
    anti i A Φ (x ∘ Equiv.swap i k) = -anti i A Φ x := by
  have e1 : (x ∘ Equiv.swap i k) ∘ Equiv.swap i k = x := by funext l; /-> l : Fin N  ⊢ ((x ∘ ⇑(Equiv.swap i k)) ∘ ⇑(Equiv.swap i k)) l = x l -/ simp
  have e2 : ∀ j ∈ A.erase k, Φ ((x ∘ Equiv.swap i k) ∘ Equiv.swap i j) = -Φ (x ∘ Equiv.swap i j) := by
    intro j hj
    --> j : Fin N;  hj : j ∈ A.erase k
    obtain ⟨a, b⟩ := mem_erase.1 hj
    --> a : j ≠ k;  b : j ∈ A
    rw [← h j b k hk a]; congr 1; funext l; simp only [Function.comp]; congr 1; /-> l : Fin N  ⊢ (Equiv.swap i k) ((Equiv.swap i j) l) = (Equiv.swap i j) ((Equiv.swap j k) l) -/ grind
  simp only [anti, ← add_sum_erase _ _ hk]
  --> ⊢ Φ (x ∘ ⇑(Equiv.swap i k)) - (Φ ((x ∘ ⇑(Equiv.swap i k)) ∘ ⇑(Equiv.swap i k)) + ∑ j ∈ A.erase k, Φ ((x ∘ ⇑(Equiv.swap i k)) ∘ ⇑(Equiv.swap i j))) = -(Φ x - (Φ (x ∘ ⇑(Equiv.swap i k)) + ∑ j ∈ A.erase k, Φ (x ∘ ⇑(Equiv.swap i j))))
  rw [e1, sum_congr rfl e2, sum_neg_distrib]; /-> ⊢ Φ (x ∘ ⇑(Equiv.swap i k)) - (Φ x + -∑ x_1 ∈ A.erase k, Φ (x ∘ ⇑(Equiv.swap i x_1))) = … -/ ring
lemma anti_AS {i : Fin N} {A : Finset (Fin N)} {Φ : Cf N → ℝ} {σ : Fin N → Prop} (hA : ∀ j, j ∈ A ↔ j ≠ i ∧ (σ j ↔ σ i))
    (h : ∀ j k, j ≠ i → k ≠ i → j ≠ k → (σ j ↔ σ k) → ∀ x, Φ (x ∘ Equiv.swap j k) = -Φ x) : AS σ (anti i A Φ) := by
  have H := @anti_swap N i A Φ (by simp [hA]) (fun j a k b c => h j k (by grind) (by grind) c (by grind))
  --> H : ∀ {k : Fin N}, k ∈ A → ∀ (x : Cf N), anti i A Φ (x ∘ ⇑(Equiv.swap i k)) = -anti i A Φ x
  intro a b hab hs x
  --> a b : Fin N;  hab : a ≠ b;  hs : σ a ↔ σ b;  x : Fin N → Space
  --> ⊢ anti i A Φ (x ∘ ⇑(Equiv.swap a b)) = -anti i A Φ x
  by_cases ha : a = i
  --> ha : a = i
  · subst ha; /-> hA : ∀ (j : Fin N), j ∈ A ↔ j ≠ a ∧ (σ j ↔ σ a);  h : ∀ (j k : Fin N), j ≠ a → k ≠ a → j ≠ k → (σ j ↔ σ k) → ∀ (x : Fin N → Space), Φ (x ∘ ⇑(Equiv.swap j k)) = -Φ x;  H : ∀ {k : Fin N}, k ∈ A → ∀ (x : Cf N), anti a A Φ (x ∘ ⇑(Equiv.swap a k)) = -anti a A Φ x  ⊢ anti a A Φ (x ∘ ⇑(Equiv.swap a b)) = -anti a A Φ x -/ exact H (by grind) x
  --> ha : ¬a = i
  by_cases hb : b = i
  --> hb : b = i
  · subst hb; rw [Equiv.swap_comm]; /-> hA : ∀ (j : Fin N), j ∈ A ↔ j ≠ b ∧ (σ j ↔ σ b);  h : ∀ (j k : Fin N), j ≠ b → k ≠ b → j ≠ k → (σ j ↔ σ k) → ∀ (x : Fin N → Space), Φ (x ∘ ⇑(Equiv.swap j k)) = -Φ x;  H : ∀ {k : Fin N}, k ∈ A → ∀ (x : Cf N), anti b A Φ (x ∘ ⇑(Equiv.swap b k)) = -anti b A Φ x;  ha : ¬a = b  ⊢ anti b A Φ (x ∘ ⇑(Equiv.swap b a)) = -anti b A Φ x -/ exact H (by grind) x
  --> hb : ¬b = i
  have : ∑ j ∈ A, Φ ((x ∘ Equiv.swap a b) ∘ Equiv.swap i j) = ∑ j ∈ A, -Φ (x ∘ Equiv.swap i j) := by
    refine sum_equiv (Equiv.swap a b) (fun j => by simp only [hA]; clear H h; grind) fun j _ => ?_
    --> j : Fin N;  x✝ : j ∈ A
    --> ⊢ Φ ((x ∘ ⇑(Equiv.swap a b)) ∘ ⇑(Equiv.swap i j)) = -Φ (x ∘ ⇑(Equiv.swap i ((Equiv.swap a b) j)))
    rw [← h a b ha hb hab hs]; congr 1; funext l; simp only [Function.comp]; congr 1; clear H h; /-> l : Fin N  ⊢ (Equiv.swap a b) ((Equiv.swap i j) l) = (Equiv.swap i ((Equiv.swap a b) j)) ((Equiv.swap a b) l) -/ grind
  simp only [anti]; rw [this, h a b ha hb hab hs, sum_neg_distrib]; /-> ⊢ -Φ x - -∑ x_1 ∈ A, Φ (x ∘ ⇑(Equiv.swap i x_1)) = -(Φ x - ∑ j ∈ A, Φ (x ∘ ⇑(Equiv.swap i j))) -/ ring
lemma sq_sum_disj {ι : Type*} (s : Finset ι) (f : ι → ℝ) (h : ∀ a b, f a ≠ 0 → f b ≠ 0 → a = b) :
    (∑ a ∈ s, f a) ^ 2 = ∑ a ∈ s, f a ^ 2 := by
  rw [sq, sum_mul_sum]; refine sum_congr rfl fun a ha => ?_
  --> a : ι;  ha : a ∈ s  ⊢ ∑ j ∈ s, f a * f j = f a ^ 2
  rw [sum_eq_single_of_mem a ha, sq]
  --> ⊢ ∀ b ∈ s, b ≠ a → f a * f b = 0
  intro b _ hb; by_contra k; /-> b : ι;  a✝ : b ∈ s;  hb : b ≠ a;  k : ¬f a * f b = 0  ⊢ False -/ exact hb (h b a (right_ne_zero_of_mul k) (left_ne_zero_of_mul k))
lemma QQ_disj {ι : Type*} (s : Finset ι) {f : ι → Cf N → ℝ} (hv : LI v) (hf : ∀ a, TF (f a))
    (h : ∀ x a b, x ∈ tsupport (f a) → x ∈ tsupport (f b) → a = b) :
    Nm (fun x => ∑ a ∈ s, f a x) = ∑ a ∈ s, Nm (f a) ∧ QQ v (fun x => ∑ a ∈ s, f a x) = ∑ a ∈ s, QQ v (f a) := by
  have h1 := fun x => sq_sum_disj s (fun a => f a x) fun a b p q => h x a b (subset_tsupport _ p) (subset_tsupport _ q)
  --> h1 : ∀ (x : Cf N), (∑ a ∈ s, f a x) ^ 2 = ∑ a ∈ s, f a x ^ 2
  have h3 : ∀ a x e, fderiv ℝ (f a) x e ≠ 0 → x ∈ tsupport (f a) := fun a x e p =>
    support_fderiv_subset ℝ (fun q => p (by simp [q]))
  have h2 := fun x e => sq_sum_disj s (fun a => fderiv ℝ (f a) x e) fun a b p q => h x a b (h3 _ _ _ p) (h3 _ _ _ q)
  --> h2 : ∀ (x e : Cf N), (∑ a ∈ s, (fderiv ℝ (f a) x) e) ^ 2 = ∑ a ∈ s, (fderiv ℝ (f a) x) e ^ 2
  refine ⟨(TF.sum s hf).nm.eq (HasI.sum s fun a _ => (hf a).nm) h1,
    ((TF.sum s hf).qq hv).eq (HasI.sum s fun a _ => (hf a).qq hv) fun x => ?_⟩
  --> x : Cf N
  --> ⊢ kin (fun x => ∑ i ∈ s, f i x) x + pot v x * (∑ i ∈ s, f i x) ^ 2 = ∑ i ∈ s, (kin (f i) x + pot v x * f i x ^ 2)
  simp only [kin, fderiv_fun_sum fun a _ => smd (hf a).sm x, _root_.sum_apply, h1, h2, sum_add_distrib,
    mul_sum, ← sum_div, sum_comm (s := s)]
lemma LB.ext {σ : Fin N → Prop} (h : LB σ v E) (hv : LI v) (i : Fin N) {Φ : Cf N → ℝ} (t : TF Φ)
    (a : ∀ j k, j ≠ i → k ≠ i → j ≠ k → (σ j ↔ σ k) → ∀ x, Φ (x ∘ Equiv.swap j k) = -Φ x)
    (s : ∀ x, Φ x ≠ 0 → ∀ j ≠ i, ‖x j‖ + 1 ≤ ‖x i‖) : E * Nm Φ ≤ QQ v Φ := by
  classical
  let A := univ.filter fun j => j ≠ i ∧ (σ j ↔ σ i)
  let f := fun j (x : Cf N) => (if j = i then 1 else -1) * Φ (x ∘ Equiv.swap i j)
  have hf : ∀ j, TF (f j) := fun j => (t.perm _).mul contDiff_const
  have e : anti i A Φ = fun x => ∑ j ∈ insert i A, f j x := by
    funext x; rw [sum_insert (by simp [A]), anti, sub_eq_add_neg, ← sum_neg_distrib]; congr 1
    --> x : Cf N  ⊢ Φ x = f i x
    · simp [f]
    --> x : Cf N  ⊢ ∑ x_1 ∈ A, -Φ (x ∘ ⇑(Equiv.swap i x_1)) = ∑ x_1 ∈ A, f x_1 x
    · exact sum_congr rfl fun j hj => by simp [f, (mem_filter.1 hj).2.1]
  have h1 := h _ (TF.sum (insert i A) hf) (e ▸ anti_AS (by simp [A]) a)
  --> h1 : (E * Nm fun x => ∑ i ∈ insert i A, f i x) ≤ QQ v fun x => ∑ i ∈ insert i A, f i x
  have h2 : ∀ a b, b ≠ a → tsupport (f a) ⊆ {x | ‖x b‖ + 1 ≤ ‖x a‖} := fun a b hab =>
    closure_minimal (fun x hx => by simpa using s _ (right_ne_zero_of_mul hx) (Equiv.swap i a b) (by
      --> a b : Fin N;  hab : b ≠ a;  x : Cf N;  hx : x ∈ Function.support (f a)  ⊢ (Equiv.swap i a) b ≠ i
      rw [Ne, Equiv.swap_apply_eq_iff]; /-> ⊢ ¬b = (Equiv.swap i a) i -/ simpa))
      (isClosed_le (by fun_prop) (by fun_prop))
  obtain ⟨p, q⟩ := QQ_disj (insert i A) hv hf fun x a b p q => by
    --> x : Cf N;  a b : Fin N;  p : x ∈ tsupport (f a);  q : x ∈ tsupport (f b)  ⊢ a = b
    by_contra k
    --> k : ¬a = b  ⊢ False
    have p := h2 a b (Ne.symm k) p; have q := h2 b a k q
    --> p : x ∈ {x | ‖x b‖ + 1 ≤ ‖x a‖};  q : x ∈ {x | ‖x a‖ + 1 ≤ ‖x b‖}
    simp only [Set.mem_ofPred_eq] at p q; /-> p : ‖x b‖ + 1 ≤ ‖x a‖;  q : ‖x a‖ + 1 ≤ ‖x b‖ -/ linarith
  --> p : (Nm fun x => ∑ a ∈ insert i A, f a x) = ∑ a ∈ insert i A, Nm (f a)
  --> q : (QQ v fun x => ∑ a ∈ insert i A, f a x) = ∑ a ∈ insert i A, QQ v (f a)
  have o : ∀ j, (if j = i then 1 else -1 : ℝ) ^ 2 = 1 := fun j => by split_ifs <;> norm_num
  rw [p, q] at h1
  --> h1 : E * ∑ a ∈ insert i A, Nm (f a) ≤ ∑ a ∈ insert i A, QQ v (f a)
  simp only [f, QQ_cmul, Nm_cmul, QQ_perm t hv, Nm_perm t, o, one_mul, sum_const, nsmul_eq_mul] at h1
  --> h1 : E * (↑(#(insert i A)) * Nm Φ) ≤ ↑(#(insert i A)) * QQ v Φ
  have : (0:ℝ) < (insert i A).card := by simp
  nlinarith
lemma LB.prod {σ : Fin (N + 1) → Prop} (h : LB σ v E) (hv : LI v) (i : Fin (N + 1)) {ψ : Cf N → ℝ} (t : TF ψ)
    (a : AS (σ ∘ i.succAbove) ψ) {R c : ℝ} (s : ∀ x, ψ x ≠ 0 → ‖x‖ ≤ R) {φ : Space → ℝ} (u : TF φ)
    (r : ∀ y, φ y ≠ 0 → R + 1 ≤ ‖y‖ ∧ v y + N / (‖y‖ - R) ≤ c) :
    E * (Nm φ * Nm ψ) ≤ Nm φ * QQ v ψ + (T1 φ + c * Nm φ) * Nm ψ := by
  have T : TF fun x : Cf (N + 1) => φ (x i) * ψ (rem i x) := by
    refine ⟨by have := t.sm; have := u.sm; /-> this✝ : ContDiff ℝ (↑⊤) ψ;  this : ContDiff ℝ (↑⊤) φ  ⊢ ContDiff ℝ ↑⊤ fun x => φ (x i) * ψ (rem i x) -/ fun_prop,
      HasCompactSupport.intro ((IsCompact.prod u.cs t.cs).image (ins_sm i).continuous) fun x hx => ?_⟩
    --> x : Cf (N + 1);  hx : x ∉ (fun p => ins i p.1 p.2) '' tsupport φ ×ˢ tsupport ψ
    --> ⊢ φ (x i) * ψ (rem i x) = 0
    by_contra k
    --> k : ¬φ (x i) * ψ (rem i x) = 0  ⊢ False
    exact hx ⟨(x i, rem i x), ⟨subset_tsupport _ (left_ne_zero_of_mul k), subset_tsupport _ (right_ne_zero_of_mul k)⟩,
      ins_ext i (by simp) (by simp [rem])⟩
  have s' : ∀ x, ψ (rem i x) ≠ 0 → ∀ j, ‖x (i.succAbove j)‖ ≤ R := fun x k j => (norm_le_pi_norm (rem i x) j).trans (s _ k)
  have h1 := h.ext hv i T (fun j k hj hk hjk hs x => by
      --> j k : Fin (N + 1);  hj : j ≠ i;  hk : k ≠ i;  hjk : j ≠ k;  hs : σ j ↔ σ k;  x : Fin (N + 1) → Space
      --> ⊢ φ ((x ∘ ⇑(Equiv.swap j k)) i) * ψ (rem i (x ∘ ⇑(Equiv.swap j k))) = -(φ (x i) * ψ (rem i x))
      obtain ⟨j, rfl⟩ := Fin.exists_succAbove_eq hj
      --> j : Fin N;  hj : i.succAbove j ≠ i;  hjk : i.succAbove j ≠ k;  hs : σ (i.succAbove j) ↔ σ k
      --> ⊢ φ ((x ∘ ⇑(Equiv.swap (i.succAbove j) k)) i) * ψ (rem i (x ∘ ⇑(Equiv.swap (i.succAbove j) k))) = -(φ (x i) * ψ (rem i x))
      obtain ⟨k, rfl⟩ := Fin.exists_succAbove_eq hk
      --> k : Fin N;  hk : i.succAbove k ≠ i;  hjk : i.succAbove j ≠ i.succAbove k
      --> hs : σ (i.succAbove j) ↔ σ (i.succAbove k)
      --> ⊢ φ ((x ∘ ⇑(Equiv.swap (i.succAbove j) (i.succAbove k))) i) * ψ (rem i (x ∘ ⇑(Equiv.swap (i.succAbove j) (i.succAbove k)))) = -(φ (x i) * ψ (rem i x))
      rw [← mul_neg, ← a j k (by simpa using hjk) hs]; congr 2
      --> ⊢ (x ∘ ⇑(Equiv.swap (i.succAbove j) (i.succAbove k))) i = x i
      · simp [Equiv.swap_apply_of_ne_of_ne]
      --> ⊢ rem i (x ∘ ⇑(Equiv.swap (i.succAbove j) (i.succAbove k))) = rem i x ∘ ⇑(Equiv.swap j k)
      · funext l; /-> l : Fin N  ⊢ rem i (x ∘ ⇑(Equiv.swap (i.succAbove j) (i.succAbove k))) l = (rem i x ∘ ⇑(Equiv.swap j k)) l -/ simp [rem, (Fin.succAbove_right_injective (p := i)).swap_apply])
    (fun x k j hj => by
      --> x : Cf (N + 1);  k : φ (x i) * ψ (rem i x) ≠ 0;  j : Fin (N + 1);  hj : j ≠ i  ⊢ ‖x j‖ + 1 ≤ ‖x i‖
      obtain ⟨j, rfl⟩ := Fin.exists_succAbove_eq hj
      --> j : Fin N;  hj : i.succAbove j ≠ i  ⊢ ‖x (i.succAbove j)‖ + 1 ≤ ‖x i‖
      linarith [s' x (right_ne_zero_of_mul k) j, (r _ (left_ne_zero_of_mul k)).1])
  --> h1 : (E * Nm fun x => φ (x i) * ψ (rem i x)) ≤ QQ v fun x => φ (x i) * ψ (rem i x)
  have h2 := T.nm.eq (u.nm.tens i t.nm) fun x => by ring
  --> h2 : (Nm fun x => φ (x i) * ψ (rem i x)) = Nm φ * Nm ψ
  have h3 := (T.slT1 i).eq (t.nm.mulc (T1 φ)) fun x => by simp only [ins_same, rem_ins, mul_comm (φ _), T1_cmul]
  --> h3 : (Ti i fun x => φ (x i) * ψ (rem i x)) = Nm ψ * T1 φ
  have h4 := (T.slTN i).eq (u.nm.mulc (TT ψ)) fun x => by simp only [ins_same, rem_ins, TT_cmul]
  --> h4 : ((TT fun x => φ (x i) * ψ (rem i x)) - Ti i fun x => φ (x i) * ψ (rem i x)) = Nm φ * TT ψ
  have h5 := (T.mn hv.pot).le ((u.nm.tens i (t.mn hv.pot)).add (T.nm.cmul c)) fun x => by
    --> x : Cf (N + 1)
    --> ⊢ pot v x * (φ (x i) * ψ (rem i x)) ^ 2 ≤ φ (x i) ^ 2 * (pot v (rem i x) * ψ (rem i x) ^ 2) + c * (φ (x i) * ψ (rem i x)) ^ 2
    by_cases p : φ (x i) = 0; /-> p : φ (x i) = 0 -/ simp [p]
    --> p : ¬φ (x i) = 0
    by_cases q : ψ (rem i x) = 0; /-> q : ψ (rem i x) = 0 -/ simp [q]
    --> q : ¬ψ (rem i x) = 0
    obtain ⟨r1, r2⟩ := r _ p
    --> r1 : R + 1 ≤ ‖x i‖;  r2 : v (x i) + ↑N / (‖x i‖ - R) ≤ c
    have : rep i x ≤ N / (‖x i‖ - R) := by
      have := sum_le_sum (s := univ) fun j _ => one_div_le_one_div_of_le (by linarith : 0 < ‖x i‖ - R)
        (show _ ≤ ‖x i - x (i.succAbove j)‖ by linarith [s' x q j, norm_sub_norm_le (x i) (x (i.succAbove j))])
      --> this : ∑ i_1, 1 / ‖x i - x (i.succAbove i_1)‖ ≤ ∑ i_1, 1 / (‖x i‖ - R)
      rw [rep, Fin.sum_univ_succAbove _ i]; /-> ⊢ 1 / ‖x i - x i‖ + ∑ i_1, 1 / ‖x i - x (i.succAbove i_1)‖ ≤ ↑N / (‖x i‖ - R) -/ simpa [div_eq_mul_inv] using this
    rw [pot_rem i]; /-> ⊢ (v (x i) + rep i x + pot v (rem i x)) * (φ (x i) * ψ (rem i x)) ^ 2 ≤ … -/ nlinarith [sq_nonneg (φ (x i) * ψ (rem i x))]
  --> h5 : (Mn (pot v) fun x => φ (x i) * ψ (rem i x)) ≤ Nm φ * Mn (pot v) ψ + c * Nm fun x => φ (x i) * ψ (rem i x)
  rw [h2] at h1 h5; unfold QQ at *; /-> h1 : E * (Nm φ * Nm ψ) ≤ (TT fun x => φ (x i) * ψ (rem i x)) + Mn (pot v) fun x => φ (x i) * ψ (rem i x);  h5 : (Mn (pot v) fun x => φ (x i) * ψ (rem i x)) ≤ Nm φ * Mn (pot v) ψ + c * (Nm φ * Nm ψ)  ⊢ E * (Nm φ * Nm ψ) ≤ Nm φ * (TT ψ + Mn (pot v) ψ) + (T1 φ + c * Nm φ) * Nm ψ -/ linarith
lemma exists_bump : ∃ k : ℝ, ∀ R > 0, ∀ c : Space, ∃ φ, TF φ ∧ 0 < Nm φ ∧ T1 φ = k / R ^ 2 * Nm φ ∧
    ∀ y, φ y ≠ 0 → ‖y - c‖ ≤ R := by
  let b : ContDiffBump (0 : Space) := ⟨1/2, 1, by norm_num, by norm_num⟩
  have t : TF (b : Space → ℝ) := ⟨b.contDiff, b.hasCompactSupport⟩
  have p : 0 < Nm (b : Space → ℝ) := t.pos (x := 0) (b.pos_of_mem_ball (by simp [b])).ne'
  refine ⟨T1 b / Nm (b : Space → ℝ), fun R hR c => ?_⟩
  --> R : ℝ;  hR : R > 0;  c : Space
  --> ⊢ ∃ φ, TF φ ∧ 0 < Nm φ ∧ T1 φ = T1 ↑b / Nm ↑b / R ^ 2 * Nm φ ∧ ∀ (y : Space), φ y ≠ 0 → ‖y - c‖ ≤ R
  have u : TF fun y : Space => b (R⁻¹ • (y - c)) :=
    t.comp (by fun_prop) (fun y => R • y + c) (by fun_prop) (by simp [hR.ne'])
  have sc : ∀ f : Space → ℝ, ∫ y, f (R⁻¹ • (y - c)) = R ^ 3 * ∫ y, f y := fun f => by
    --> f : Space → ℝ  ⊢ ∫ (y : Space), f (R⁻¹ • (y - c)) = R ^ 3 * ∫ (y : Space), f y
    rw [integral_sub_right_eq_self (fun y => f (R⁻¹ • y)), Measure.integral_comp_inv_smul_of_nonneg _ _ hR.le]; /-> ⊢ R ^ Module.finrank ℝ Space • ∫ (x : Space), f x ∂volume = R ^ 3 * ∫ (y : Space), f y -/ simp
  have n : Nm (fun y : Space => b (R⁻¹ • (y - c))) = R ^ 3 * Nm (b : Space → ℝ) := sc fun y => b y ^ 2
  refine ⟨_, u, by rw [n]; positivity, ?_, fun y hy => ?_⟩
  --> ⊢ (T1 fun y => ↑b (R⁻¹ • (y - c))) = T1 ↑b / Nm ↑b / R ^ 2 * Nm fun y => ↑b (R⁻¹ • (y - c))
  · have d : ∀ y e, fderiv ℝ (fun y : Space => b (R⁻¹ • (y - c))) y e = fderiv ℝ b (R⁻¹ • (y - c)) (R⁻¹ • e) :=
      fun y e => fd_congr u.sm t.sm fun t => by congr 1; /-> y e : Space;  t : ℝ  ⊢ R⁻¹ • (y + t • e - c) = R⁻¹ • (y - c) + t • R⁻¹ • e -/ module
    have : ∀ e, Kd e (fun y : Space => b (R⁻¹ • (y - c))) = R⁻¹ ^ 2 * (R ^ 3 * Kd e b) := fun e => by
      --> e : Space  ⊢ (Kd e fun y => ↑b (R⁻¹ • (y - c))) = R⁻¹ ^ 2 * (R ^ 3 * Kd e ↑b)
      simp only [Kd, d, map_smul, smul_eq_mul, mul_pow, integral_const_mul, sc fun y => fderiv ℝ b y e ^ 2]
    simp only [n, T1, this, ← mul_sum]; /-> ⊢ R⁻¹ ^ 2 * (R ^ 3 * ∑ i, Kd (ee i) ↑b) / 2 = (∑ k, Kd (ee k) ↑b) / 2 / Nm ↑b / R ^ 2 * (R ^ 3 * Nm ↑b) -/ field_simp
  --> y : Space;  hy : ↑b (R⁻¹ • (y - c)) ≠ 0
  · have : _ ∈ Function.support b := hy
    --> this : R⁻¹ • (y - c) ∈ Function.support ↑b
    rw [b.support_eq, mem_ball_zero_iff, norm_smul, norm_inv, Real.norm_of_nonneg hR.le, inv_mul_lt_iff₀ hR] at this
    --> this : ‖y - c‖ < R * b.rOut
    simpa [b] using this.le
structure Tail (v : Space → ℝ) (Z : ℝ) : Prop where
  li : LI v
  z : 0 ≤ Z
  up : ∀ y : Space, 6 < ‖y‖ → v y ≤ -(Z / (‖y‖ + 6))
  lo : ∀ y : Space, 6 < ‖y‖ → -(Z / (‖y‖ - 6)) ≤ v y
  bd : ∃ C, ∀ φ, TF φ → 0 ≤ T1 φ + Mn (fun y => v y + C) φ
variable {Z : ℝ}
lemma stepA {σ : Fin (N + 1) → Prop} (h : LB σ v E) (hv : Tail v Z) (i : Fin (N + 1)) : ∃ k : ℝ, ∀ M ≥ (3:ℝ), ∀ R ≥ (6:ℝ),
    ∀ ψ, TF ψ → AS (σ ∘ i.succAbove) ψ → (∀ x, ψ x ≠ 0 → ‖x‖ ≤ R) →
    E * Nm ψ ≤ QQ v ψ + (k / R + (N / (M - 2) - Z / (M + 2))) / R * Nm ψ := by
  obtain ⟨k, hk⟩ := exists_bump
  --> k : ℝ
  --> hk : ∀ R > 0, ∀ (c : Space), ∃ φ, TF φ ∧ 0 < Nm φ ∧ T1 φ = k / R ^ 2 * Nm φ ∧ ∀ (y : Space), φ y ≠ 0 → ‖y - c‖ ≤ R
  refine ⟨k, fun M hM R hR ψ t a s => ?_⟩
  --> M : ℝ;  hM : M ≥ 3;  R : ℝ;  hR : R ≥ 6;  ψ : Cf N → ℝ;  t : TF ψ;  a : AS (σ ∘ i.succAbove) ψ
  --> s : ∀ (x : Cf N), ψ x ≠ 0 → ‖x‖ ≤ R
  have R0 : 0 < R := by linarith
  obtain ⟨c, hc⟩ := exists_norm_eq Space (show 0 ≤ M * R by positivity)
  --> c : Space;  hc : ‖c‖ = M * R
  obtain ⟨φ, u, p, e, r⟩ := hk R R0 c
  --> φ : Space → ℝ;  u : TF φ;  p : 0 < Nm φ;  e : T1 φ = k / R ^ 2 * Nm φ
  --> r : ∀ (y : Space), φ y ≠ 0 → ‖y - c‖ ≤ R
  have := h.prod hv.li i t a s u (c := N / ((M - 2) * R) - Z / ((M + 2) * R)) fun y hy => by
    --> y : Space;  hy : φ y ≠ 0
    --> ⊢ R + 1 ≤ ‖y‖ ∧ v y + ↑N / (‖y‖ - R) ≤ ↑N / ((M - 2) * R) - Z / ((M + 2) * R)
    obtain ⟨a, b⟩ := abs_le.1 ((abs_norm_sub_norm_le y c).trans (r y hy))
    --> a : -R ≤ ‖y‖ - ‖c‖;  b : ‖y‖ - ‖c‖ ≤ R
    have h1 := hv.up y (by nlinarith)
    --> h1 : v y ≤ -(Z / (‖y‖ + 6))
    have h2 : N / (‖y‖ - R) ≤ N / ((M - 2) * R) := div_le_div_of_nonneg_left (by simp) (by nlinarith) (by linarith)
    have h3 : Z / ((M + 2) * R) ≤ Z / (‖y‖ + 6) := div_le_div_of_nonneg_left hv.z (by positivity) (by linarith)
    constructor <;> nlinarith
  --> this : E * (Nm φ * Nm ψ) ≤ Nm φ * QQ v ψ + (T1 φ + (↑N / ((M - 2) * R) - Z / ((M + 2) * R)) * Nm φ) * Nm ψ
  rw [e, ← div_div, ← div_div] at this
  --> this : E * (Nm φ * Nm ψ) ≤ Nm φ * QQ v ψ + (k / R ^ 2 * Nm φ + (↑N / (M - 2) / R - Z / (M + 2) / R) * Nm φ) * Nm ψ
  refine le_of_mul_le_mul_left ?_ p
  --> ⊢ Nm φ * (E * Nm ψ) ≤ Nm φ * (QQ v ψ + (k / R + (↑N / (M - 2) - Z / (M + 2))) / R * Nm ψ)
  linear_combination this
lemma LB.mono {σ : Fin (N + 1) → Prop} (h : LB σ v E) (hv : Tail v Z) (i : Fin (N + 1)) : LB (σ ∘ i.succAbove) v E := by
  obtain ⟨k, hk⟩ := stepA h hv i
  --> k : ℝ
  --> hk : ∀ M ≥ 3, ∀ R ≥ 6, ∀ (ψ : Cf N → ℝ), TF ψ → AS (σ ∘ i.succAbove) ψ → (∀ (x : Cf N), ψ x ≠ 0 → ‖x‖ ≤ R) → E * Nm ψ ≤ QQ v ψ + (k / R + (↑N / (M - 2) - Z / (M + 2))) / R * Nm ψ
  intro ψ t a
  --> ψ : Cf N → ℝ;  t : TF ψ;  a : AS (σ ∘ i.succAbove) ψ  ⊢ E * Nm ψ ≤ QQ v ψ
  obtain ⟨B, hB⟩ := t.cs.isBounded.exists_norm_le
  --> B : ℝ;  hB : ∀ x ∈ tsupport ψ, ‖x‖ ≤ B
  have := (((((tendsto_const_nhds (x := k)).div_atTop tendsto_id).add_const (N / (3 - 2) - Z / (3 + 2))).div_atTop
    tendsto_id).mul_const (Nm ψ)).const_add (QQ v ψ)
  --> this : Tendsto (fun x => QQ v ψ + (k / id x + (↑N / (3 - 2) - Z / (3 + 2))) / id x * Nm ψ) atTop (𝓝 (QQ v ψ + 0 * Nm ψ))
  rw [zero_mul, add_zero] at this
  --> this : Tendsto (fun x => QQ v ψ + (k / id x + (↑N / (3 - 2) - Z / (3 + 2))) / id x * Nm ψ) atTop (𝓝 (QQ v ψ))
  refine ge_of_tendsto this ?_
  --> ⊢ ∀ᶠ (c : ℝ) in atTop, E * Nm ψ ≤ QQ v ψ + (k / id c + (↑N / (3 - 2) - Z / (3 + 2))) / id c * Nm ψ
  filter_upwards [eventually_ge_atTop 6, eventually_ge_atTop B] with R r1 r2
  --> R : ℝ;  r1 : 6 ≤ R;  r2 : B ≤ R
  --> ⊢ E * Nm ψ ≤ QQ v ψ + (k / id R + (↑N / (3 - 2) - Z / (3 + 2))) / id R * Nm ψ
  exact hk 3 le_rfl R r1 ψ t a fun x hx => (hB x (subset_tsupport _ hx)).trans r2
lemma zero_state (σ : Fin 0 → Prop) : ∃ ψ : Cf 0 → ℝ, TF ψ ∧ AS σ ψ ∧ 0 < Nm ψ ∧ QQ v ψ = 0 := by
  have t : TF fun _ : Cf 0 => (1:ℝ) := ⟨contDiff_const, HasCompactSupport.of_compactSpace _⟩
  --> t : TF fun x => 1
  exact ⟨_, t, fun i => i.elim0, t.pos (x := 0) one_ne_zero, by simp [QQ, TT, Mn, pot]⟩
lemma LB.nonpos {σ : Fin N → Prop} (h : LB σ v E) (hv : Tail v Z) : E ≤ 0 := by
  induction N with
  --> σ : Fin 0 → Prop
  | zero => obtain ⟨ψ, a, b, c, d⟩ := zero_state (v := v) σ; /-> ψ : Cf 0 → ℝ;  a : TF ψ;  b : AS σ ψ;  c : 0 < Nm ψ;  d : QQ v ψ = 0 -/ nlinarith [h ψ a b]
  --> ih : ∀ {σ : Fin N → Prop}, LB σ v E → E ≤ 0;  σ : Fin (N + 1) → Prop
  | succ N ih => exact ih (h.mono hv 0)
lemma Tail.lb (hv : Tail v Z) (σ : Fin N → Prop) : ∃ E, LB σ v E := by
  obtain ⟨C, hC⟩ := hv.bd
  --> C : ℝ;  hC : ∀ (φ : Space → ℝ), TF φ → 0 ≤ T1 φ + Mn (fun y => v y + C) φ
  refine ⟨-(N * C), fun ψ t _ => ?_⟩
  --> ψ : Cf N → ℝ;  t : TF ψ;  x✝ : AS σ ψ  ⊢ -(↑N * C) * Nm ψ ≤ QQ v ψ
  have l := fun i : Fin N => (hv.li.add (.const C)).coord i
  --> l : ∀ (i : Fin N), LI fun x => v (x i) + C
  have h1 : 0 ≤ ∑ i, (Ti i ψ + Mn (fun x => v (x i) + C) ψ) := sum_nonneg fun i _ => by
    --> i : Fin N;  x✝ : i ∈ univ  ⊢ 0 ≤ Ti i ψ + Mn (fun x => v (x i) + C) ψ
    obtain _ | N := N; /-> σ : Fin 0 → Prop;  ψ : Cf 0 → ℝ;  l : ∀ (i : Fin 0), LI fun x => v (x i) + C;  i : Fin 0 -/ exact i.elim0
    --> σ : Fin (N + 1) → Prop;  ψ : Cf (N + 1) → ℝ;  l : ∀ (i : Fin (N + 1)), LI fun x => v (x i) + C
    --> i : Fin (N + 1)
    exact ((t.slT1 i).add (t.slM1 i (l i))).nonneg fun x => by simpa using hC _ (t.sl1 i x)
  have h2 := (HasI.sum univ fun i _ => t.mn (l i)).le ((t.mn hv.li.pot).add (t.nm.cmul (N * C))) fun x => by
    --> x : Cf N  ⊢ ∑ i, (v (x i) + C) * ψ x ^ 2 ≤ pot v x * ψ x ^ 2 + ↑N * C * ψ x ^ 2
    rw [← sum_mul, ← add_mul]; gcongr
    --> ⊢ ∑ i, (v (x i) + C) ≤ pot v x + ↑N * C
    simp only [pot, sum_add_distrib, sum_const, card_univ, Fintype.card_fin, nsmul_eq_mul, ← sum_div]
    --> ⊢ ∑ x_1, v (x x_1) + ↑N * C ≤ ∑ x_1, v (x x_1) + (∑ i, rep i x) / 2 + ↑N * C
    linarith [sum_nonneg (s := univ) fun i _ => rep_nn i x]
  --> h2 : ∑ i, Mn (fun x => v (x i) + C) ψ ≤ Mn (pot v) ψ + ↑N * C * Nm ψ
  rw [sum_add_distrib] at h1; unfold QQ TT; /-> h1 : 0 ≤ ∑ x, Ti x ψ + ∑ x, Mn (fun x_1 => v (x_1 x) + C) ψ  ⊢ -(↑N * C) * Nm ψ ≤ ∑ i, Ti i ψ + Mn (pot v) ψ -/ linarith
def GE (σ : Fin N → Prop) (v : Space → ℝ) : ℝ := sSup {E | LB σ v E}
lemma Tail.iff (hv : Tail v Z) {σ : Fin N → Prop} : LB σ v E ↔ E ≤ GE σ v := by
  have b : BddAbove {E | LB σ v E} := ⟨0, fun E h => LB.nonpos h hv⟩
  refine ⟨fun h => le_csSup b h, fun h ψ t a => ?_⟩
  --> h : E ≤ GE σ v;  ψ : Cf N → ℝ;  t : TF ψ;  a : AS σ ψ  ⊢ E * Nm ψ ≤ QQ v ψ
  have c : IsClosed {E | LB σ v E} := by
    simp only [LB, Set.ofPred_forall]
    --> ⊢ IsClosed (⋂ i, ⋂ (_ : TF i), ⋂ (_ : AS σ i), {x | x * Nm i ≤ QQ v i})
    exact isClosed_iInter fun _ => isClosed_iInter fun _ => isClosed_iInter fun _ => isClosed_le (by fun_prop) (by fun_prop)
  exact (mul_le_mul_of_nonneg_right h (Nm_nn ψ)).trans (c.csSup_mem (hv.lb σ) b ψ t a)
def Loc (σ : Fin N → Prop) (v : Space → ℝ) : Prop := ∀ c > (0:ℝ), ∀ᶠ R : ℝ in atTop,
  ∃ ψ, TF ψ ∧ AS σ ψ ∧ (∀ x, ψ x ≠ 0 → ‖x‖ ≤ R) ∧ QQ v ψ < (GE σ v + c / R) * Nm ψ
lemma Loc.bind {σ : Fin (N + 1) → Prop} (hv : Tail v Z) (hZ : N < Z) (i : Fin (N + 1)) (h : Loc (σ ∘ i.succAbove) v) :
    GE σ v < GE (σ ∘ i.succAbove) v := by
  obtain ⟨k, hk⟩ := stepA (hv.iff.2 (le_refl (GE σ v))) hv i
  --> k : ℝ
  --> hk : ∀ M ≥ 3, ∀ R ≥ 6, ∀ (ψ : Cf N → ℝ), TF ψ → AS (σ ∘ i.succAbove) ψ → (∀ (x : Cf N), ψ x ≠ 0 → ‖x‖ ≤ R) → GE σ v * Nm ψ ≤ QQ v ψ + (k / R + (↑N / (M - 2) - Z / (M + 2))) / R * Nm ψ
  obtain ⟨M, m1, m2⟩ : ∃ M ≥ (3:ℝ), 0 < (Z / (M + 2) - N / (M - 2)) / 2 := by
    obtain ⟨M, a, b⟩ := ((eventually_ge_atTop (3:ℝ)).and (eventually_gt_atTop (2 * (Z + N) / (Z - N)))).exists
    --> M : ℝ;  a : 3 ≤ M;  b : 2 * (Z + ↑N) / (Z - ↑N) < M
    rw [div_lt_iff₀ (by linarith)] at b
    --> b : 2 * (Z + ↑N) < M * (Z - ↑N)
    exact ⟨M, a, half_pos (sub_pos.2 ((div_lt_div_iff₀ (by linarith) (by linarith)).2 (by linarith)))⟩
  obtain ⟨R, ⟨ψ, t, a, s, q⟩, r1, r2⟩ := ((h _ m2).and ((eventually_ge_atTop 6).and
    (((tendsto_const_nhds (x := k)).div_atTop tendsto_id).eventually (gt_mem_nhds m2)))).exists
  --> R : ℝ;  ψ : Cf N → ℝ;  t : TF ψ;  a : AS (σ ∘ i.succAbove) ψ;  s : ∀ (x : Cf N), ψ x ≠ 0 → ‖x‖ ≤ R
  --> q : QQ v ψ < (GE (σ ∘ i.succAbove) v + (Z / (M + 2) - ↑N / (M - 2)) / 2 / R) * Nm ψ;  r1 : 6 ≤ R
  --> r2 : k / id R < (Z / (M + 2) - ↑N / (M - 2)) / 2
  have h1 := hk M m1 R r1 ψ t a s
  --> h1 : GE σ v * Nm ψ ≤ QQ v ψ + (k / R + (↑N / (M - 2) - Z / (M + 2))) / R * Nm ψ
  have h2 : (Z / (M + 2) - N / (M - 2)) / 2 / R + (k / R + (N / (M - 2) - Z / (M + 2))) / R ≤ 0 := by
    rw [← add_div]; /-> ⊢ ((Z / (M + 2) - ↑N / (M - 2)) / 2 + (k / R + (↑N / (M - 2) - Z / (M + 2)))) / R ≤ 0 -/ exact div_nonpos_of_nonpos_of_nonneg (by dsimp at r2; linarith) (by linarith)
  by_contra! k; nlinarith [Nm_nn ψ]
lemma kin_bdd {f : Cf N → ℝ} (t : TF f) : ∃ C, ∀ x, kin f x ≤ C := by
  obtain ⟨C, h⟩ := (kin_cont t.sm).bddAbove_range_of_hasCompactSupport
    (HasCompactSupport.intro t.cs fun x hx => by simp [kin, fderiv_of_notMem_tsupport ℝ hx])
  --> C : ℝ;  h : C ∈ upperBounds (Set.range (kin f))
  exact ⟨C, fun x => h ⟨x, rfl⟩⟩
lemma g1_cont {f : Space → ℝ} (h : ContDiff ℝ (⊤:ℕ∞) f) : Continuous (g1 f) := by
  have := fun e => (smD h e).continuous
  unfold g1; fun_prop
lemma g1_bdd {f : Space → ℝ} (t : TF f) : ∃ C, ∀ x, g1 f x ≤ C := by
  obtain ⟨C, h⟩ := (g1_cont t.sm).bddAbove_range_of_hasCompactSupport
    (HasCompactSupport.intro t.cs fun x hx => by simp [g1, fderiv_of_notMem_tsupport ℝ hx])
  --> C : ℝ;  h : C ∈ upperBounds (Set.range (g1 f))
  exact ⟨C, fun x => h ⟨x, rfl⟩⟩
lemma kin_scale {f : Cf N → ℝ} (h : ContDiff ℝ (⊤:ℕ∞) f) (c : ℝ) (x) : kin (fun x => f (c • x)) x = c ^ 2 * kin f (c • x) := by
  simp only [kin, fd_scale h, mul_pow, ← mul_sum, mul_div_assoc]
lemma exists_cut (N : ℕ) : ∃ F : Cf N → ℝ, TF F ∧ (∀ (π : Equiv.Perm (Fin N)) x, F (x ∘ π) = F x) ∧
    (∀ x, (∀ j, ‖x j‖ ≤ 1 / 2) → F x = 1) ∧ ∀ x, F x ≠ 0 → ‖x‖ ≤ 1 := by
  let b : ContDiffBump (0 : Space) := ⟨1/2, 1, by norm_num, by norm_num⟩
  have sm : ContDiff ℝ (⊤:ℕ∞) (b : Space → ℝ) := b.contDiff
  have s : ∀ x : Cf N, ∏ j, b (x j) ≠ 0 → ‖x‖ ≤ 1 := fun x hx => (pi_norm_le_iff_of_nonneg zero_le_one).2 fun j => by
    --> x : Cf N;  hx : ∏ j, ↑b (x j) ≠ 0;  j : Fin N  ⊢ ‖x j‖ ≤ 1
    by_contra! k; /-> k : 1 < ‖x j‖  ⊢ False -/ exact hx (prod_eq_zero (mem_univ j) (b.zero_of_le_dist (by simpa [b] using k.le)))
  exact ⟨fun x => ∏ j, b (x j), ⟨contDiff_prod fun j _ => sm.comp (contDiff_apply ℝ Space j),
    HasCompactSupport.intro (isCompact_closedBall 0 1) fun x hx => by by_contra k; /-> x : Cf N;  hx : x ∉ Metric.closedBall 0 1;  k : ¬∏ j, ↑b (x j) = 0  ⊢ False -/ exact hx (by simpa using s x k)⟩,
    fun π x => Equiv.prod_comp π fun j => b (x j),
    fun x hx => prod_eq_one fun j _ => b.one_of_mem_closedBall (by simpa [b] using hx j), s⟩
lemma stepB {σ : Fin (N + 1) → Prop} (hv : Tail v Z) (h : ∀ i : Fin (N + 1), GE σ v < GE (σ ∘ i.succAbove) v) : Loc σ v := by
  obtain ⟨F, tF, pF, oF, sF⟩ := exists_cut (N + 1)
  --> F : Cf (N + 1) → ℝ;  tF : TF F
  --> pF : ∀ (π : Equiv.Perm (Fin (N + 1))) (x : Fin (N + 1) → Space), F (x ∘ ⇑π) = F x
  --> oF : ∀ (x : Cf (N + 1)), (∀ (j : Fin (N + 1)), ‖x j‖ ≤ 1 / 2) → F x = 1
  --> sF : ∀ (x : Cf (N + 1)), F x ≠ 0 → ‖x‖ ≤ 1
  let b : ContDiffBump (0 : Space) := ⟨1/4, 1/2, by norm_num, by norm_num⟩
  have tb : TF (b : Space → ℝ) := ⟨b.contDiff, b.hasCompactSupport⟩
  have sb : ContDiff ℝ (⊤:ℕ∞) fun y : Space => 1 - b y := contDiff_const.sub tb.sm
  let f : Option (Fin (N + 1)) → Cf (N + 1) → ℝ := fun a => a.elim F fun i x => 1 - b (x i)
  have sf : ∀ a, ContDiff ℝ (⊤:ℕ∞) (f a) := by
    rintro (_ | i); exact tF.sm; /-> i : Fin (N + 1)  ⊢ ContDiff ℝ (↑⊤) (f (some i)) -/ exact sb.comp (contDiff_apply ℝ Space i)
  have : ∀ a, ∃ C, ∀ x, kin (f a) x ≤ C := by
    rintro (_ | i); /-> ⊢ ∃ C, ∀ (x : Cf (N + 1)), kin (f none) x ≤ C -/ exact kin_bdd tF
    --> i : Fin (N + 1)  ⊢ ∃ C, ∀ (x : Cf (N + 1)), kin (f (some i)) x ≤ C
    obtain ⟨C, hC⟩ := g1_bdd tb
    --> C : ℝ;  hC : ∀ (x : Space), g1 (↑b) x ≤ C
    refine ⟨C / 2, fun x => (kin_coord sb i x).le.trans ?_⟩
    --> x : Cf (N + 1)  ⊢ g1 (fun y => 1 - ↑b y) (x i) / 2 ≤ C / 2
    gcongr; /-> ⊢ g1 (fun y => 1 - ↑b y) (x i) ≤ C -/ simpa [g1, fderiv_const_sub] using hC (x i)
  choose C hC using this
  --> C : Option (Fin (N + 1)) → ℝ;  hC : ∀ (a : Option (Fin (N + 1))) (x : Cf (N + 1)), kin (f a) x ≤ C a
  have S1 : ∀ x, 1 ≤ ∑ a, f a x ^ 2 := fun x => by
    --> x : Cf (N + 1)  ⊢ 1 ≤ ∑ a, f a x ^ 2
    obtain ⟨a, ha⟩ : ∃ a, f a x = 1 := by
      by_cases! k : ∀ j, ‖x j‖ ≤ 1 / 2
      --> k : ∀ (j : Fin (N + 1)), ‖x j‖ ≤ 1 / 2
      · exact ⟨none, oF x k⟩
      --> k : ∃ j, 1 / 2 < ‖x j‖
      obtain ⟨j, k⟩ := k
      --> j : Fin (N + 1);  k : 1 / 2 < ‖x j‖
      exact ⟨some j, sub_eq_self.2 (b.zero_of_le_dist (by simpa [b] using k.le))⟩
    exact le_trans (by simp [ha]) (single_le_sum (f := fun a => f a x ^ 2) (fun _ _ => sq_nonneg _) (mem_univ a))
  intro c hc
  --> c : ℝ;  hc : c > 0
  --> ⊢ ∀ᶠ (R : ℝ) in atTop, ∃ ψ, TF ψ ∧ AS σ ψ ∧ (∀ (x : Cf (N + 1)), ψ x ≠ 0 → ‖x‖ ≤ R) ∧ QQ v ψ < (GE σ v + c / R) * Nm ψ
  have z := fun (k c : ℝ) (h : 0 < c) => ((tendsto_const_nhds (x := k)).div_atTop tendsto_id).eventually (gt_mem_nhds h)
  --> z : ∀ (k c : ℝ), 0 < c → ∀ᶠ (x : ℝ) in atTop, k / id x < c
  filter_upwards [eventually_ge_atTop 48, z (∑ a, C a) c hc, eventually_all.2 fun i => z (c + 8 * Z) _ (sub_pos.2 (h i))]
    with R r1 r2 r3
  --> R : ℝ;  r1 : 48 ≤ R;  r2 : (∑ a, C a) / id R < c
  --> r3 : ∀ (i : Fin (N + 1)), (c + 8 * Z) / id R < GE (σ ∘ i.succAbove) v - GE σ v
  have R0 : 0 < R := by linarith
  have nR : ∀ y : Space, ‖R⁻¹ • y‖ = R⁻¹ * ‖y‖ := fun y => norm_smul_of_nonneg (by positivity) y
  by_contra! H
  --> H : ∀ (ψ : Cf (N + 1) → ℝ), TF ψ → AS σ ψ → (∀ (x : Cf (N + 1)), ψ x ≠ 0 → ‖x‖ ≤ R) → (GE σ v + c / R) * Nm ψ ≤ QQ v ψ
  --> ⊢ False
  suffices LB σ v (GE σ v + (c - (∑ a, C a) / R) / R) by
    --> this : LB σ v (GE σ v + (c - (∑ a, C a) / R) / R)
    have := hv.iff.1 this; have := div_pos (sub_pos.2 r2) R0; dsimp at this; /-> this✝ : GE σ v + (c - (∑ a, C a) / R) / R ≤ GE σ v;  this : 0 < (c - (∑ a, C a) / R) / R -/ linarith
  have sf' : ∀ a, ContDiff ℝ (⊤:ℕ∞) fun x => f a (R⁻¹ • x) := fun a => (sf a).comp (contDiff_const_smul _)
  refine imsQ (f := fun a x => f a (R⁻¹ • x)) hv.li sf' (fun x => one_pos.trans_le (S1 _)) (fun i j x => ?_) fun ψ t as => ?_
  --> i j : Fin (N + 1);  x : Fin (N + 1) → Space
  --> ⊢ ∑ a, f a (R⁻¹ • x ∘ ⇑(Equiv.swap i j)) ^ 2 = ∑ a, f a (R⁻¹ • x) ^ 2
  · simp only [Fintype.sum_option]; congr 1
    --> ⊢ f none (R⁻¹ • x ∘ ⇑(Equiv.swap i j)) ^ 2 = f none (R⁻¹ • x) ^ 2
    · congr 1; /-> ⊢ f none (R⁻¹ • x ∘ ⇑(Equiv.swap i j)) = f none (R⁻¹ • x) -/ exact pF _ (R⁻¹ • x)
    --> ⊢ ∑ i_1, f (some i_1) (R⁻¹ • x ∘ ⇑(Equiv.swap i j)) ^ 2 = ∑ i, f (some i) (R⁻¹ • x) ^ 2
    · exact Equiv.sum_comp (Equiv.swap i j) fun k => (1 - b (R⁻¹ • x k)) ^ 2
  --> ψ : Cf (N + 1) → ℝ;  t : TF ψ;  as : AS σ ψ
  --> ⊢ ∑ a, (((GE σ v + (c - (∑ a, C a) / R) / R) * Nm fun x => f a (R⁻¹ • x) * ψ x) + Mn (kin fun x => f a (R⁻¹ • x)) ψ) ≤ ∑ a, QQ v fun x => f a (R⁻¹ • x) * ψ x
  have h1 : ∀ a, (GE σ v + c / R) * Nm (fun x => f a (R⁻¹ • x) * ψ x) ≤ QQ v fun x => f a (R⁻¹ • x) * ψ x := by
    rintro (_ | i)
    --> ⊢ ((GE σ v + c / R) * Nm fun x => f none (R⁻¹ • x) * ψ x) ≤ QQ v fun x => f none (R⁻¹ • x) * ψ x
    · refine H _ (t.mul (sf' _)) (fun i j p q x => ?_) fun x hx => ?_
      --> i j : Fin (N + 1);  p : i ≠ j;  q : σ i ↔ σ j;  x : Fin (N + 1) → Space
      --> ⊢ f none (R⁻¹ • x ∘ ⇑(Equiv.swap i j)) * ψ (x ∘ ⇑(Equiv.swap i j)) = -(f none (R⁻¹ • x) * ψ x)
      · rw [as i j p q, mul_neg]; congr 2; exact pF _ (R⁻¹ • x)
      --> x : Cf (N + 1);  hx : f none (R⁻¹ • x) * ψ x ≠ 0  ⊢ ‖x‖ ≤ R
      · have := sF _ (left_ne_zero_of_mul hx)
        --> this : ‖R⁻¹ • x‖ ≤ 1
        rwa [norm_smul_of_nonneg (by positivity), inv_mul_le_iff₀ R0, mul_one] at this
    --> i : Fin (N + 1)
    --> ⊢ ((GE σ v + c / R) * Nm fun x => f (some i) (R⁻¹ • x) * ψ x) ≤ QQ v fun x => f (some i) (R⁻¹ • x) * ψ x
    have T := t.mul (sf' (some i))
    --> T : TF fun x => f (some i) (R⁻¹ • x) * ψ x
    have l := (hv.li.potr i).sub (.const (GE (σ ∘ i.succAbove) v))
    --> l : LI fun x => pot v (rem i x) - GE (σ ∘ i.succAbove) v
    have h1 := ((T.slTN i).add (T.slMN i l)).nonneg fun y => by
      --> y : Space
      --> ⊢ 0 ≤ (TT fun x => f (some i) (R⁻¹ • ins i y x) * ψ (ins i y x)) + Mn (fun x => pot v (rem i (ins i y x)) - GE (σ ∘ i.succAbove) v) fun x => f (some i) (R⁻¹ • ins i y x) * ψ (ins i y x)
      have := hv.iff.2 le_rfl _ (T.slN i y) (as.slN i (fun y => 1 - b (R⁻¹ • y)) y)
      --> this : (GE (σ ∘ i.succAbove) v * Nm fun x => f (some i) (R⁻¹ • ins i y x) * ψ (ins i y x)) ≤ QQ v fun x => f (some i) (R⁻¹ • ins i y x) * ψ (ins i y x)
      have e := ((T.slN i y).mn (hv.li.pot.sub (.const (GE (σ ∘ i.succAbove) v)))).eq
        (((T.slN i y).mn hv.li.pot).sub ((T.slN i y).nm.cmul (GE (σ ∘ i.succAbove) v))) fun x => by ring
      --> e : (Mn (fun x => pot v x - GE (σ ∘ i.succAbove) v) fun x => f (some i) (R⁻¹ • ins i y x) * ψ (ins i y x)) = (Mn (pot v) fun x => f (some i) (R⁻¹ • ins i y x) * ψ (ins i y x)) - GE (σ ∘ i.succAbove) v * Nm fun x => f (some i) (R⁻¹ • ins i y x) * ψ (ins i y x)
      simp only [rem_ins]; unfold QQ at this; /-> this : … ≤ (TT …) + Mn (pot v) fun x => f (some i) (R⁻¹ • ins i y x) * ψ (ins i y x)  ⊢ 0 ≤ … + Mn (fun x => pot v x - GE (σ ∘ i.succAbove) v) … -/ linarith
    --> h1 : 0 ≤ ((TT fun x => f (some i) (R⁻¹ • x) * ψ x) - Ti i fun x => f (some i) (R⁻¹ • x) * ψ x) + Mn (fun x => pot v (rem i x) - GE (σ ∘ i.succAbove) v) fun x => f (some i) (R⁻¹ • x) * ψ x
    have h2 := ((T.mn l).add (T.nm.cmul (GE σ v + c / R))).le (T.mn hv.li.pot) fun x => by
      --> x : Cf (N + 1)
      --> ⊢ (pot v (rem i x) - GE (σ ∘ i.succAbove) v) * (f (some i) (R⁻¹ • x) * ψ x) ^ 2 + (GE σ v + c / R) * (f (some i) (R⁻¹ • x) * ψ x) ^ 2 ≤ pot v x * (f (some i) (R⁻¹ • x) * ψ x) ^ 2
      by_cases k : f (some i) (R⁻¹ • x) = 0; /-> k : f (some i) (R⁻¹ • x) = 0 -/ simp [k]
      --> k : ¬f (some i) (R⁻¹ • x) = 0
      have : R / 4 ≤ ‖x i‖ := by
        by_contra! k'; refine k (sub_eq_zero.2 (b.one_of_mem_closedBall ?_).symm)
        --> k' : ‖x i‖ < R / 4  ⊢ (R⁻¹ • x) i ∈ Metric.closedBall 0 b.rIn
        rw [mem_closedBall_zero_iff, Pi.smul_apply, nR, inv_mul_le_iff₀ R0]; simp only [b]; /-> ⊢ ‖x i‖ ≤ R * (1 / 4) -/ linarith
      have h3 := hv.lo (x i) (by linarith)
      --> h3 : -(Z / (‖x i‖ - 6)) ≤ v (x i)
      have h4 : Z / (‖x i‖ - 6) ≤ Z / (R / 8) := div_le_div_of_nonneg_left hv.z (by positivity) (by linarith)
      have h5 : (c + 8 * Z) / id R = c / R + Z / (R / 8) := by dsimp; /-> ⊢ (c + 8 * Z) / R = c / R + Z / (R / 8) -/ field_simp
      rw [← add_mul, pot_rem i v x]; refine mul_le_mul_of_nonneg_right ?_ (sq_nonneg _)
      --> ⊢ pot v (rem i x) - GE (σ ∘ i.succAbove) v + (GE σ v + c / R) ≤ v (x i) + rep i x + pot v (rem i x)
      linarith [r3 i, rep_nn i x]
    --> h2 : ((Mn (fun x => pot v (rem i x) - GE (σ ∘ i.succAbove) v) fun x => f (some i) (R⁻¹ • x) * ψ x) + (GE σ v + c / R) * Nm fun x => f (some i) (R⁻¹ • x) * ψ x) ≤ Mn (pot v) fun x => f (some i) (R⁻¹ • x) * ψ x
    unfold QQ; /-> ⊢ … ≤ (TT fun x => f (some i) (R⁻¹ • x) * ψ x) + Mn (pot v) fun x => f (some i) (R⁻¹ • x) * ψ x -/ linarith [Ti_nn i fun x => f (some i) (R⁻¹ • x) * ψ x]
  refine le_trans ?_ (sum_le_sum fun a _ => h1 a)
  --> ⊢ … ≤ ∑ i, (GE σ v + c / R) * Nm fun x => f i (R⁻¹ • x) * ψ x
  refine (HasI.sum univ fun a _ => ((t.mul (sf' a)).nm.cmul _).add (t.mn (.of_cont (kin_cont (sf' a))))).le
    (HasI.sum univ fun a _ => (t.mul (sf' a)).nm.cmul _) fun x => ?_
  --> x : Cf (N + 1)
  --> ⊢ ∑ i, ((GE σ v + (c - (∑ a, C a) / R) / R) * (f i (R⁻¹ • x) * ψ x) ^ 2 + kin (fun x => f i (R⁻¹ • x)) x * ψ x ^ 2) ≤ ∑ i, (GE σ v + c / R) * (f i (R⁻¹ • x) * ψ x) ^ 2
  simp only [kin_scale (sf _), mul_pow, sum_add_distrib, ← mul_sum, ← sum_mul]
  --> ⊢ (GE σ v + (c - (∑ a, C a) / R) / R) * ((∑ i, f i (R⁻¹ • x) ^ 2) * ψ x ^ 2) + (R⁻¹ ^ 2 * ∑ i, kin (f i) (R⁻¹ • x)) * ψ x ^ 2 ≤ (GE σ v + c / R) * ((∑ i, f i (R⁻¹ • x) ^ 2) * ψ x ^ 2)
  have k1 := sum_le_sum (s := univ) fun a _ => hC a (R⁻¹ • x)
  --> k1 : ∑ i, kin (f i) (R⁻¹ • x) ≤ ∑ i, C i
  have k0 : 0 ≤ ∑ a, kin (f a) (R⁻¹ • x) := by unfold kin; /-> ⊢ 0 ≤ ∑ a, ∑ i, (∑ k, (fderiv ℝ (f a) (R⁻¹ • x)) (ev i k) ^ 2) / 2 -/ positivity
  have k2 : ∑ a, kin (f a) (R⁻¹ • x) ≤ (∑ a, C a) * ∑ a, f a (R⁻¹ • x) ^ 2 := by nlinarith [S1 (R⁻¹ • x)]
  linear_combination (R⁻¹ * ψ x) ^ 2 * k2
lemma loc_all (hv : Tail v Z) (σ : Fin N → Prop) (hZ : N < Z + 1) : Loc σ v := by
  induction N with
  | zero =>
    --> σ : Fin 0 → Prop;  hZ : ↑0 < Z + 1
    intro c hc
    --> c : ℝ;  hc : c > 0
    --> ⊢ ∀ᶠ (R : ℝ) in atTop, ∃ ψ, TF ψ ∧ AS σ ψ ∧ (∀ (x : Cf 0), ψ x ≠ 0 → ‖x‖ ≤ R) ∧ QQ v ψ < (GE σ v + c / R) * Nm ψ
    obtain ⟨ψ, a, b, p, d⟩ := zero_state (v := v) σ
    --> ψ : Cf 0 → ℝ;  a : TF ψ;  b : AS σ ψ;  p : 0 < Nm ψ;  d : QQ v ψ = 0
    have : 0 ≤ GE σ v := hv.iff.1 fun ψ _ _ => by simp [QQ, TT, Mn, pot]
    filter_upwards [eventually_gt_atTop 0] with R hR
    --> R : ℝ;  hR : 0 < R
    exact ⟨ψ, a, b, fun x _ => by rw [Subsingleton.elim x 0, norm_zero]; exact hR.le, by rw [d]; /-> ⊢ 0 < (GE σ v + c / R) * Nm ψ -/ positivity⟩
  --> ih : ∀ (σ : Fin N → Prop), ↑N < Z + 1 → Loc σ v;  σ : Fin (N + 1) → Prop;  hZ : ↑(N + 1) < Z + 1
  | succ N ih => push_cast at hZ; /-> hZ : ↑N + 1 < Z + 1 -/ exact stepB hv fun i => (ih _ (by linarith)).bind hv (by linarith) i
theorem zhislin (hv : Tail v Z) (σ : Fin (N + 1) → Prop) (hZ : N < Z) (i : Fin (N + 1)) :
    GE σ v < GE (σ ∘ i.succAbove) v := (loc_all hv _ (by linarith)).bind hv hZ i
end

section
variable {N : ℕ} {v : Space → ℝ} {E Z : ℝ}
lemma nsq (y : Space) : ‖y‖ ^ 2 = y 0 ^ 2 + y 1 ^ 2 + y 2 ^ 2 := by
  simp [EuclideanSpace.norm_sq_eq, Fin.sum_univ_three]
lemma hardy {φ : Space → ℝ} (t : TF φ) (c : Space) : Mn (fun y => 1 / ‖y - c‖ ^ 2) φ ≤ 8 * T1 φ := by
  have key : ∀ δ > 0, ∫ y, 1 / (‖y - c‖ ^ 2 + δ) * φ y ^ 2 ≤ 8 * T1 φ := fun δ hδ => by
    --> δ : ℝ;  hδ : δ > 0  ⊢ ∫ (y : Space), 1 / (‖y - c‖ ^ 2 + δ) * φ y ^ 2 ≤ 8 * T1 φ
    have p : ∀ y : Space, 0 < ‖y - c‖ ^ 2 + δ := fun y => by positivity
    have s : ContDiff ℝ (⊤:ℕ∞) fun y : Space => ‖y - c‖ ^ 2 + δ := ((contDiff_id.sub contDiff_const).norm_sq ℝ).add contDiff_const
    have T : ∀ k, TF fun y : Space => (y k - c k) / (‖y - c‖ ^ 2 + δ) * (φ y * φ y) := fun k =>
      (t.mul t.sm).mul (ContDiff.div (by fun_prop) s fun y => (p y).ne')
    have := (t.mn (.of_cont (continuous_const.div s.continuous fun y => (p y).ne') : LI fun y => 1 / (‖y - c‖ ^ 2 + δ))).le
      ((t.t1.cmul 8).add ((HasI.sum univ fun k _ => (T k).intD (ee k)).cmul 2)) fun y => by
        --> y : Space
        --> ⊢ 1 / (‖y - c‖ ^ 2 + δ) * φ y ^ 2 ≤ 8 * (g1 φ y / 2) + 2 * ∑ i, (fderiv ℝ (fun y => (y.ofLp i - c.ofLp i) / (‖y - c‖ ^ 2 + δ) * (φ y * φ y)) y) (ee i)
        have d : ∀ k, fderiv ℝ (fun y : Space => (y k - c k) / (‖y - c‖ ^ 2 + δ) * (φ y * φ y)) y (ee k) =
            (1 / (‖y - c‖ ^ 2 + δ) - 2 * (y k - c k) ^ 2 * (1 / (‖y - c‖ ^ 2 + δ)) ^ 2) * φ y ^ 2 +
              2 * (y k - c k) * (1 / (‖y - c‖ ^ 2 + δ)) * φ y * fderiv ℝ φ y (ee k) := fun k => by
          --> k : Fin 3
          --> ⊢ (fderiv ℝ (fun y => (y.ofLp k - c.ofLp k) / (‖y - c‖ ^ 2 + δ) * (φ y * φ y)) y) (ee k) = (1 / (‖y - c‖ ^ 2 + δ) - 2 * (y.ofLp k - c.ofLp k) ^ 2 * (1 / (‖y - c‖ ^ 2 + δ)) ^ 2) * φ y ^ 2 + 2 * (y.ofLp k - c.ofLp k) * (1 / (‖y - c‖ ^ 2 + δ)) * φ y * (fderiv ℝ φ y) (ee k)
          have h1 : HasDerivAt (fun t : ℝ => (y + t • ee k) k - c k) 1 0 := by
            simp only [ee, PiLp.add_apply, PiLp.smul_apply, PiLp.single_eq_same, smul_eq_mul, mul_one]
            --> ⊢ HasDerivAt (fun t => y.ofLp k + t - c.ofLp k) 1 0
            exact ((hasDerivAt_id' (0:ℝ)).const_add (y k)).sub_const _
          have h2 := (((((hasDerivAt_id' (0:ℝ)).smul_const (ee k)).const_add y).sub_const c).norm_sq).add_const δ
          --> h2 : HasDerivAt (fun x => ‖y + x • ee k - c‖ ^ 2 + δ) (2 * inner ℝ (y + 0 • ee k - c) (1 • ee k)) 0
          have h3 := fd_line t.sm y (ee k)
          --> h3 : HasDerivAt (fun t => φ (y + t • ee k)) ((fderiv ℝ φ y) (ee k)) 0
          rw [(fd_line (T k).sm y (ee k)).unique ((h1.fun_div h2 (p _).ne').fun_mul (h3.fun_mul h3))]
          --> ⊢ (1 * (‖y + 0 • ee k - c‖ ^ 2 + δ) - ((y + 0 • ee k).ofLp k - c.ofLp k) * (2 * inner ℝ (y + 0 • ee k - c) (1 • ee k))) / (‖y + 0 • ee k - c‖ ^ 2 + δ) ^ 2 * (φ (y + 0 • ee k) * φ (y + 0 • ee k)) + ((y + 0 • ee k).ofLp k - c.ofLp k) / (‖y + 0 • ee k - c‖ ^ 2 + δ) * ((fderiv ℝ φ y) (ee k) * φ (y + 0 • ee k) + φ (y + 0 • ee k) * (fderiv ℝ φ y) (ee k)) = …
          have : inner ℝ (y - c) (ee k) = y k - c k := by simp [ee, EuclideanSpace.inner_single_right]
          simp only [zero_smul, add_zero, one_smul, this]; field_simp; /-> ⊢ φ y * ((‖y - c‖ ^ 2 + δ - (y.ofLp k - c.ofLp k) ^ 2 * 2) * φ y + (‖y - c‖ ^ 2 + δ) * (y.ofLp k - c.ofLp k) * (fderiv ℝ φ y) (ee k) * (1 + 1)) = φ y * ((‖y - c‖ ^ 2 + δ - (y.ofLp k - c.ofLp k) ^ 2 * 2) * φ y + (‖y - c‖ ^ 2 + δ) * (y.ofLp k - c.ofLp k) * 2 * (fderiv ℝ φ y) (ee k)) -/ ring
        simp only [d, g1, Fin.sum_univ_three]
        have q0 := one_div_pos.2 (p y)
        --> q0 : 0 < 1 / (‖y - c‖ ^ 2 + δ)  ⊢ (long)
        have q1 := one_div_mul_cancel (p y).ne'
        --> q1 : 1 / (‖y - c‖ ^ 2 + δ) * (‖y - c‖ ^ 2 + δ) = 1  ⊢ (long)
        generalize 1 / (‖y - c‖ ^ 2 + δ) = q at *
        --> q : ℝ;  q0 : 0 < q;  q1 : q * (‖y - c‖ ^ 2 + δ) = 1  ⊢ (long)
        simp only [nsq, PiLp.sub_apply] at q1
        --> q1 : q * ((y.ofLp 0 - c.ofLp 0) ^ 2 + (y.ofLp 1 - c.ofLp 1) ^ 2 + (y.ofLp 2 - c.ofLp 2) ^ 2 + δ) = 1
        --> ⊢ (long)
        have a := fun k => sq_nonneg (2 * fderiv ℝ φ y (ee k) + (y k - c k) * q * φ y)
        --> a : ∀ (k : Fin 3), 0 ≤ (2 * (fderiv ℝ φ y) (ee k) + (y.ofLp k - c.ofLp k) * q * φ y) ^ 2  ⊢ (long)
        have b : 0 ≤ δ * (q * φ y) ^ 2 := by positivity
        linear_combination a 0 + a 1 + a 2 + 5 * b + 5 * q * φ y ^ 2 * q1
    --> this : Mn (fun y => 1 / (‖y - c‖ ^ 2 + δ)) φ ≤ 8 * T1 φ + 2 * ∑ i, 0
    simpa [Mn] using this
  have ae : ∀ᵐ y : Space, 0 < ‖y - c‖ := by
    filter_upwards [Measure.ae_ne volume c] with y hy; /-> y : Space;  hy : y ≠ c -/ simpa [sub_eq_zero]
  refine le_of_tendsto (x := 𝓝[>] (0:ℝ)) (tendsto_integral_filter_of_dominated_convergence _
    (.of_forall fun δ => ?_) ?_ (t.mn ((LI_invpow 2 (by norm_num)).shift c)).1 ?_) (eventually_nhdsWithin_of_forall key)
  --> δ : ℝ  ⊢ AEStronglyMeasurable (fun a => 1 / (‖a - c‖ ^ 2 + δ) * φ a ^ 2) volume
  · have := t.c; /-> this : Continuous φ -/ exact Measurable.aestronglyMeasurable (by fun_prop)
  --> ⊢ ∀ᶠ (n : ℝ) in 𝓝[>] 0, ∀ᵐ (a : Space), ‖1 / (‖a - c‖ ^ 2 + n) * φ a ^ 2‖ ≤ 1 / ‖a - c‖ ^ 2 * φ a ^ 2
  · refine eventually_nhdsWithin_of_forall fun δ (hδ : 0 < δ) => ?_
    --> δ : ℝ;  hδ : 0 < δ  ⊢ ∀ᵐ (a : Space), ‖1 / (‖a - c‖ ^ 2 + δ) * φ a ^ 2‖ ≤ 1 / ‖a - c‖ ^ 2 * φ a ^ 2
    filter_upwards [ae] with y hy
    --> y : Space;  hy : 0 < ‖y - c‖  ⊢ ‖1 / (‖y - c‖ ^ 2 + δ) * φ y ^ 2‖ ≤ 1 / ‖y - c‖ ^ 2 * φ y ^ 2
    rw [Real.norm_of_nonneg (by positivity)]; gcongr; /-> ⊢ ‖y - c‖ ^ 2 ≤ ‖y - c‖ ^ 2 + δ -/ linarith
  --> ⊢ ∀ᵐ (a : Space), Tendsto (fun n => 1 / (‖a - c‖ ^ 2 + n) * φ a ^ 2) (𝓝[>] 0) (𝓝 ((fun y => 1 / ‖y - c‖ ^ 2) a * φ a ^ 2))
  · filter_upwards [ae] with y hy
    --> y : Space;  hy : 0 < ‖y - c‖
    --> ⊢ Tendsto (fun n => 1 / (‖y - c‖ ^ 2 + n) * φ y ^ 2) (𝓝[>] 0) (𝓝 (1 / ‖y - c‖ ^ 2 * φ y ^ 2))
    have : ContinuousAt (fun δ : ℝ => 1 / (‖y - c‖ ^ 2 + δ) * φ y ^ 2) 0 := by fun_prop (disch := positivity)
    simpa using this.tendsto.mono_left nhdsWithin_le_nhds

lemma ae_inj : ∀ᵐ x : Cf N, ∀ i j, i ≠ j → x i ≠ x j := by
  simp only [ae_all_iff]; intro i j h
  have := Measure.addHaar_submodule (volume : Measure (Cf N))
    (LinearMap.eqLocus (LinearMap.proj i : Cf N →ₗ[ℝ] Space) (LinearMap.proj j)) fun k => by
      have := Submodule.eq_top_iff'.1 k (ev i 0)
      simp [ev, ee, h.symm] at this
  exact measure_eq_zero_iff_ae_notMem.1 this

lemma pauli {σ : Fin (N + 1) → Prop} {ψ} (t : TF ψ) (a : AS σ ψ) {γ : Space → ℝ} (m : Measurable γ) {g}
    (hg : HasI (fun y => γ y ^ 2) g) : ∃ P : Fin (N + 1) → ℝ,
    (∀ i, HasI (fun x => (∫ y, γ y * ψ (ins i y x)) ^ 2) (P i)) ∧ ∑ i, P i ≤ 2 * g * Nm ψ := by
  classical
  let Φ : Cf (N + 2) → ℝ := fun x => γ (x 0) * ψ (rem 0 x)
  have n : HasI (fun x => Φ x ^ 2) (g * Nm ψ) := (hg.tens 0 t.nm).congr (fun x => mul_pow _ _ _) rfl
  have mΦ : Measurable Φ := (m.comp (measurable_pi_apply 0)).mul (t.c.comp (rem_sm 0).continuous).measurable
  have L : ∀ π : Equiv.Perm (Fin (N + 2)), MemLp (fun x : Cf (N + 2) => Φ (x ∘ π)) 2 := fun π =>
    (memLp_two_iff_integrable_sq (mΦ.comp (measurable_pi_lambda _ fun j => measurable_pi_apply (π j))).aestronglyMeasurable).2
      ((hasI_perm π).2 n).1
  have : ∀ j, ∃ P, HasI (fun x : Cf (N + 2) => Φ x * Φ (x ∘ Equiv.swap 0 j)) P := fun j =>
    ⟨_, (L 1).integrable_mul (L _), rfl⟩
  choose P hP using this
  --> P : Fin (N + 2) → ℝ;  hP : ∀ (j : Fin (N + 2)), HasI (fun x => Φ x * Φ (x ∘ ⇑(Equiv.swap 0 j))) (P j)
  refine ⟨fun i => P i.succ, fun i => ?_, ?_⟩
  --> i : Fin (N + 1)  ⊢ HasI (fun x => (∫ (y : Space), γ y * ψ (ins i y x)) ^ 2) ((fun i => P i.succ) i)
  · refine ((hasI_ins i).2 ((hasI_ins 0).2 (hP i.succ)).right).right.congr (fun x => ?_) rfl
    --> x : Cf N
    --> ⊢ … = ∫ (x_1 : Space) (x_2 : Space), Φ (ins 0 (x_2, ins i (x_1, x).1 (x_1, x).2).1 (x_2, ins i (x_1, x).1 (x_1, x).2).2) * Φ (ins 0 (x_2, ins i (x_1, x).1 (x_1, x).2).1 (x_2, ins i (x_1, x).1 (x_1, x).2).2 ∘ ⇑(Equiv.swap 0 i.succ))
    rw [sq, ← integral_mul_const]; congr 1; funext z
    --> z : Space
    --> ⊢ γ z * ψ (ins i z x) * ∫ (y : Space), γ y * ψ (ins i y x) = ∫ (x_1 : Space), Φ (ins 0 (x_1, ins i (z, x).1 (z, x).2).1 (x_1, ins i (z, x).1 (z, x).2).2) * Φ (ins 0 (x_1, ins i (z, x).1 (z, x).2).1 (x_1, ins i (z, x).1 (z, x).2).2 ∘ ⇑(Equiv.swap 0 i.succ))
    rw [← integral_const_mul]; congr 1; funext y
    --> y : Space
    --> ⊢ γ z * ψ (ins i z x) * (γ y * ψ (ins i y x)) = Φ (ins 0 (y, ins i (z, x).1 (z, x).2).1 (y, ins i (z, x).1 (z, x).2).2) * Φ (ins 0 (y, ins i (z, x).1 (z, x).2).1 (y, ins i (z, x).1 (z, x).2).2 ∘ ⇑(Equiv.swap 0 i.succ))
    have h : ∀ (y) (x : Cf (N + 1)) j, ins 0 y x (Fin.succ j) = x j := fun y x j => ins_above 0 y x j
    have : rem 0 (ins 0 y (ins i z x) ∘ Equiv.swap 0 i.succ) = ins i y x := by
      apply ins_ext i <;> simp [rem, Equiv.swap_apply_of_ne_of_ne, h]
    simp [Φ, this, h]; /-> ⊢ γ z * ψ (ins i z x) * (γ y * ψ (ins i y x)) = γ y * ψ (ins i z x) * (γ z * ψ (ins i y x)) -/ ring
  --> ⊢ ∑ i, (fun i => P i.succ) i ≤ 2 * g * Nm ψ
  have key : ∀ B : Finset (Fin (N + 1)), (∀ j ∈ B, ∀ k ∈ B, σ j ↔ σ k) → ∑ j ∈ B, P j.succ ≤ g * Nm ψ := fun B hB => by
    --> B : Finset (Fin (N + 1));  hB : ∀ j ∈ B, ∀ k ∈ B, σ j ↔ σ k  ⊢ ∑ j ∈ B, P j.succ ≤ g * Nm ψ
    let A := B.map (Fin.succEmb _)
    have H := @anti_swap _ 0 A Φ (by simp [A]) (by
      --> ⊢ ∀ j ∈ A, ∀ k ∈ A, j ≠ k → ∀ (x : Fin (N + 1 + 1) → Space), Φ (x ∘ ⇑(Equiv.swap j k)) = -Φ x
      simp only [A, forall_mem_map, Fin.coe_succEmb]
      --> ⊢ ∀ x ∈ B, ∀ x_1 ∈ B, x.succ ≠ x_1.succ → ∀ (x_2 : Fin (N + 1 + 1) → Space), Φ (x_2 ∘ ⇑(Equiv.swap x.succ x_1.succ)) = -Φ x_2
      intro j hj k hk hjk x
      --> j : Fin (N + 1);  hj : j ∈ B;  k : Fin (N + 1);  hk : k ∈ B;  hjk : j.succ ≠ k.succ
      --> x : Fin (N + 1 + 1) → Space  ⊢ Φ (x ∘ ⇑(Equiv.swap j.succ k.succ)) = -Φ x
      simp only [Φ]; rw [← mul_neg, ← a j k (by simpa using hjk) (hB j hj k hk)]; congr 2
      --> ⊢ rem 0 (x ∘ ⇑(Equiv.swap j.succ k.succ)) = rem 0 x ∘ ⇑(Equiv.swap j k)
      funext l; /-> l : Fin (N + 1)  ⊢ rem 0 (x ∘ ⇑(Equiv.swap j.succ k.succ)) l = (rem 0 x ∘ ⇑(Equiv.swap j k)) l -/ simp [rem, (Fin.succ_injective _).swap_apply])
    --> H : ∀ {k : Fin (N + 1 + 1)}, k ∈ A → ∀ (x : Cf (N + 1 + 1)), anti 0 A Φ (x ∘ ⇑(Equiv.swap 0 k)) = -anti 0 A Φ x
    have h1 : HasI (fun x => Φ x * anti 0 A Φ x) (g * Nm ψ - ∑ j ∈ A, P j) :=
      (n.sub (HasI.sum A fun j _ => hP j)).congr (fun x => by rw [anti, mul_sub, mul_sum, sq]) rfl
    have h2 := (h1.add (HasI.sum A fun j _ => (hasI_perm (Equiv.swap 0 j)).2 h1)).nonneg fun x => by
      --> x : Cf (N + 2)
      --> ⊢ 0 ≤ Φ x * anti 0 A Φ x + ∑ i ∈ A, Φ (x ∘ ⇑(Equiv.swap 0 i)) * anti 0 A Φ (x ∘ ⇑(Equiv.swap 0 i))
      rw [sum_congr rfl fun j hj => by rw [H hj x], ← sum_mul, mul_neg, ← sub_eq_add_neg, ← sub_mul]
      --> ⊢ 0 ≤ (Φ x - ∑ i ∈ A, Φ (x ∘ ⇑(Equiv.swap 0 i))) * anti 0 A Φ x
      exact mul_self_nonneg _
    --> h2 : 0 ≤ g * Nm ψ - ∑ j ∈ A, P j + ∑ i ∈ A, (g * Nm ψ - ∑ j ∈ A, P j)
    simp only [sum_const, nsmul_eq_mul, A, sum_map, Fin.coe_succEmb] at h2
    --> h2 : 0 ≤ g * Nm ψ - ∑ x ∈ B, P x.succ + ↑(#(Finset.map (Fin.succEmb (N + 1)) B)) * (g * Nm ψ - ∑ x ∈ B, P x.succ)
    have : (0:ℝ) ≤ (B.map (Fin.succEmb _)).card := by positivity
    --> this : 0 ≤ ↑(#(Finset.map (Fin.succEmb (N + 1)) B))
    by_contra! k; /-> k : g * Nm ψ < ∑ j ∈ B, P j.succ  ⊢ False -/ nlinarith
  rw [← sum_filter_add_sum_filter_not univ σ]
  --> ⊢ ∑ x with σ x, P x.succ + ∑ x with ¬σ x, P x.succ ≤ 2 * g * Nm ψ
  linarith [key (univ.filter σ) (by simp +contextual), key (univ.filter fun j => ¬σ j) (by simp +contextual)]

def OB (w P : Space → ℝ) (m : ℝ) : Prop := LI P ∧ ∃ (K : ℕ) (γ : ℕ → Space → ℝ) (g : ℕ → ℝ),
  (∀ k, Measurable (γ k)) ∧ (∀ k, HasI (fun y => w y * γ k y ^ 2) (g k)) ∧ 2 * ∑ k ∈ range K, g k ≤ m ∧
  ∀ χ, TF χ → 0 ≤ T1 χ + Mn P χ + ∑ k ∈ range K, (∫ y, γ k y * χ y) ^ 2
lemma OB.sum {w P f : Space → ℝ} {m} (h : OB w P m) (hf : ContDiff ℝ (⊤:ℕ∞) f) (e : ∀ y, f y ^ 2 = w y)
    {σ : Fin (N + 1) → Prop} {ψ} (t : TF ψ) (a : AS σ ψ) :
    0 ≤ ∑ i, (Ti i (fun x => f (x i) * ψ x) + Mn (fun x => P (x i)) fun x => f (x i) * ψ x) + m * Nm ψ := by
  obtain ⟨l, K, γ, g, h1, h2, h3, h4⟩ := h
  --> l : LI P;  K : ℕ;  γ : ℕ → Space → ℝ;  g : ℕ → ℝ;  h1 : ∀ (k : ℕ), Measurable (γ k)
  --> h2 : ∀ (k : ℕ), HasI (fun y => w y * γ k y ^ 2) (g k);  h3 : 2 * ∑ k ∈ range K, g k ≤ m
  --> h4 : ∀ (χ : Space → ℝ), TF χ → 0 ≤ T1 χ + Mn P χ + ∑ k ∈ range K, (∫ (y : Space), γ k y * χ y) ^ 2
  choose p p1 p2 using fun k => pauli t a (γ := fun y => γ k y * f y) ((h1 k).mul hf.continuous.measurable)
    ((h2 k).congr (fun y => by rw [← e]; ring) rfl)
  --> p : ℕ → Fin (N + 1) → ℝ
  --> p1 : ∀ (k : ℕ) (i : Fin (N + 1)), HasI (fun x => (∫ (y : Space), γ k y * f y * ψ (ins i y x)) ^ 2) (p k i)
  --> p2 : ∀ (k : ℕ), ∑ i, p k i ≤ 2 * g k * Nm ψ
  have h5 := sum_nonneg (s := univ) fun i _ => by
    --> i : ?m.207;  x✝ : i ∈ univ  ⊢ 0 ≤ ?m.206 i
    have T : TF fun x => f (x i) * ψ x := t.mul (by fun_prop)
    exact (((T.slT1 i).add (T.slM1 i (l.coord i))).add (HasI.sum (range K) fun k _ => p1 k i)).nonneg fun x => by
      --> x : Cf N
      --> ⊢ 0 ≤ ((T1 fun y => f (ins i y x i) * ψ (ins i y x)) + Mn (fun y => P (ins i y x i)) fun y => f (ins i y x i) * ψ (ins i y x)) + ∑ i_1 ∈ range K, (∫ (y : Space), γ i_1 y * f y * ψ (ins i y x)) ^ 2
      simpa only [ins_same, mul_assoc] using h4 _ (T.sl1 i x)
  --> h5 : 0 ≤ ∑ i, (((Ti i fun x => f (x i) * ψ x) + Mn (fun x => P (x i)) fun x => f (x i) * ψ x) + ∑ i_1 ∈ range K, p i_1 i)
  rw [sum_add_distrib, sum_comm] at h5
  --> h5 : 0 ≤ ∑ x, ((Ti x fun x_1 => f (x_1 x) * ψ x_1) + Mn (fun x_1 => P (x_1 x)) fun x_1 => f (x_1 x) * ψ x_1) + ∑ y ∈ range K, ∑ x, p y x
  have h6 := sum_le_sum (s := range K) fun k _ => p2 k
  --> h6 : ∑ i ∈ range K, ∑ i_1, p i i_1 ≤ ∑ i ∈ range K, 2 * g i * Nm ψ
  rw [← sum_mul, ← mul_sum] at h6
  --> h6 : ∑ i ∈ range K, ∑ i_1, p i i_1 ≤ (2 * ∑ i ∈ range K, g i) * Nm ψ
  nlinarith [Nm_nn ψ]
theorem certE {P : Space → ℝ} {m} (h : OB (fun _ => 1) P m) (hv : LI v) (σ : Fin (N + 1) → Prop)
    (H : ∀ x : Cf (N + 1), (∀ i j, i ≠ j → x i ≠ x j) → ∑ i, P (x i) + m + E ≤ pot v x) : LB σ v E := by
  intro ψ t a
  --> ψ : Cf (N + 1) → ℝ;  t : TF ψ;  a : AS σ ψ  ⊢ E * Nm ψ ≤ QQ v ψ
  have h1 := h.sum (f := fun _ => 1) contDiff_const (by simp) t a
  --> h1 : 0 ≤ ∑ i, ((Ti i fun x => 1 * ψ x) + Mn (fun x => P (x i)) fun x => 1 * ψ x) + m * Nm ψ
  simp only [one_mul, sum_add_distrib] at h1
  --> h1 : 0 ≤ ((∑ x, Ti x fun x => ψ x) + ∑ x, Mn (fun x_1 => P (x_1 x)) fun x => ψ x) + m * Nm ψ
  have h2 := ((HasI.sum univ fun i _ => t.mn (h.1.coord i)).add (t.nm.cmul (m + E))).le_ae (t.mn hv.pot)
    (ae_inj.mono fun x hx => by rw [← sum_mul]; /-> x : Cf (N + 1);  hx : ∀ (i j : Fin (N + 1)), i ≠ j → x i ≠ x j  ⊢ (∑ i, P (x i)) * ψ x ^ 2 + (m + E) * ψ x ^ 2 ≤ pot v x * ψ x ^ 2 -/ linear_combination ψ x ^ 2 * H x hx)
  --> h2 : ∑ i, Mn (fun x => P (x i)) ψ + (m + E) * Nm ψ ≤ Mn (pot v) ψ
  unfold QQ TT; /-> ⊢ E * Nm ψ ≤ ∑ i, Ti i ψ + Mn (pot v) ψ -/ linarith
theorem certK {w P U θ : Space → ℝ} {m C} (h : OB w P m) (hv : LI v) (σ : Fin (N + 1) → Prop)
    (hw : ContDiff ℝ (⊤:ℕ∞) w) (w0 : ∀ y, 0 < w y) (hU : LI U) (hθ : Measurable θ) (θ0 : ∀ y, 0 ≤ θ y ∧ θ y ≤ 1)
    (l1 : ∀ i : Fin (N + 1), LB (σ ∘ i.succAbove) v E)
    (l2 : ∀ i : Fin (N + 1), LB (σ ∘ i.succAbove) (fun y => v y + U y) (E + C))
    (H : ∀ᵐ x : Cf (N + 1), m + ∑ i, (w (x i) * P (x i) + g1 w (x i) / (8 * w (x i))) ≤
      ∑ i, w (x i) * (v (x i) + rep i x + θ (x i) * (C - ∑ j, U (x (i.succAbove j))))) : LB σ v E := by
  obtain ⟨f, hf, e⟩ : ∃ f : Space → ℝ, ContDiff ℝ (⊤:ℕ∞) f ∧ ∀ y, f y ^ 2 = w y :=
    ⟨_, hw.sqrt fun y => (w0 y).ne', fun y => Real.sq_sqrt (w0 y).le⟩
  have sf : ∀ i, ContDiff ℝ (⊤:ℕ∞) fun x : Cf (N + 1) => f (x i) := fun i => by fun_prop
  have gf : ∀ y, g1 f y / 2 = g1 w y / (8 * w y) := fun y => by
    --> y : Space  ⊢ g1 f y / 2 = g1 w y / (8 * w y)
    rw [eq_div_iff (by linarith [w0 y]), show w = fun y => f y * f y from funext fun y => by rw [← e, sq]]
    --> ⊢ g1 f y / 2 * (8 * (fun y => f y * f y) y) = g1 (fun y => f y * f y) y
    simp only [g1, fd_mul hf hf, Fin.sum_univ_three]; /-> ⊢ ((fderiv ℝ f y) (ee 0) ^ 2 + (fderiv ℝ f y) (ee 1) ^ 2 + (fderiv ℝ f y) (ee 2) ^ 2) / 2 * (8 * (f y * f y)) = (f y * (fderiv ℝ f y) (ee 0) + f y * (fderiv ℝ f y) (ee 0)) ^ 2 + (f y * (fderiv ℝ f y) (ee 1) + f y * (fderiv ℝ f y) (ee 1)) ^ 2 + (f y * (fderiv ℝ f y) (ee 2) + f y * (fderiv ℝ f y) (ee 2)) ^ 2 -/ ring
  refine imsQ hv sf (fun x => sum_pos (fun i _ => by rw [e]; exact w0 _) univ_nonempty)
    (fun i j x => Equiv.sum_comp (Equiv.swap i j) fun k => f (x k) ^ 2) fun ψ t a => ?_
  --> ψ : Cf (N + 1) → ℝ;  t : TF ψ;  a : AS σ ψ
  --> ⊢ ∑ a, ((E * Nm fun x => f (x a) * ψ x) + Mn (kin fun x => f (x a)) ψ) ≤ ∑ a, QQ v fun x => f (x a) * ψ x
  have T := fun i => t.mul (sf i)
  --> T : ∀ (i : Fin (N + 1)), TF fun x => f (x i) * ψ x
  have l : ∀ i, LI fun x : Cf (N + 1) => pot v (rem i x) - E - θ (x i) * (C - ∑ j, U (x (i.succAbove j))) := fun i =>
    ((hv.potr i).sub (.const E)).sub (((LI.const C).sub (.sum _ fun j => hU.coord _)).bmul (by fun_prop) 1
      fun x => abs_le.2 ⟨by linarith [(θ0 (x i)).1], (θ0 _).2⟩)
  have h1 := h.sum hf e t a
  --> h1 : 0 ≤ ∑ i, ((Ti i fun x => f (x i) * ψ x) + Mn (fun x => P (x i)) fun x => f (x i) * ψ x) + m * Nm ψ
  have h2 := sum_nonneg (s := univ) fun i _ => (((T i).slTN i).add ((T i).slMN i (l i))).nonneg fun y => by
    --> i : Fin (N + 1);  x✝ : i ∈ univ;  y : Space
    --> ⊢ 0 ≤ (TT fun x => f (ins i y x i) * ψ (ins i y x)) + Mn (fun x => pot v (rem i (ins i y x)) - E - θ (ins i y x i) * (C - ∑ j, U (ins i y x (i.succAbove j)))) fun x => f (ins i y x i) * ψ (ins i y x)
    have s := (T i).slN i y
    --> s : TF fun x => f (ins i y x i) * ψ (ins i y x)
    have k1 := l1 i _ s (a.slN i f y)
    --> k1 : (E * Nm fun x => f (ins i y x i) * ψ (ins i y x)) ≤ QQ v fun x => f (ins i y x i) * ψ (ins i y x)
    have k2 := l2 i _ s (a.slN i f y)
    --> k2 : ((E + C) * Nm fun x => f (ins i y x i) * ψ (ins i y x)) ≤ QQ (fun y => v y + U y) fun x => f (ins i y x i) * ψ (ins i y x)
    generalize (fun x => f (ins i y x i) * ψ (ins i y x)) = χ at *
    --> χ : Cf N → ℝ;  s : TF χ;  k1 : E * Nm χ ≤ QQ v χ;  k2 : (E + C) * Nm χ ≤ QQ (fun y => v y + U y) χ
    --> ⊢ 0 ≤ TT χ + Mn … χ
    simp only [rem_ins, ins_same, ins_above]
    --> ⊢ 0 ≤ TT χ + Mn (fun x => pot v x - E - θ y * (C - ∑ x_1, U (x x_1))) χ
    have := (((((s.mn hv.pot).sub (s.nm.cmul E)).cmul (1 - θ y)).add
      (((s.mn (hv.add hU).pot).sub (s.nm.cmul (E + C))).cmul (θ y))).congr
      (g := fun x => (pot v x - E - θ y * (C - ∑ j, U (x j))) * χ x ^ 2) (fun x => by
        --> x : Cf N
        --> ⊢ (pot v x - E - θ y * (C - ∑ j, U (x j))) * χ x ^ 2 = (1 - θ y) * (pot v x * χ x ^ 2 - E * χ x ^ 2) + θ y * (pot (fun x => v x + U x) x * χ x ^ 2 - (E + C) * χ x ^ 2)
        simp only [pot, sum_add_distrib]; ring) rfl).2
    --> this : ∫ (x : Cf N), (fun x => (pot v x - E - θ y * (C - ∑ j, U (x j))) * χ x ^ 2) x = (1 - θ y) * (Mn (pot v) χ - E * Nm χ) + θ y * (Mn (pot fun x => v x + U x) χ - (E + C) * Nm χ)
    rw [Mn, this]; unfold QQ at *; obtain ⟨a, b⟩ := θ0 y
    --> k1 : E * Nm χ ≤ TT χ + Mn (pot v) χ;  k2 : (E + C) * Nm χ ≤ TT χ + Mn (pot fun y => v y + U y) χ
    --> a : 0 ≤ θ y;  b : θ y ≤ 1
    --> ⊢ 0 ≤ TT χ + ((1 - θ y) * (Mn (pot v) χ - E * Nm χ) + θ y * (Mn (pot fun x => v x + U x) χ - (E + C) * Nm χ))
    linear_combination mul_le_mul_of_nonneg_left k1 (sub_nonneg.2 b) + mul_le_mul_of_nonneg_left k2 a
  --> h2 : 0 ≤ ∑ i, (((TT fun x => f (x i) * ψ x) - Ti i fun x => f (x i) * ψ x) + Mn (fun x => pot v (rem i x) - E - θ (x i) * (C - ∑ j, U (x (i.succAbove j)))) fun x => f (x i) * ψ x)
  have h3 := (((HasI.sum univ fun i _ => ((((((T i).mn hv.pot).sub ((T i).mn (l i))).sub ((T i).nm.cmul E)).sub
      ((T i).mn (h.1.coord i))).sub (t.mn (.of_cont (kin_cont (sf i))))))))
  have h4 := (t.nm.cmul m).le_ae h3 (H.mono fun x hx => by
    --> x : Cf (N + 1)
    --> hx : m + ∑ i, (w (x i) * P (x i) + g1 w (x i) / (8 * w (x i))) ≤ ∑ i, w (x i) * (v (x i) + rep i x + θ (x i) * (C - ∑ j, U (x (i.succAbove j))))
    --> ⊢ m * ψ x ^ 2 ≤ ∑ i, (pot v x * (f (x i) * ψ x) ^ 2 - (pot v (rem i x) - E - θ (x i) * (C - ∑ j, U (x (i.succAbove j)))) * (f (x i) * ψ x) ^ 2 - E * (f (x i) * ψ x) ^ 2 - P (x i) * (f (x i) * ψ x) ^ 2 - kin (fun x => f (x i)) x * ψ x ^ 2)
    rw [← le_sub_iff_add_le, ← sum_sub_distrib] at hx
    --> hx : m ≤ ∑ x_1, (w (x x_1) * (v (x x_1) + rep x_1 x + θ (x x_1) * (C - ∑ j, U (x (x_1.succAbove j)))) - (w (x x_1) * P (x x_1) + g1 w (x x_1) / (8 * w (x x_1))))
    refine (mul_le_mul_of_nonneg_right hx (sq_nonneg _)).trans_eq ?_
    --> ⊢ (∑ x_1, (w (x x_1) * (v (x x_1) + rep x_1 x + θ (x x_1) * (C - ∑ j, U (x (x_1.succAbove j)))) - (w (x x_1) * P (x x_1) + g1 w (x x_1) / (8 * w (x x_1))))) * ψ x ^ 2 = …
    rw [sum_mul]; refine sum_congr rfl fun i _ => ?_
    --> i : Fin (N + 1);  x✝ : i ∈ univ
    --> ⊢ (w (x i) * (v (x i) + rep i x + …) - (w (x i) * P (x i) + g1 w (x i) / (8 * w (x i)))) * ψ x ^ 2 = pot v x * (f (x i) * ψ x) ^ 2 - (pot v (rem i x) - E - θ (x i) * (C - ∑ j, U (x (i.succAbove j)))) * (f (x i) * ψ x) ^ 2 - E * (f (x i) * ψ x) ^ 2 - P (x i) * (f (x i) * ψ x) ^ 2 - kin (fun x => f (x i)) x * ψ x ^ 2
    rw [kin_coord hf, gf, pot_rem i v x, mul_pow, e]; /-> ⊢ … = (v (x i) + rep i x + pot v (rem i x)) * (w (x i) * ψ x ^ 2) - … * (w (x i) * ψ x ^ 2) - E * (w (x i) * ψ x ^ 2) - P (x i) * (w (x i) * ψ x ^ 2) - g1 w (x i) / (8 * w (x i)) * ψ x ^ 2 -/ ring)
  --> h4 : m * Nm ψ ≤ ∑ i, (((((Mn (pot v) fun x => f (x i) * ψ x) - Mn (fun x => pot v (rem i x) - E - θ (x i) * (C - ∑ j, U (x (i.succAbove j)))) fun x => f (x i) * ψ x) - E * Nm fun x => f (x i) * ψ x) - Mn (fun x => P (x i)) fun x => f (x i) * ψ x) - Mn (kin fun x => f (x i)) ψ)
  simp only [QQ, sum_add_distrib, sum_sub_distrib] at h1 h2 h4 ⊢
  --> h1 : 0 ≤ ((∑ x, Ti x fun x_1 => f (x_1 x) * ψ x_1) + ∑ x, Mn (fun x_1 => P (x_1 x)) fun x_1 => f (x_1 x) * ψ x_1) + m * Nm ψ
  --> h2 : 0 ≤ ((∑ x, TT fun x_1 => f (x_1 x) * ψ x_1) - ∑ x, Ti x fun x_1 => f (x_1 x) * ψ x_1) + ∑ x, Mn (fun x_1 => pot v (rem x x_1) - E - θ (x_1 x) * (C - ∑ j, U (x_1 (x.succAbove j)))) fun x_1 => f (x_1 x) * ψ x_1
  --> h4 : m * Nm ψ ≤ ((((∑ x, Mn (pot v) fun x_1 => f (x_1 x) * ψ x_1) - ∑ x, Mn (fun x_1 => pot v (rem x x_1) - E - θ (x_1 x) * (C - ∑ j, U (x_1 (x.succAbove j)))) fun x_1 => f (x_1 x) * ψ x_1) - ∑ x, E * Nm fun x_1 => f (x_1 x) * ψ x_1) - ∑ x, Mn (fun x_1 => P (x_1 x)) fun x_1 => f (x_1 x) * ψ x_1) - ∑ x, Mn (kin fun x_1 => f (x_1 x)) ψ
  --> ⊢ (∑ x, E * Nm fun x_1 => f (x_1 x) * ψ x_1) + ∑ x, Mn (kin fun x_1 => f (x_1 x)) ψ ≤ (∑ x, TT fun x_1 => f (x_1 x) * ψ x_1) + ∑ x, Mn (pot v) fun x_1 => f (x_1 x) * ψ x_1
  linarith

def sp (N up : ℕ) : Fin N → Prop := fun i => i.val < up
lemma ground_eq (hv : Tail v Z) (up : ℕ) (L : List (ℝ × Space)) (e : ∀ y, (L.map fun n => n.1 / ‖y - n.2‖).sum = -v y) :
    (molecule N up L).groundEnergy = GE (sp N up) v + nuclearRepulsion L := by
  have c : ∀ x : Cf N, coulomb L x = pot v x := fun x => by
    --> x : Cf N  ⊢ coulomb L x = pot v x
    have h : ∀ i j, 1 / ‖x i - x j‖ = (if j < i then 1 / ‖x i - x j‖ else 0) + (if i < j then 1 / ‖x j - x i‖ else 0) := by
      intro i j; rcases lt_trichotomy i j with h | h | h
      --> i j : Fin N;  h : i < j
      · simp [h, h.not_gt, norm_sub_rev]
      --> i j : Fin N;  h : i = j
      · simp [h]
      --> i j : Fin N;  h : j < i
      · simp [h, h.not_gt]
    have : ∑ i, rep i x = 2 * ∑ i, ∑ j ∈ Iio i, 1 / ‖x i - x j‖ := by
      unfold rep; rw [sum_congr rfl fun i _ => sum_congr rfl fun j _ => h i j]
      --> ⊢ ∑ i, ∑ j, ((if j < i then 1 / ‖x i - x j‖ else 0) + if i < j then 1 / ‖x j - x i‖ else 0) = 2 * ∑ i, ∑ j < i, 1 / ‖x i - x j‖
      simp only [sum_add_distrib, ← filter_gt_eq_Iio, sum_filter, two_mul]; congr 1; /-> ⊢ (∑ x_1, ∑ x_2, if x_1 < x_2 then 1 / ‖x x_2 - x x_1‖ else 0) = ∑ x_1, ∑ a, if a < x_1 then 1 / ‖x x_1 - x a‖ else 0 -/ exact sum_comm
    simp only [coulomb, pot, e, sub_neg_eq_add, sum_add_distrib, ← sum_div, this]; /-> ⊢ ∑ x_1, ∑ j < x_1, 1 / ‖x x_1 - x j‖ + ∑ x_1, v (x x_1) = ∑ x_1, v (x x_1) + (2 * ∑ x_1, ∑ j < x_1, 1 / ‖x x_1 - x j‖) / 2 -/ ring
  have en : ∀ ψ, (molecule N up L).IsState ψ → (molecule N up L).energy ψ = QQ v ψ + nuclearRepulsion L := by
    rintro ψ ⟨a, b, _, n⟩
    --> ψ : (Fin N → Space) → ℝ;  a : ContDiff ℝ (↑⊤) ψ;  b : HasCompactSupport ψ
    --> left✝ : (molecule N up L).Allowed ψ;  n : ∫ (x : Fin N → Space), ψ x ^ 2 = 1
    have t : TF ψ := ⟨a, b⟩
    refine (((t.qq hv.li).add (t.nm.cmul (nuclearRepulsion L))).congr (fun x => ?_) (by rw [Nm, n, mul_one])).2
    --> x : Cf N
    --> ⊢ kinetic (molecule N up L).mass ψ x + (molecule N up L).potential x * ψ x ^ 2 = kin ψ x + pot v x * ψ x ^ 2 + nuclearRepulsion L * ψ x ^ 2
    simp only [molecule, kinetic, c, kin, ev, ee, mul_one, sum_div]; /-> ⊢ ∑ x_1, ∑ x_2, (fderiv ℝ ψ x) (Pi.single x_1 (EuclideanSpace.single x_2 1)) ^ 2 / 2 + (pot v x + nuclearRepulsion L) * ψ x ^ 2 = ∑ i, ∑ i_1, (fderiv ℝ ψ x) (Pi.single i (EuclideanSpace.single i_1 1)) ^ 2 / 2 + pot v x * ψ x ^ 2 + nuclearRepulsion L * ψ x ^ 2 -/ ring
  have lb : ∀ E, E ∈ lowerBounds ((molecule N up L).energy '' {ψ | (molecule N up L).IsState ψ}) ↔
      E ≤ GE (sp N up) v + nuclearRepulsion L := fun E => by
    --> E : ℝ
    --> ⊢ E ∈ lowerBounds ((molecule N up L).energy '' {ψ | (molecule N up L).IsState ψ}) ↔ E ≤ GE (sp N up) v + nuclearRepulsion L
    rw [← sub_le_iff_le_add, ← hv.iff]; constructor
    --> ⊢ … → LB (sp N up) v (E - nuclearRepulsion L)
    · intro h ψ t a
      --> h : E ∈ lowerBounds ((molecule N up L).energy '' {ψ | (molecule N up L).IsState ψ});  ψ : Cf N → ℝ
      --> t : TF ψ;  a : AS (sp N up) ψ  ⊢ (E - nuclearRepulsion L) * Nm ψ ≤ QQ v ψ
      by_cases! z : ∀ x, ψ x = 0
      --> z : ∀ (x : Cf N), ψ x = 0
      · have : ψ = fun x => 0 * ψ x := by funext x; /-> x : Cf N  ⊢ ψ x = 0 * ψ x -/ simp [z]
        rw [this, QQ_cmul, Nm_cmul]; /-> ⊢ (E - nuclearRepulsion L) * (0 ^ 2 * Nm ψ) ≤ 0 ^ 2 * QQ v ψ -/ simp
      --> z : ∃ x, ψ x ≠ 0
      obtain ⟨x, hx⟩ := z
      --> x : Cf N;  hx : ψ x ≠ 0
      have p := t.pos hx
      --> p : 0 < Nm ψ
      have q := Real.sq_sqrt (inv_pos.2 p).le
      --> q : √(Nm ψ)⁻¹ ^ 2 = (Nm ψ)⁻¹
      have T : TF fun x => √(Nm ψ)⁻¹ * ψ x := t.mul contDiff_const
      have s : (molecule N up L).IsState fun x => √(Nm ψ)⁻¹ * ψ x :=
        ⟨T.sm, T.cs, fun i j b c x => by dsimp only; rw [a i j b c, mul_neg], (Nm_cmul _).trans (by rw [q, inv_mul_cancel₀ p.ne'])⟩
      have := h ⟨_, s, rfl⟩
      --> this : E ≤ (molecule N up L).energy fun x => √(Nm ψ)⁻¹ * ψ x
      rw [en _ s, QQ_cmul, q, ← sub_le_iff_le_add, le_inv_mul_iff₀ p] at this; /-> this : Nm ψ * (E - nuclearRepulsion L) ≤ QQ v ψ -/ linarith
    --> ⊢ LB (sp N up) v (E - nuclearRepulsion L) → …
    · rintro h _ ⟨ψ, s, rfl⟩
      --> h : LB (sp N up) v (E - nuclearRepulsion L);  ψ : (Fin N → Space) → ℝ
      --> s : ψ ∈ {ψ | (molecule N up L).IsState ψ}  ⊢ E ≤ (molecule N up L).energy ψ
      have := h ψ ⟨s.1, s.2.1⟩ s.2.2.1
      --> this : (E - nuclearRepulsion L) * Nm ψ ≤ QQ v ψ
      rw [Nm, s.2.2.2] at this; rw [en _ s]; /-> this : (E - nuclearRepulsion L) * 1 ≤ QQ v ψ  ⊢ E ≤ QQ v ψ + nuclearRepulsion L -/ linarith
  refine IsGLB.csInf_eq ⟨(lb _).2 le_rfl, fun E h => (lb E).1 h⟩ ?_
  --> ⊢ ((molecule N up L).energy '' {ψ | (molecule N up L).IsState ψ}).Nonempty
  by_contra! k
  --> k : (molecule N up L).energy '' {ψ | (molecule N up L).IsState ψ} = ∅  ⊢ False
  have := (lb (GE (sp N up) v + nuclearRepulsion L + 1)).1 (by rw [k]; /-> ⊢ GE (sp N up) v + nuclearRepulsion L + 1 ∈ lowerBounds ∅ -/ simp)
  --> this : GE (sp N up) v + nuclearRepulsion L + 1 ≤ GE (sp N up) v + nuclearRepulsion L
  linarith
end

section
section
variable {X : Type*} [MeasureSpace X] {f g : X → ℝ}
structure L2 (f : X → ℝ) : Prop where
  m : Measurable f
  l : MemLp f 2
def ip (f g : X → ℝ) := ∫ x, f x * g x
lemma L2.ip (h : L2 f) (k : L2 g) : HasI (fun x => f x * g x) (ip f g) := ⟨h.l.integrable_mul k.l, rfl⟩
lemma L2.sq (h : L2 f) : HasI (fun x => f x ^ 2) (BL.ip f f) := (h.ip h).congr (fun _ => _root_.sq _) rfl
lemma L2.of {a} (m : Measurable f) (h : HasI (fun x => f x ^ 2) a) : L2 f := ⟨m, (memLp_two_iff_integrable_sq m.aestronglyMeasurable).2 h.1⟩
lemma L2.add (h : L2 f) (k : L2 g) : L2 fun x => f x + g x := ⟨h.m.add k.m, h.l.add k.l⟩
lemma L2.sub (h : L2 f) (k : L2 g) : L2 fun x => f x - g x := ⟨h.m.sub k.m, h.l.sub k.l⟩
lemma L2.cmul (h : L2 f) (c : ℝ) : L2 fun x => c * f x := ⟨h.m.const_mul c, h.l.const_mul c⟩
lemma L2.sum {ι : Type*} (s : Finset ι) {f : ι → X → ℝ} (h : ∀ i, L2 (f i)) : L2 fun x => ∑ i ∈ s, f i x :=
  ⟨Finset.measurable_sum s fun i _ => (h i).m, memLp_finset_sum s fun i _ => (h i).l⟩
end
section
variable {N : ℕ}
def Dom (q : (Space → ℝ) → ℝ) (M : Cf (N + 1) → ℝ) : Prop := ∀ (σ : Fin (N + 1) → Prop) (ψ), TF ψ → AS σ ψ → ∃ (P : Fin (N + 1) → ℝ) (m : ℝ),
  (∀ i, HasI (fun x => q fun y => ψ (ins i y x)) (P i)) ∧ HasI (fun x => M x * ψ x ^ 2) m ∧ ∑ i, P i ≤ m
variable {q q' : (Space → ℝ) → ℝ} {M M' : Cf (N + 1) → ℝ}
lemma Dom.add (h : Dom q M) (k : Dom q' M') : Dom (fun φ => q φ + q' φ) fun x => M x + M' x := fun σ ψ t a => by
  --> ⊢ ∃ P m, (∀ (i : Fin (N + 1)), HasI (fun x => (fun φ => q φ + q' φ) fun y => ψ (ins i y x)) (P i)) ∧ HasI (fun x => (fun x => M x + M' x) x * ψ x ^ 2) m ∧ ∑ i, P i ≤ m
  obtain ⟨P, m, h1, h2, h3⟩ := h σ ψ t a
  --> P : Fin (N + 1) → ℝ;  m : ℝ;  h1 : ∀ (i : Fin (N + 1)), HasI (fun x => q fun y => ψ (ins i y x)) (P i)
  --> h2 : HasI (fun x => M x * ψ x ^ 2) m;  h3 : ∑ i, P i ≤ m
  obtain ⟨P', m', k1, k2, k3⟩ := k σ ψ t a
  --> P' : Fin (N + 1) → ℝ;  m' : ℝ
  --> k1 : ∀ (i : Fin (N + 1)), HasI (fun x => q' fun y => ψ (ins i y x)) (P' i)
  --> k2 : HasI (fun x => M' x * ψ x ^ 2) m';  k3 : ∑ i, P' i ≤ m'
  exact ⟨_, _, fun i => (h1 i).add (k1 i), (h2.add k2).congr (fun _ => add_mul _ _ _) rfl, by rw [sum_add_distrib]; /-> ⊢ ∑ x, P x + ∑ x, P' x ≤ m + m' -/ linarith⟩
lemma Dom.mul (h : Dom q M) {c : ℝ} (k : 0 ≤ c) : Dom (fun φ => c * q φ) fun x => c * M x := fun σ ψ t a => by
  --> ⊢ ∃ P m, (∀ (i : Fin (N + 1)), HasI (fun x => (fun φ => c * q φ) fun y => ψ (ins i y x)) (P i)) ∧ HasI (fun x => (fun x => c * M x) x * ψ x ^ 2) m ∧ ∑ i, P i ≤ m
  obtain ⟨P, m, h1, h2, h3⟩ := h σ ψ t a
  --> P : Fin (N + 1) → ℝ;  m : ℝ;  h1 : ∀ (i : Fin (N + 1)), HasI (fun x => q fun y => ψ (ins i y x)) (P i)
  --> h2 : HasI (fun x => M x * ψ x ^ 2) m;  h3 : ∑ i, P i ≤ m
  exact ⟨_, _, fun i => (h1 i).cmul c, (h2.cmul c).congr (fun _ => mul_assoc _ _ _) rfl, by rw [← mul_sum]; /-> ⊢ c * ∑ i, P i ≤ c * m -/ gcongr⟩
lemma Dom.sum (s : Finset ℕ) {q : ℕ → (Space → ℝ) → ℝ} {M : ℕ → Cf (N + 1) → ℝ} (h : ∀ i, Dom (q i) (M i)) : Dom (fun φ => ∑ i ∈ s, q i φ) fun x => ∑ i ∈ s, M i x := by
  induction s using Finset.induction_on with
  --> ⊢ Dom (fun φ => ∑ i ∈ ∅, q i φ) fun x => ∑ i ∈ ∅, M i x
  | empty => exact fun _ _ _ _ => ⟨fun _ => 0, 0, fun _ => HasI.zero, HasI.zero.congr (by simp) rfl, by simp⟩
  --> a : ℕ;  k : a ∉ s;  ih : Dom (fun φ => ∑ i ∈ s, q i φ) fun x => ∑ i ∈ s, M i x
  --> ⊢ Dom (fun φ => ∑ i ∈ insert a s, q i φ) fun x => ∑ i ∈ insert a s, M i x
  | insert a s k ih => simpa only [sum_insert k] using (h a).add ih
lemma dom_pauli {γ : Space → ℝ} (h : L2 γ) {g} (l : ip γ γ ≤ g) : Dom (N := N) (fun φ => ip γ φ ^ 2) fun _ => 2 * g := fun σ ψ t a => by
  --> ⊢ ∃ P m, (∀ (i : Fin (N + 1)), HasI (fun x => (fun φ => ip γ φ ^ 2) fun y => ψ (ins i y x)) (P i)) ∧ HasI (fun x => (fun x => 2 * g) x * ψ x ^ 2) m ∧ ∑ i, P i ≤ m
  obtain ⟨P, h1, h2⟩ := pauli t a h.m h.sq
  --> P : Fin (N + 1) → ℝ
  --> h1 : ∀ (i : Fin (N + 1)), HasI (fun x => (∫ (y : Space), γ y * ψ (ins i y x)) ^ 2) (P i)
  --> h2 : ∑ i, P i ≤ 2 * ip γ γ * Nm ψ
  exact ⟨P, _, h1, t.nm.cmul _, by nlinarith [Nm_nn ψ]⟩
def RR (ψ : Cf (N + 1) → ℝ) (p : Fin (N + 1)) (u v : Space → ℝ) (x : Cf (N + 1)) := u (x p) * ip v fun y => ψ (ins p y (rem p x))
variable {u v u' v' : Space → ℝ}
lemma con_L2 {σ} {ψ : Cf (N + 1) → ℝ} (t : TF ψ) (a : AS σ ψ) (p) (h : L2 v) : L2 fun x => ip v fun y => ψ (ins p y x) := by
  obtain ⟨P, h1, _⟩ := pauli t a h.m h.sq
  --> P : Fin (N + 1) → ℝ
  --> h1 : ∀ (i : Fin (N + 1)), HasI (fun x => (∫ (y : Space), v y * ψ (ins i y x)) ^ 2) (P i)
  --> right✝ : ∑ i, P i ≤ 2 * ip v v * Nm ψ
  exact .of (StronglyMeasurable.integral_prod_left' ((h.m.comp measurable_fst).mul (t.c.comp (ins_sm p).continuous).measurable).stronglyMeasurable).measurable (h1 p)
lemma RR_L2 {σ} {ψ : Cf (N + 1) → ℝ} (t : TF ψ) (a : AS σ ψ) (p) (k : L2 u) (h : L2 v) : L2 (RR ψ p u v) :=
  .of ((k.m.comp (measurable_pi_apply p)).mul ((con_L2 t a p h).m.comp (rem_sm p).continuous.measurable)) ((k.sq.tens p (con_L2 t a p h).sq).congr (fun _ => mul_pow _ _ _) rfl)
lemma RR_off {σ} {ψ : Cf (N + 2) → ℝ} (t : TF ψ) (a : AS σ ψ) (hu : L2 u) (hv : L2 v) {p r : Fin (N + 2)} (ne : r ≠ p) {ε I : ℝ} (he : ε = -1 ∨ ε = 1 ∧ (σ r ↔ σ p))
    (H : HasI (fun x => (RR ψ p v u x - RR ψ p u v x) * (RR ψ r v u x - RR ψ r u v x) + ε * ((RR ψ p u u x + RR ψ p v v x) * (RR ψ r u u x + RR ψ r v v x))) I) : I ≤ 0 := by
  obtain ⟨s, rfl⟩ := Fin.exists_succAbove_eq ne
  --> s : Fin (N + 1);  ne : p.succAbove s ≠ p;  he : ε = -1 ∨ ε = 1 ∧ (σ (p.succAbove s) ↔ σ p)
  --> H : HasI (fun x => (RR ψ p v u x - RR ψ p u v x) * (RR ψ (p.succAbove s) v u x - RR ψ (p.succAbove s) u v x) + ε * ((RR ψ p u u x + RR ψ p v v x) * (RR ψ (p.succAbove s) u u x + RR ψ (p.succAbove s) v v x))) I
  let c (u v : Space → ℝ) (x : Cf N) := ip v fun z => ip u fun y => ψ (ins p y (ins s z x))
  have sw {u v} (hu : L2 u) (hv : L2 v) (x) : c u v x = ip u fun y => ip v fun z => ψ (ins p y (ins s z x)) := by
    have T : TF fun y : Space × Space => ψ (ins p y.2 (ins s y.1 x)) := t.comp ((ins_sm p).comp (contDiff_snd.prodMk ((ins_sm s).comp (contDiff_fst.prodMk contDiff_const))))
      (fun x => (x (p.succAbove s), x p)) (by fun_prop) (by simp)
    have L : L2 fun y : Space × Space => v y.1 * u y.2 := .of ((hv.m.comp measurable_fst).mul (hu.m.comp measurable_snd)) ((hv.sq.prod hu.sq).congr (fun _ => mul_pow _ _ _) rfl)
    have K := L.ip ⟨T.c.measurable, T.c.memLp_of_hasCompactSupport T.cs⟩
    --> K : HasI (fun x_1 => v x_1.1 * u x_1.2 * ψ (ins p x_1.2 (ins s x_1.1 x))) (ip (fun y => v y.1 * u y.2) fun y => ψ (ins p y.2 (ins s y.1 x)))
    simp only [c, ip, ← integral_const_mul]
    --> ⊢ ∫ (x_1 : Space) (a : Space), v x_1 * (u a * ψ (ins p a (ins s x_1 x))) = ∫ (x_1 : Space) (a : Space), u x_1 * (v a * ψ (ins p x_1 (ins s a x)))
    refine Eq.trans ?_ ((K.left.2.trans K.right.2.symm).trans ?_) <;> simp only [mul_assoc, mul_left_comm (u _)]
  have up (y z w x) : ins (p.succAbove s) w (rem (p.succAbove s) (ins p y (ins s z x))) = ins p y (ins s w x) := by
    refine ins_ext (p.succAbove s) (by simp) fun j => ?_
    --> j : Fin (N + 1)
    --> ⊢ ins (p.succAbove s) w … ((p.succAbove s).succAbove j) = ins p y (ins s w x) ((p.succAbove s).succAbove j)
    rw [ins_above, rem]
    --> ⊢ ins p y (ins s z x) ((p.succAbove s).succAbove j) = ins p y (ins s w x) ((p.succAbove s).succAbove j)
    have := (p.succAbove s).succAbove_ne j
    --> this : (p.succAbove s).succAbove j ≠ p.succAbove s
    generalize (p.succAbove s).succAbove j = k at this
    --> k : Fin (N + 1 + 1);  this : k ≠ p.succAbove s  ⊢ ins p y (ins s z x) k = ins p y (ins s w x) k
    induction k using p.succAboveCases with
    --> this : p ≠ p.succAbove s  ⊢ ins p y (ins s z x) p = ins p y (ins s w x) p
    | x => simp
    --> k : Fin (N + 1);  this : p.succAbove k ≠ p.succAbove s
    --> ⊢ ins p y (ins s z x) (p.succAbove k) = ins p y (ins s w x) (p.succAbove k)
    | p k => induction k using s.succAboveCases with
      --> this : p.succAbove s ≠ p.succAbove s
      --> ⊢ ins p y (ins s z x) (p.succAbove s) = ins p y (ins s w x) (p.succAbove s)
      | x => exact (this rfl).elim
      --> k : Fin N;  this : p.succAbove (s.succAbove k) ≠ p.succAbove s
      --> ⊢ ins p y (ins s z x) (p.succAbove (s.succAbove k)) = ins p y (ins s w x) (p.succAbove (s.succAbove k))
      | p k => simp
  have O {u v u' v'} (hu : L2 u) (hv : L2 v) (hu' : L2 u') (hv' : L2 v') : ∃ J, HasI (fun x => RR ψ p u v x * RR ψ (p.succAbove s) u' v' x) J ∧ HasI (fun x => c v u' x * c u v' x) J := by
    have K := (RR_L2 t a p hu hv).ip (RR_L2 t a (p.succAbove s) hu' hv')
    --> K : HasI (fun x => RR ψ p u v x * RR ψ (p.succAbove s) u' v' x) (ip (RR ψ p u v) (RR ψ (p.succAbove s) u' v'))
    refine ⟨_, K, ((hasI_ins s).2 ((hasI_ins p).2 K).right).right.congr (fun x => ?_) rfl⟩
    --> x : Cf N
    --> ⊢ c v u' x * c u v' x = ∫ (x_1 : Space) (x_2 : Space), RR ψ p u v (ins p (x_2, ins s (x_1, x).1 (x_1, x).2).1 (x_2, ins s (x_1, x).1 (x_1, x).2).2) * RR ψ (p.succAbove s) u' v' (ins p (x_2, ins s (x_1, x).1 (x_1, x).2).1 (x_2, ins s (x_1, x).1 (x_1, x).2).2)
    rw [sw hu hv']; simp only [RR, up, ins_same, ins_above, rem_ins, c]
    --> ⊢ ((ip u' fun z => ip v fun y => ψ (ins p y (ins s z x))) * ip u fun y => ip v' fun z => ψ (ins p y (ins s z x))) = ∫ (x_1 : Space) (x_2 : Space), (u x_2 * ip v fun y => ψ (ins p y (ins s x_1 x))) * (u' x_1 * ip v' fun y => ψ (ins p x_2 (ins s y x)))
    rw [ip, ← integral_mul_const]; congr 1; ext z
    --> z : Space
    --> ⊢ ((u' z * …) * …) = ∫ (x_1 : Space), (u x_1 * ip v fun y => ψ (ins p y (ins s z x))) * (u' z * ip v' fun y => ψ (ins p x_1 (ins s y x)))
    rw [ip.eq_1 u, ← integral_const_mul]; congr 1; ext y; /-> y : Space  ⊢ … * (u y * …) = (u y * …) * (u' z * ip v' fun y_1 => ψ (ins p y (ins s y_1 x))) -/ ring
  obtain ⟨_, a1, b1⟩ := O hv hu hv hu; obtain ⟨_, a2, b2⟩ := O hv hu hu hv; obtain ⟨_, a3, b3⟩ := O hu hv hv hu; obtain ⟨_, a4, b4⟩ := O hu hv hu hv
  --> a1 : HasI (fun x => RR ψ p v u x * RR ψ (p.succAbove s) v u x) w✝³
  --> b1 : HasI (fun x => c u v x * c v u x) w✝³
  --> a2 : HasI (fun x => RR ψ p v u x * RR ψ (p.succAbove s) u v x) w✝²
  --> b2 : HasI (fun x => c u u x * c v v x) w✝²
  --> a3 : HasI (fun x => RR ψ p u v x * RR ψ (p.succAbove s) v u x) w✝¹
  --> b3 : HasI (fun x => c v v x * c u u x) w✝¹
  --> a4 : HasI (fun x => RR ψ p u v x * RR ψ (p.succAbove s) u v x) w✝
  --> b4 : HasI (fun x => c v u x * c u v x) w✝
  obtain ⟨_, a5, b5⟩ := O hu hu hu hu; obtain ⟨_, a6, b6⟩ := O hu hu hv hv; obtain ⟨_, a7, b7⟩ := O hv hv hu hu; obtain ⟨_, a8, b8⟩ := O hv hv hv hv
  --> a1 : HasI (fun x => RR ψ p v u x * RR ψ (p.succAbove s) v u x) w✝⁷
  --> b1 : HasI (fun x => c u v x * c v u x) w✝⁷
  --> a2 : HasI (fun x => RR ψ p v u x * RR ψ (p.succAbove s) u v x) w✝⁶
  --> b2 : HasI (fun x => c u u x * c v v x) w✝⁶
  --> a3 : HasI (fun x => RR ψ p u v x * RR ψ (p.succAbove s) v u x) w✝⁵
  --> b3 : HasI (fun x => c v v x * c u u x) w✝⁵
  --> a4 : HasI (fun x => RR ψ p u v x * RR ψ (p.succAbove s) u v x) w✝⁴
  --> b4 : HasI (fun x => c v u x * c u v x) w✝⁴
  --> a5 : HasI (fun x => RR ψ p u u x * RR ψ (p.succAbove s) u u x) w✝³
  --> b5 : HasI (fun x => c u u x * c u u x) w✝³
  --> a6 : HasI (fun x => RR ψ p u u x * RR ψ (p.succAbove s) v v x) w✝²
  --> b6 : HasI (fun x => c u v x * c u v x) w✝²
  --> a7 : HasI (fun x => RR ψ p v v x * RR ψ (p.succAbove s) u u x) w✝¹
  --> b7 : HasI (fun x => c v u x * c v u x) w✝¹
  --> a8 : HasI (fun x => RR ψ p v v x * RR ψ (p.succAbove s) v v x) w✝
  --> b8 : HasI (fun x => c v v x * c v v x) w✝
  rw [H.eq ((((a1.sub a2).sub a3).add a4).add ((((a5.add a6).add a7).add a8).cmul ε)) fun x => by ring]
  --> ⊢ w✝⁷ - w✝⁶ - w✝⁵ + w✝⁴ + ε * (w✝³ + w✝² + w✝¹ + w✝) ≤ 0
  refine ((((b1.sub b2).sub b3).add b4).add ((((b5.add b6).add b7).add b8).cmul ε)).le .zero fun x => ?_
  --> x : Cf N
  --> ⊢ c u v x * c v u x - c u u x * c v v x - c v v x * c u u x + c v u x * c u v x + ε * (c u u x * c u u x + c u v x * c u v x + c v u x * c v u x + c v v x * c v v x) ≤ 0
  rcases he with rfl | ⟨rfl, e⟩
  --> H : HasI (fun x => … + -1 * …) I  ⊢ … + -1 * … ≤ 0
  · linarith [sq_nonneg (c u v x - c v u x), sq_nonneg (c u u x + c v v x)]
  --> e : σ (p.succAbove s) ↔ σ p;  H : HasI (fun x => … + 1 * …) I
  --> ⊢ c u v x * c v u x - c u u x * c v v x - c v v x * c u u x + c v u x * c u v x + 1 * (c u u x * c u u x + c u v x * c u v x + c v u x * c v u x + c v v x * c v v x) ≤ 0
  have an {u v} (hu : L2 u) (hv : L2 v) : c u v x = -c v u x := by
    rw [sw hu hv]; simp only [c, ip, ← integral_neg, ← mul_neg]; congr 1; ext y; congr 2; ext z
    --> y z : Space  ⊢ v z * ψ (ins p y (ins s z x)) = v z * -ψ (ins p z (ins s y x))
    rw [← a _ _ ne e]; congr 2
    --> ⊢ ins p y (ins s z x) = ins p z (ins s y x) ∘ ⇑(Equiv.swap (p.succAbove s) p)
    refine ins_ext p (by simp) fun k => ?_
    --> k : Fin (N + 1)
    --> ⊢ ins p y (ins s z x) (p.succAbove k) = (ins p z (ins s y x) ∘ ⇑(Equiv.swap (p.succAbove s) p)) (p.succAbove k)
    induction k using s.succAboveCases with
    --> ⊢ ins p y (ins s z x) (p.succAbove s) = (ins p z (ins s y x) ∘ ⇑(Equiv.swap (p.succAbove s) p)) (p.succAbove s)
    | x => simp
    --> k : Fin N  ⊢ ins p y (ins s z x) (p.succAbove (s.succAbove k)) = … (p.succAbove (s.succAbove k))
    | p k => simp [Equiv.swap_apply_of_ne_of_ne]
  rw [an hu hv, show c u u x = 0 by linarith [an hu hu], show c v v x = 0 by linarith [an hv hv]]; /-> ⊢ -c v u x * c v u x - 0 * 0 - 0 * 0 + c v u x * -c v u x + 1 * (0 * 0 + -c v u x * -c v u x + c v u x * c v u x + 0 * 0) ≤ 0 -/ linarith
theorem dom_ex {F : Space → ℝ} (hu : L2 u) (hv : L2 v) (mF : Measurable F) (lF : LI fun y => F y ^ 2) (b : ℝ) :
    Dom (N := N + 1) (fun φ => ip u φ * ip (fun y => F y * v y) φ - ip v φ * ip (fun y => F y * u y) φ - (ip u u + ip v v) / 2 * (ip u φ ^ 2 + ip v φ ^ 2))
      fun x => (∑ j, F (x j) - b) ^ 2 / 2 := fun σ ψ t a => by
  --> ⊢ ∃ P m, (∀ (i : Fin (N + 1 + 1)), HasI (fun x => (fun φ => ip u φ * ip (fun y => F y * v y) φ - ip v φ * ip (fun y => F y * u y) φ - (ip u u + ip v v) / 2 * (ip u φ ^ 2 + ip v φ ^ 2)) fun y => ψ (ins i y x)) (P i)) ∧ HasI (fun x => (fun x => (∑ j, F (x j) - b) ^ 2 / 2) x * ψ x ^ 2) m ∧ ∑ i, P i ≤ m
  classical
  have LΦ : L2 fun x : Cf (N + 2) => (∑ j, F (x j) - b) * ψ x := by
    simp only [sub_mul, sum_mul]
    --> ⊢ L2 fun x => ∑ i, F (x i) * ψ x - b * ψ x
    exact (L2.sum _ fun j => .of ((mF.comp (measurable_pi_apply j)).mul t.c.measurable) ((t.mn (lF.coord j)).congr (fun _ => mul_pow _ _ _) rfl)).sub ((L2.of t.c.measurable t.nm).cmul b)
  obtain ⟨ε, e1, e2⟩ : ∃ ε : Fin (N + 2) → ℝ, (∀ p, ε p * ε p = 1) ∧ ∀ p r, ε p * ε r = -1 ∨ ε p * ε r = 1 ∧ (σ r ↔ σ p) :=
    ⟨fun p => if σ p then 1 else -1, fun p => by by_cases h : σ p <;> simp [h], fun p r => by by_cases h : σ p <;> by_cases k : σ r <;> simp [h, k]⟩
  have A := fun p => (RR_L2 t a p hv hu).sub (RR_L2 t a p hu hv)
  --> A : ∀ (p : Fin (N + 1 + 1)), L2 fun x => RR ψ p v u x - RR ψ p u v x
  have S := fun p => (RR_L2 t a p hu hu).add (RR_L2 t a p hv hv)
  --> S : ∀ (p : Fin (N + 1 + 1)), L2 fun x => RR ψ p u u x + RR ψ p v v x
  have ex {f : Cf (N + 2) → ℝ} {I} (h : HasI f I) : ∃ J, HasI f J := ⟨I, h⟩
  choose I hI using fun p r => ex (((A p).ip (A r)).add (((S p).ip (S r)).cmul (ε p * ε r)))
  --> I : Fin (N + 1 + 1) → Fin (N + 1 + 1) → ℝ
  --> hI : ∀ (p r : Fin (N + 1 + 1)), HasI (fun x => (RR ψ p v u x - RR ψ p u v x) * (RR ψ r v u x - RR ψ r u v x) + ε p * ε r * ((RR ψ p u u x + RR ψ p v v x) * (RR ψ r u u x + RR ψ r v v x))) (I p r)
  choose J hJ using fun p => ex ((A p).ip LΦ)
  --> J : Fin (N + 1 + 1) → ℝ
  --> hJ : ∀ (p : Fin (N + 1 + 1)), HasI (fun x => (RR ψ p v u x - RR ψ p u v x) * ((∑ j, F (x j) - b) * ψ x)) (J p)
  refine ⟨fun p => J p - I p p / 2, _, fun p => (((hasI_ins p).2 ((hJ p).sub ((hI p p).divc 2))).right).congr (fun x => ?_) rfl, (LΦ.sq.divc 2).congr (fun x => by ring) rfl, ?_⟩
  --> p : Fin (N + 1 + 1);  x : Cf (N + 1)  ⊢ (long)
  · simp only [RR, ins_same, rem_ins, e1, Fin.sum_univ_succAbove _ p, ins_above]
    have T := t.sl1 p x
    --> T : TF fun y => ψ (ins p y x)  ⊢ (long)
    have l1 := L2.of T.c.measurable T.nm
    --> l1 : L2 fun y => ψ (ins p y x)  ⊢ (long)
    have l2 : L2 fun y => F y * ψ (ins p y x) := .of (mF.mul l1.m) ((T.mn lF).congr (fun _ => mul_pow _ _ _) rfl)
    have e (u : Space → ℝ) : (ip (fun y => F y * u y) fun y => ψ (ins p y x)) = ip u fun y => F y * ψ (ins p y x) := by simp only [ip, mul_assoc, mul_left_comm (F _)]
    have k1 := hu.ip l1; have k2 := hv.ip l1
    --> k1 : HasI (fun x_1 => u x_1 * ψ (ins p x_1 x)) (ip u fun y => ψ (ins p y x))
    --> k2 : HasI (fun x_1 => v x_1 * ψ (ins p x_1 x)) (ip v fun y => ψ (ins p y x))  ⊢ (long)
    rw [e, e]
    generalize (ip u fun y => ψ (ins p y x)) = α, (ip v fun y => ψ (ins p y x)) = β at k1 k2 ⊢
    --> α β : ℝ;  k1 : HasI (fun x_1 => u x_1 * ψ (ins p x_1 x)) α
    --> k2 : HasI (fun x_1 => v x_1 * ψ (ins p x_1 x)) β
    --> ⊢ ((α * ip v fun y => F y * ψ (ins p y x)) - β * ip u fun y => F y * ψ (ins p y x)) - (ip u u + ip v v) / 2 * (α ^ 2 + β ^ 2) = ∫ (x_1 : Space), (v x_1 * α - u x_1 * β) * ((F x_1 + ∑ x_2, F (x x_2) - b) * ψ (ins p x_1 x)) - ((v x_1 * α - u x_1 * β) * (v x_1 * α - u x_1 * β) + 1 * ((u x_1 * α + v x_1 * β) * (u x_1 * α + v x_1 * β))) / 2
    exact (((((hv.ip l2).cmul α).sub ((hu.ip l2).cmul β)).add (((k2.cmul α).sub (k1.cmul β)).cmul (∑ j, F (x j) - b))).sub ((hu.sq.add hv.sq).cmul ((α ^ 2 + β ^ 2) / 2))).congr
      (fun y => by ring) (by ring) |>.2.symm
  --> ⊢ ∑ i, (fun p => J p - I p p / 2) i ≤ (ip (fun x => (∑ j, F (x j) - b) * ψ x) fun x => (∑ j, F (x j) - b) * ψ x) / 2
  have h1 := ((HasI.sum univ fun p _ => hJ p).sub ((HasI.sum univ fun p _ => HasI.sum univ fun r _ => hI p r).divc 2)).le (LΦ.sq.divc 2) fun x => by
    --> x : Cf (N + 2)
    --> ⊢ ∑ i, (RR ψ i v u x - RR ψ i u v x) * ((∑ j, F (x j) - b) * ψ x) - (∑ i, ∑ i_1, ((RR ψ i v u x - RR ψ i u v x) * (RR ψ i_1 v u x - RR ψ i_1 u v x) + ε i * ε i_1 * ((RR ψ i u u x + RR ψ i v v x) * (RR ψ i_1 u u x + RR ψ i_1 v v x)))) / 2 ≤ ((∑ j, F (x j) - b) * ψ x) ^ 2 / 2
    simp only [sum_add_distrib, mul_mul_mul_comm (ε _) (ε _), ← mul_sum, ← sum_mul]
    --> ⊢ (∑ i, (RR ψ i v u x - RR ψ i u v x)) * ((∑ j, F (x j) - b) * ψ x) - ((∑ i, (RR ψ i v u x - RR ψ i u v x)) * ∑ i, (RR ψ i v u x - RR ψ i u v x) + (∑ i, ε i * (RR ψ i u u x + RR ψ i v v x)) * ∑ i, ε i * (RR ψ i u u x + RR ψ i v v x)) / 2 ≤ ((∑ j, F (x j) - b) * ψ x) ^ 2 / 2
    linarith [sq_nonneg (∑ p, (RR ψ p v u x - RR ψ p u v x) - (∑ j, F (x j) - b) * ψ x), sq_nonneg (∑ p, ε p * (RR ψ p u u x + RR ψ p v v x))]
  --> h1 : ∑ i, J i - (∑ i, ∑ i_1, I i i_1) / 2 ≤ (ip (fun x => (∑ j, F (x j) - b) * ψ x) fun x => (∑ j, F (x j) - b) * ψ x) / 2
  have h2 : ∑ p, ∑ r, I p r ≤ ∑ p, I p p := sum_le_sum fun p _ => by
    --> p : Fin (N + 1 + 1);  x✝ : p ∈ univ  ⊢ ∑ r, I p r ≤ I p p
    rw [Fin.sum_univ_succAbove _ p]
    --> ⊢ I p p + ∑ i, I p (p.succAbove i) ≤ I p p
    exact add_le_of_nonpos_right (sum_nonpos fun s _ => RR_off t a hu hv (p.succAbove_ne s) (e2 _ _) (hI _ _))
  rw [sum_sub_distrib, ← sum_div]; /-> ⊢ ∑ x, J x - (∑ i, I i i) / 2 ≤ (ip (fun x => (∑ j, F (x j) - b) * ψ x) fun x => (∑ j, F (x j) - b) * ψ x) / 2 -/ linarith
end
end

section
variable {N : ℕ} {v : Space → ℝ} {E Z : ℝ}
def OX (w P : Space → ℝ) (M : Cf (N + 1) → ℝ) : Prop := LI P ∧ ∀ f : Space → ℝ, ContDiff ℝ (⊤:ℕ∞) f → (∀ y, f y ^ 2 = w y) →
  ∃ q, Dom q M ∧ ∀ φ, TF φ → 0 ≤ T1 (fun y => f y * φ y) + Mn P (fun y => f y * φ y) + q φ
lemma OX.sum {w P f : Space → ℝ} {M : Cf (N + 1) → ℝ} (h : OX w P M) (hf : ContDiff ℝ (⊤:ℕ∞) f) (e : ∀ y, f y ^ 2 = w y)
    {σ : Fin (N + 1) → Prop} {ψ} (t : TF ψ) (a : AS σ ψ) : ∃ m, HasI (fun x => M x * ψ x ^ 2) m ∧
    0 ≤ ∑ i, (Ti i (fun x => f (x i) * ψ x) + Mn (fun x => P (x i)) fun x => f (x i) * ψ x) + m := by
  obtain ⟨q, d, h4⟩ := h.2 f hf e
  --> q : (Space → ℝ) → ℝ;  d : Dom q M
  --> h4 : ∀ (φ : Space → ℝ), TF φ → 0 ≤ ((T1 fun y => f y * φ y) + Mn P fun y => f y * φ y) + q φ
  obtain ⟨p, m, p1, p2, p3⟩ := d σ ψ t a
  --> p : Fin (N + 1) → ℝ;  m : ℝ;  p1 : ∀ (i : Fin (N + 1)), HasI (fun x => q fun y => ψ (ins i y x)) (p i)
  --> p2 : HasI (fun x => M x * ψ x ^ 2) m;  p3 : ∑ i, p i ≤ m
  have h5 := sum_nonneg (s := univ) fun i _ => by
    --> i : ?m.181;  x✝ : i ∈ univ  ⊢ 0 ≤ ?m.180 i
    have T : TF fun x => f (x i) * ψ x := t.mul (by fun_prop)
    exact (((T.slT1 i).add (T.slM1 i (h.1.coord i))).add (p1 i)).nonneg fun x => by
      --> x : Cf N
      --> ⊢ 0 ≤ ((T1 fun y => f (ins i y x i) * ψ (ins i y x)) + Mn (fun y => P (ins i y x i)) fun y => f (ins i y x i) * ψ (ins i y x)) + q fun y => ψ (ins i y x)
      simpa only [ins_same] using h4 _ (t.sl1 i x)
  --> h5 : 0 ≤ ∑ i, (((Ti i fun x => f (x i) * ψ x) + Mn (fun x => P (x i)) fun x => f (x i) * ψ x) + p i)
  rw [sum_add_distrib] at h5
  --> h5 : 0 ≤ ∑ x, ((Ti x fun x_1 => f (x_1 x) * ψ x_1) + Mn (fun x_1 => P (x_1 x)) fun x_1 => f (x_1 x) * ψ x_1) + ∑ x, p x
  exact ⟨m, p2, by linarith⟩
theorem certE' {P : Space → ℝ} {M : Cf (N + 1) → ℝ} (h : OX (fun _ => 1) P M) (hv : LI v) (σ : Fin (N + 1) → Prop)
    (H : ∀ x : Cf (N + 1), (∀ i j, i ≠ j → x i ≠ x j) → ∑ i, P (x i) + M x + E ≤ pot v x) : LB σ v E := by
  intro ψ t a
  --> ψ : Cf (N + 1) → ℝ;  t : TF ψ;  a : AS σ ψ  ⊢ E * Nm ψ ≤ QQ v ψ
  obtain ⟨m, hm, h1⟩ := h.sum (f := fun _ => 1) contDiff_const (by simp) t a
  --> m : ℝ;  hm : HasI (fun x => M x * ψ x ^ 2) m
  --> h1 : 0 ≤ ∑ i, ((Ti i fun x => 1 * ψ x) + Mn (fun x => P (x i)) fun x => 1 * ψ x) + m
  simp only [one_mul, sum_add_distrib] at h1
  --> h1 : 0 ≤ ((∑ x, Ti x fun x => ψ x) + ∑ x, Mn (fun x_1 => P (x_1 x)) fun x => ψ x) + m
  have h2 := (((HasI.sum univ fun i _ => t.mn (h.1.coord i)).add (t.nm.cmul E)).add hm).le_ae (t.mn hv.pot)
    (ae_inj.mono fun x hx => by rw [← sum_mul]; /-> x : Cf (N + 1);  hx : ∀ (i j : Fin (N + 1)), i ≠ j → x i ≠ x j  ⊢ (∑ i, P (x i)) * ψ x ^ 2 + E * ψ x ^ 2 + M x * ψ x ^ 2 ≤ pot v x * ψ x ^ 2 -/ linear_combination ψ x ^ 2 * H x hx)
  --> h2 : ∑ i, Mn (fun x => P (x i)) ψ + E * Nm ψ + m ≤ Mn (pot v) ψ
  unfold QQ TT; linarith
theorem certK' {w P U θ : Space → ℝ} {M : Cf (N + 1) → ℝ} {C} (h : OX w P M) (hv : LI v) (σ : Fin (N + 1) → Prop)
    (hw : ContDiff ℝ (⊤:ℕ∞) w) (w0 : ∀ y, 0 < w y) (hU : LI U) (hθ : Measurable θ) (θ0 : ∀ y, 0 ≤ θ y ∧ θ y ≤ 1)
    (l1 : ∀ i : Fin (N + 1), LB (σ ∘ i.succAbove) v E)
    (l2 : ∀ i : Fin (N + 1), LB (σ ∘ i.succAbove) (fun y => v y + U y) (E + C))
    (H : ∀ᵐ x : Cf (N + 1), M x + ∑ i, (w (x i) * P (x i) + g1 w (x i) / (8 * w (x i))) ≤
      ∑ i, w (x i) * (v (x i) + rep i x + θ (x i) * (C - ∑ j, U (x (i.succAbove j))))) : LB σ v E := …  -- left out, as it's much like another proof

end

section
open Numerics Real
def Rn (n : ℕ) : Space := !₂[0, 0, nz n]
def VV (y : Space) : ℝ := ∑ n ∈ range 4, nq n * (1 / ‖y - Rn n‖)
def V2 (y : Space) : ℝ := ∑ n ∈ range 4, nq n * (1 / ‖y - Rn n‖ ^ 2)
def vZ (Z : ℝ) (y : Space) : ℝ := -(Z * VV y)
lemma nq_pos (n) : 0 < nq n := by unfold nq; /-> ⊢ 0 < if n = 0 then 4 / 9 else if n = 1 then 3 / 9 else 1 / 9 -/ split_ifs <;> norm_num
lemma nq_sum (c : ℝ) : ∑ n ∈ range 4, nq n * c = c := by simp [sum_range_succ, nq]; /-> ⊢ 4 / 9 * c + 3 / 9 * c + 9⁻¹ * c + 9⁻¹ * c = c -/ ring
lemma nq_le {f g : ℕ → ℝ} (h : ∀ n, f n ≤ g n) : ∑ n ∈ range 4, nq n * f n ≤ ∑ n ∈ range 4, nq n * g n :=
  sum_le_sum fun n _ => mul_le_mul_of_nonneg_left (h n) (nq_pos n).le
lemma Rn_sq (y : Space) (n) : ‖y - Rn n‖ ^ 2 = y 0 ^ 2 + y 1 ^ 2 + (y 2 - nz n) ^ 2 := by simp [nsq, Rn]
lemma Rn_le (n) : ‖Rn n‖ ≤ 6 := by
  refine le_of_sq_le_sq ?_ (by norm_num)
  --> ⊢ ‖Rn n‖ ^ 2 ≤ 6 ^ 2
  simp only [nsq, Rn, nz]; /-> ⊢ ![0, 0, if n = 0 then 2.266 else if n = 1 then -2.683 else if n = 2 then -5.932 else 4.916] 0 ^ 2 + ![0, 0, if n = 0 then 2.266 else if n = 1 then -2.683 else if n = 2 then -5.932 else 4.916] 1 ^ 2 + ![0, 0, if n = 0 then 2.266 else if n = 1 then -2.683 else if n = 2 then -5.932 else 4.916] 2 ^ 2 ≤ 6 ^ 2 -/ split_ifs <;> simp <;> norm_num
lemma VV_nn (y) : 0 ≤ VV y := sum_nonneg fun n _ => mul_nonneg (nq_pos n).le (by positivity)
@[fun_prop] lemma LI_VV : LI VV := LI.sum _ fun n => (LI_inv.shift _).cmul continuous_const
@[fun_prop] lemma LI_V2 : LI V2 := LI.sum _ fun n => ((LI_invpow 2 (by simp)).shift _).cmul continuous_const
@[fun_prop] lemma LI_vZ (Z) : LI (vZ Z) := (LI_VV.cmul continuous_const).neg
lemma V2_le {φ : Space → ℝ} (t : TF φ) : Mn V2 φ ≤ 8 * T1 φ := by
  rw [(t.mn LI_V2).eq (HasI.sum (range 4) fun n _ => (t.mn ((LI_invpow 2 (by simp)).shift (Rn n))).cmul (nq n))
    fun y => by simp only [V2, sum_mul, mul_assoc]]
  --> ⊢ ∑ i ∈ range 4, nq i * Mn (fun y => 1 / ‖y - Rn i‖ ^ 2) φ ≤ 8 * T1 φ
  exact (nq_le fun n => hardy t _).trans (nq_sum _).le
lemma amg {e : ℝ} (h : 0 < e) (r : ℝ) : 1 / r ≤ 1 / (4 * e) + e * (1 / r ^ 2) := by
  rw [← one_div_pow]; generalize 1 / r = x
  --> x : ℝ  ⊢ x ≤ 1 / (4 * e) + e * x ^ 2
  have : 0 ≤ (2 * e * x - 1) ^ 2 / (4 * e) := by positivity
  rw [← sub_nonneg]; convert this using 1; field_simp; /-> ⊢ 1 + 4 * e ^ 2 * x ^ 2 - 4 * e * x = (e * x * 2 - 1) ^ 2 -/ ring
lemma VV_lo {y : Space} (h : 6 < ‖y‖) : 1 / (‖y‖ + 6) ≤ VV y :=
  (nq_sum _).ge.trans <| nq_le fun n => one_div_le_one_div_of_le
    (by linarith [norm_sub_norm_le y (Rn n), Rn_le n]) (by linarith [norm_sub_le y (Rn n), Rn_le n])
lemma tail {Z : ℝ} (h : 0 < Z) : Tail (vZ Z) Z where
  li := LI_vZ Z
  z := h.le
  up y hy := by rw [vZ, div_eq_mul_one_div]; have := VV_lo hy; /-> this : 1 / (‖y‖ + 6) ≤ VV y  ⊢ -(Z * VV y) ≤ -(Z * (1 / (‖y‖ + 6))) -/ gcongr
  lo y hy := by
    --> ⊢ -(Z / (‖y‖ - 6)) ≤ vZ Z y
    have : VV y ≤ 1 / (‖y‖ - 6) := (nq_le fun n => one_div_le_one_div_of_le (by linarith)
      (by linarith [norm_sub_norm_le y (Rn n), Rn_le n])).trans (nq_sum _).le
    rw [vZ, div_eq_mul_one_div]; /-> ⊢ -(Z * (1 / (‖y‖ - 6))) ≤ -(Z * VV y) -/ gcongr
  bd := ⟨Z * (1 / (4 * (1 / (8 * Z)))), fun φ t => by
    --> ⊢ 0 ≤ T1 φ + Mn (fun y => vZ Z y + Z * (1 / (4 * (1 / (8 * Z))))) φ
    have e0 : 0 < 1 / (8 * Z) := by positivity
    have e1 : Z * (1 / (8 * Z)) = 1 / 8 := by field_simp
    generalize 1 / (8 * Z) = e at *
    --> e : ℝ;  e0 : 0 < e;  e1 : Z * e = 1 / 8  ⊢ 0 ≤ T1 φ + Mn (fun y => vZ Z y + Z * (1 / (4 * e))) φ
    have := ((t.mn LI_V2).cmul (-(Z * e))).le (t.mn ((LI_vZ Z).add (.const (Z * (1 / (4 * e)))))) fun y => by
      --> y : Space  ⊢ -(Z * e) * (V2 y * φ y ^ 2) ≤ (vZ Z y + Z * (1 / (4 * e))) * φ y ^ 2
      have : VV y ≤ 1 / (4 * e) + e * V2 y := (nq_le fun n => amg e0 _).trans (by
        --> ⊢ ∑ n ∈ range 4, nq n * (1 / (4 * e) + e * (1 / ‖y - Rn n‖ ^ 2)) ≤ 1 / (4 * e) + e * V2 y
        simp only [mul_add, sum_add_distrib, nq_sum, V2, mul_sum, mul_left_comm e, le_refl])
      rw [← mul_assoc, vZ]; gcongr; /-> ⊢ -(Z * e) * V2 y ≤ -(Z * VV y) + Z * (1 / (4 * e)) -/ nlinarith
    --> this : -(Z * e) * Mn V2 φ ≤ Mn (fun x => vZ Z x + Z * (1 / (4 * e))) φ
    rw [e1] at this; /-> this : -(1 / 8) * Mn V2 φ ≤ Mn (fun x => vZ Z x + Z * (1 / (4 * e))) φ -/ linarith [V2_le t]⟩

section
variable {X Y : Type*} [MeasureSpace X] [MeasureSpace Y] {f : X → ℝ} {a : ℝ}
lemma HasI.mp (h : HasI f a) {T : Y → X} (m : MeasurePreserving T) : HasI (fun y => f (T y)) a := by
  refine ⟨m.integrable_comp_of_integrable h.1, ?_⟩
  rw [← h.2, ← m.map_eq, integral_map m.aemeasurable (m.map_eq ▸ h.1.1)]
lemma HasI.pi [SigmaFinite (volume : Measure X)] {N : ℕ} {f : Fin N → X → ℝ} {a : Fin N → ℝ}
    (h : ∀ i, HasI (f i) (a i)) : HasI (fun x : Fin N → X => ∏ i, f i (x i)) (∏ i, a i) :=
  ⟨Integrable.fintype_prod fun i => (h i).1, by
    rw [integral_fintype_prod_volume_eq_prod]; exact prod_congr rfl fun i _ => (h i).2⟩
lemma HasI.bil {s : Finset ℕ} (c d : ℕ → ℝ) (W : X → ℝ) (f g : ℕ → X → ℝ) {I : ℕ → ℕ → ℝ}
    (h : ∀ a ∈ s, ∀ b ∈ s, HasI (fun x => W x * (f a x * g b x)) (I a b)) :
    HasI (fun x => W x * ((∑ a ∈ s, c a * f a x) * ∑ b ∈ s, d b * g b x)) (∑ a ∈ s, c a * ∑ b ∈ s, d b * I a b) :=
  (HasI.sum s fun a ha => (HasI.sum s fun b hb => (h a ha b hb).cmul (d b)).cmul (c a)).congr (fun x => by
    --> ⊢ W x * ((∑ a ∈ s, c a * f a x) * ∑ b ∈ s, d b * g b x) = ∑ i ∈ s, c i * ∑ i_1 ∈ s, d i_1 * (W x * (f i x * g i_1 x))
    rw [sum_mul_sum]; simp only [mul_sum]; exact sum_congr rfl fun _ _ => sum_congr rfl fun _ _ => by ring) rfl
lemma HasI.bi1 {s : Finset ℕ} (c d : ℕ → ℝ) (f g : ℕ → X → ℝ) {I : ℕ → ℕ → ℝ}
    (h : ∀ a ∈ s, ∀ b ∈ s, HasI (fun x => f a x * g b x) (I a b)) :
    HasI (fun x => (∑ a ∈ s, c a * f a x) * ∑ b ∈ s, d b * g b x) (∑ a ∈ s, c a * ∑ b ∈ s, d b * I a b) := by
  simpa only [one_mul] using HasI.bil c d (fun _ => 1) f g (by simpa only [one_mul] using h)
lemma tonelli [SFinite (volume : Measure Y)] {μ : Measure X} {F : X × Y → ℝ} (m : Measurable F) (p : ∀ x, 0 ≤ F x)
    (h : ∀ x, HasI (fun y => F (x, y)) (f x)) (k : Integrable f μ) : Integrable F (μ.prod volume) :=
  (integrable_prod_iff m.aestronglyMeasurable).2 ⟨.of_forall fun x => (h x).1, by
    --> ⊢ Integrable (fun x => ∫ (y : Y), ‖F (x, y)‖) μ
    simpa only [norm_of_nonneg (p _), (h _).2] using k⟩
end
lemma hasI_sp {f : Fin 3 → ℝ → ℝ} {a : Fin 3 → ℝ} (h : ∀ i, HasI (f i) (a i)) :
    HasI (fun y : Space => ∏ i, f i (y i)) (∏ i, a i) := (HasI.pi h).mp (PiLp.volume_preserving_ofLp _)

def Ga (p : ℝ) (c y : Space) : ℝ := exp (-p * ‖y - c‖ ^ 2)
def ctr (p q : ℝ) (a b : Space) : Space := (p + q)⁻¹ • (p • a + q • b)
variable {p q : ℝ}
lemma Ga_mul (h : 0 < p + q) (a b y) : Ga p a y * Ga q b y = exp (-gm p q * ‖a - b‖ ^ 2) * Ga (p + q) (ctr p q a b) y := by
  simp only [Ga, ← exp_add, nsq, ctr, gm, PiLp.sub_apply, PiLp.smul_apply, PiLp.add_apply, smul_eq_mul]
  congr 1; field_simp; ring
lemma mom1 (h : 0 < p) (P A B C : ℝ) :
    HasI (fun t => (A + B * (t - P) + C * (t - P) ^ 2) * exp (-p * (t - P) ^ 2)) ((A + C / (2 * p)) * √(π / p)) := …  -- left out, as it's proved elsewhere
lemma mom3 (h : 0 < p) (P : Space) (k : Fin 3) (A B C : ℝ) :
    HasI (fun y : Space => (A + B * (y k - P k) + C * (y k - P k) ^ 2) * Ga p P y) ((A + C / (2 * p)) * √(π / p) ^ 3) := by
  refine (hasI_sp fun i => mom1 h (P i) (if i = k then A else 1) (if i = k then B else 0) (if i = k then C else 0)).congr (fun y => ?_) ?_
  · rw [prod_mul_distrib, prod_eq_single k (by simp +contextual) (by simp), ← exp_sum, ← mul_sum, Fin.sum_univ_three]
    simp [Ga, nsq]
  · rw [prod_mul_distrib, prod_eq_single k (by simp +contextual) (by simp)]; simp
lemma Ga_S (h : 0 < p + q) (a b) : HasI (fun y => Ga p a y * Ga q b y) (exp (-gm p q * ‖a - b‖ ^ 2) * √(π / (p + q)) ^ 3) :=
  ((mom3 h (ctr p q a b) 0 1 0 0).cmul (exp (-gm p q * ‖a - b‖ ^ 2))).congr (fun y => by rw [Ga_mul h]; ring) (by ring)
lemma Ga_V (h : 0 < p) (P R) : HasI (fun y => 1 / ‖y - R‖ * Ga p P y) (gcl p (‖P - R‖ ^ 2)) := by
  have S := fun t : ℝ => Ga_S (p := p) (q := t ^ 2) (by positivity) P R
  --> S : ∀ (t : ℝ), HasI (fun y => Ga p P y * Ga (t ^ 2) R y) (rexp (-gm p (t ^ 2) * ‖P - R‖ ^ 2) * √(π / (p + t ^ 2)) ^ 3)
  generalize ‖P - R‖ ^ 2 = d at *
  --> d : ℝ
  --> S : ∀ (t : ℝ), HasI (fun y => Ga p P y * Ga (t ^ 2) R y) (rexp (-gm p (t ^ 2) * d) * √(π / (p + t ^ 2)) ^ 3)
  --> ⊢ HasI (fun y => 1 / ‖y - R‖ * Ga p P y) (gcl p d)
  let B := fun s => √π ^ 3 / p * ∫ u in (0:ℝ)..s, exp (-(p * d) * u ^ 2)
  have dB : ∀ s, HasDerivAt B (√π ^ 3 / p * exp (-(p * d) * s ^ 2)) s := fun s =>
    (Continuous.integral_hasStrictDerivAt (f := fun u => exp (-(p * d) * u ^ 2)) (by fun_prop) 0 s).hasDerivAt.const_mul _
  have D : ∀ t ∈ Set.Ici (0:ℝ), HasDerivAt (fun t => B (t / √(p + t ^ 2))) (exp (-gm p (t ^ 2) * d) * √(π / (p + t ^ 2)) ^ 3) t := fun t _ => by
    --> t : ℝ;  x✝ : t ∈ Set.Ici 0
    --> ⊢ HasDerivAt (fun t => B (t / √(p + t ^ 2))) (rexp (-gm p (t ^ 2) * d) * √(π / (p + t ^ 2)) ^ 3) t
    have i := hasDerivAt_id' t
    --> i : HasDerivAt (fun x => x) 1 t
    have p1 : 0 < p + t ^ 2 := by positivity
    have p2 := sqrt_pos.2 p1
    --> p2 : 0 < √(p + t ^ 2)
    refine ((dB _).comp t (i.fun_div (((i.fun_pow 2).const_add p).sqrt p1.ne') p2.ne')).congr_deriv ?_
    --> ⊢ √π ^ 3 / p * rexp (-(p * d) * (t / √(p + t ^ 2)) ^ 2) * ((1 * √(p + t ^ 2) - t * (↑2 * t ^ (2 - 1) * 1 / (2 * √(p + t ^ 2)))) / √(p + t ^ 2) ^ 2) = rexp (-gm p (t ^ 2) * d) * √(π / (p + t ^ 2)) ^ 3
    have e := sq_sqrt p1.le
    --> e : √(p + t ^ 2) ^ 2 = p + t ^ 2
    rw [show -(p * d) * (t / √(p + t ^ 2)) ^ 2 = -gm p (t ^ 2) * d by rw [div_pow, e, gm]; ring, sqrt_div pi_pos.le]
    --> ⊢ √π ^ 3 / p * rexp (-gm p (t ^ 2) * d) * … = rexp (-gm p (t ^ 2) * d) * (√π / √(p + t ^ 2)) ^ 3
    generalize √(p + t ^ 2) = s at *
    --> s : ℝ;  p2 : 0 < s;  e : s ^ 2 = p + t ^ 2
    --> ⊢ … * ((1 * s - t * (↑2 * t ^ (2 - 1) * 1 / (2 * s))) / s ^ 2) = rexp (-gm p (t ^ 2) * d) * (√π / s) ^ 3
    simp; field_simp; /-> ⊢ s ^ 2 - t ^ 2 = p -/ linarith
  have L : Tendsto (fun t => t / √(p + t ^ 2)) atTop (𝓝 1) := by
    have := ((((tendsto_inv_atTop_zero (𝕜 := ℝ)).pow 2).const_mul p).add_const 1).sqrt.inv₀ (by simp)
    --> this : Tendsto (fun x => (√(p * x⁻¹ ^ 2 + 1))⁻¹) atTop (𝓝 (√(p * 0 ^ 2 + 1))⁻¹)
    simp only [ne_eq, OfNat.ofNat_ne_zero, not_false_eq_true, zero_pow, mul_zero, zero_add, sqrt_one, inv_one] at this
    --> this : Tendsto (fun x => (√(p * x⁻¹ ^ 2 + 1))⁻¹) atTop (𝓝 1)
    refine this.congr' ((eventually_gt_atTop 0).mono fun t ht => ?_)
    --> t : ℝ;  ht : 0 < t  ⊢ (√(p * t⁻¹ ^ 2 + 1))⁻¹ = (fun t => t / √(p + t ^ 2)) t
    dsimp only
    --> ⊢ (√(p * t⁻¹ ^ 2 + 1))⁻¹ = t / √(p + t ^ 2)
    rw [show p * t⁻¹ ^ 2 + 1 = (p + t ^ 2) / t ^ 2 by field_simp, sqrt_div (by positivity), sqrt_sq ht.le, inv_div]
  have L2 := (dB 1).continuousAt.tendsto.comp L
  --> L2 : Tendsto (B ∘ fun t => t / √(p + t ^ 2)) atTop (𝓝 (B 1))
  have I := tonelli (F := fun x : ℝ × Space => Ga p P x.2 * Ga (x.1 ^ 2) R x.2) (by unfold Ga; /-> ⊢ Measurable fun x => rexp (-p * ‖x.2 - P‖ ^ 2) * rexp (-x.1 ^ 2 * ‖x.2 - R‖ ^ 2) -/ fun_prop)
    (fun x => by unfold Ga; positivity) S (integrableOn_Ioi_deriv_of_nonneg' D (fun _ _ => by positivity) L2)
  --> I : Integrable (fun x => Ga p P x.2 * Ga (x.1 ^ 2) R x.2) ((volume.restrict (Set.Ioi 0)).prod volume)
  have J : HasI _ _ := ⟨I.integral_prod_right, (integral_prod_symm _ I).symm.trans (integral_prod _ I)⟩
  --> J : HasI (fun y => ∫ (x : ℝ) in Set.Ioi 0, Ga p P (x, y).2 * Ga ((x, y).1 ^ 2) R (x, y).2) (∫ (x : ℝ) in Set.Ioi 0, ∫ (y : Space), Ga p P (x, y).2 * Ga ((x, y).1 ^ 2) R (x, y).2)
  simp only [(S _).2] at J
  --> J : HasI (fun y => ∫ (x : ℝ) in Set.Ioi 0, Ga p P y * Ga (x ^ 2) R y) (∫ (x : ℝ) in Set.Ioi 0, rexp (-gm p (x ^ 2) * d) * √(π / (p + x ^ 2)) ^ 3)
  rw [integral_Ioi_of_hasDerivAt_of_nonneg' D (fun _ _ => by positivity) L2] at J
  --> J : HasI (fun y => ∫ (x : ℝ) in Set.Ioi 0, Ga p P y * Ga (x ^ 2) R y) (B 1 - B (0 / √(p + 0 ^ 2)))
  have p2 := sqrt_pos.2 pi_pos
  --> p2 : 0 < √π
  refine (J.cmul (2 / √π)).congr (fun y => ?_) ?_
  --> y : Space  ⊢ 1 / ‖y - R‖ * Ga p P y = 2 / √π * ∫ (x : ℝ) in Set.Ioi 0, Ga p P y * Ga (x ^ 2) R y
  · have : ∀ t : ℝ, Ga (t ^ 2) R y = exp (-‖y - R‖ ^ 2 * t ^ 2) := fun t => by rw [Ga]; congr 1; /-> t : ℝ  ⊢ -t ^ 2 * ‖y - R‖ ^ 2 = -‖y - R‖ ^ 2 * t ^ 2 -/ ring
    simp only [integral_const_mul, this, integral_gaussian_Ioi, sqrt_div pi_pos.le, sqrt_sq (norm_nonneg _)]
    --> ⊢ 1 / ‖y - R‖ * Ga p P y = 2 / √π * (Ga p P y * (√π / ‖y - R‖ / 2))
    field_simp
  --> ⊢ gcl p d = 2 / √π * (B 1 - B (0 / √(p + 0 ^ 2)))
  · simp [B, gcl, boys]; rw [pow_succ, sq_sqrt pi_pos.le]; /-> ⊢ 2 * π / p * ∫ (t : ℝ) in 0..1, rexp (-(p * d * t ^ 2)) = 2 / √π * (π * √π / p * ∫ (t : ℝ) in 0..1, rexp (-(p * d * t ^ 2))) -/ field_simp
lemma Ga_G (h : 0 < p) (k : 0 < q) (P Q) :
    HasI (fun x : Space × Space => 1 / ‖x.1 - x.2‖ * (Ga p P x.1 * Ga q Q x.2)) (gee p q (‖P - Q‖ ^ 2)) := by
  have V := (Ga_V (p := gm p q) (by unfold gm; positivity) (P - Q) 0).cmul (√(π / (p + q)) ^ 3)
  --> V : HasI (fun x => √(π / (p + q)) ^ 3 * (1 / ‖x - 0‖ * Ga (gm p q) (P - Q) x)) (√(π / (p + q)) ^ 3 * gcl (gm p q) (‖P - Q - 0‖ ^ 2))
  simp only [sub_zero] at V
  --> V : HasI (fun x => √(π / (p + q)) ^ 3 * (1 / ‖x‖ * Ga (gm p q) (P - Q) x)) (√(π / (p + q)) ^ 3 * gcl (gm p q) (‖P - Q‖ ^ 2))
  have S : ∀ u, HasI (fun y => 1 / ‖u‖ * (Ga p (P - u) y * Ga q Q y)) (√(π / (p + q)) ^ 3 * (1 / ‖u‖ * Ga (gm p q) (P - Q) u)) :=
    fun u => ((Ga_S (add_pos h k) (P - u) Q).cmul (1 / ‖u‖)).congr (fun _ => rfl) (by
      --> u : Space
      --> ⊢ √(π / (p + q)) ^ 3 * (1 / ‖u‖ * Ga (gm p q) (P - Q) u) = 1 / ‖u‖ * (rexp (-gm p q * ‖P - u - Q‖ ^ 2) * √(π / (p + q)) ^ 3)
      rw [Ga, norm_sub_rev u, sub_right_comm]; /-> ⊢ √(π / (p + q)) ^ 3 * (1 / ‖u‖ * rexp (-gm p q * ‖P - u - Q‖ ^ 2)) = … -/ ring)
  have I := tonelli (F := fun x : Space × Space => 1 / ‖x.1‖ * (Ga p (P - x.1) x.2 * Ga q Q x.2)) (by unfold Ga; /-> ⊢ Measurable fun x => 1 / ‖x.1‖ * (rexp (-p * ‖x.2 - (P - x.1)‖ ^ 2) * rexp (-q * ‖x.2 - Q‖ ^ 2)) -/ fun_prop)
    (fun x => by unfold Ga; positivity) S V.1
  --> I : Integrable (fun x => 1 / ‖x.1‖ * (Ga p (P - x.1) x.2 * Ga q Q x.2)) (volume.prod volume)
  have J : HasI (fun x : Space × Space => 1 / ‖x.1‖ * (Ga p (P - x.1) x.2 * Ga q Q x.2)) _ := ⟨I, integral_prod _ I⟩
  --> J : HasI (fun x => 1 / ‖x.1‖ * (Ga p (P - x.1) x.2 * Ga q Q x.2)) (∫ (x : Space) (y : Space), 1 / ‖(x, y).1‖ * (Ga p (P - (x, y).1) (x, y).2 * Ga q Q (x, y).2))
  simp only [(S _).2, V.2] at J
  --> J : HasI … (√(π / (p + q)) ^ 3 * gcl (gm p q) (‖P - Q‖ ^ 2))
  exact (J.mp (measurePreserving_sub_prod volume volume)).congr (fun x => by
    --> x : Space × Space
    --> ⊢ … = 1 / ‖(x.1 - x.2, x.2).1‖ * (Ga p (P - (x.1 - x.2, x.2).1) (x.1 - x.2, x.2).2 * Ga q Q (x.1 - x.2, x.2).2)
    simp only [Ga]; rw [show x.2 - (P - (x.1 - x.2)) = x.1 - P by abel]) rfl

variable {N : ℕ}
lemma LB.trial {σ : Fin N → Prop} {v E} (h : LB σ v E) (hv : LI v) {Ψ : Cf N → ℝ} (s : ContDiff ℝ (⊤:ℕ∞) Ψ) (a : AS σ Ψ) {S T W}
    (hS : HasI (fun x => Ψ x ^ 2) S) (hT : HasI (kin Ψ) T) (hW : HasI (fun x => pot v x * Ψ x ^ 2) W) : E * S ≤ T + W := by
  obtain ⟨F, t, sy, on, -⟩ := exists_cut N
  --> F : Cf N → ℝ;  t : TF F;  sy : ∀ («π» : Equiv.Perm (Fin N)) (x : Fin N → Space), F (x ∘ ⇑«π») = F x
  --> on : ∀ (x : Cf N), (∀ (j : Fin N), ‖x j‖ ≤ 1 / 2) → F x = 1
  obtain ⟨C, hC⟩ := kin_bdd t
  --> C : ℝ;  hC : ∀ (x : Cf N), kin F x ≤ C
  obtain ⟨B, hB⟩ := (t.mul t.sm).cs.exists_bound_of_continuous (t.mul t.sm).c
  --> B : ℝ;  hB : ∀ (x : Cf N), ‖F x * F x‖ ≤ B
  simp only [← sq] at hB
  --> hB : ∀ (x : Cf N), ‖F x ^ 2‖ ≤ B
  have Fc := t.c
  --> Fc : Continuous F
  have key : ∀ {g : Cf N → ℝ} {b}, HasI g b → ∃ I : ℝ → ℝ, Continuous I ∧ I 0 = b ∧ ∀ c : ℝ, HasI (fun x => F (c • x) ^ 2 * g x) (I c) := fun {g b} k => by
    --> g : Cf N → ℝ;  b : ℝ;  k : HasI g b
    --> ⊢ ∃ I, Continuous I ∧ I 0 = b ∧ ∀ (c : ℝ), HasI (fun x => F (c • x) ^ 2 * g x) (I c)
    have i : ∀ c : ℝ, Integrable fun x => F (c • x) ^ 2 * g x := fun c =>
      k.1.bdd_mul (Continuous.aestronglyMeasurable (by fun_prop)) (.of_forall fun x => hB _)
    exact ⟨_, continuous_of_dominated (fun c => (i c).1) (fun c => .of_forall fun x => by
      --> c : ℝ;  x : Cf N  ⊢ ‖F (c • x) ^ 2 * g x‖ ≤ B * ‖g x‖
      rw [norm_mul]; exact mul_le_mul_of_nonneg_right (hB _) (norm_nonneg _)) (k.1.norm.const_mul B) (.of_forall fun x => by fun_prop),
      by simp [on 0 (by simp), k.2], fun c => ⟨i c, rfl⟩⟩
  obtain ⟨I1, c1, e1, h1⟩ := key hS
  --> I1 : ℝ → ℝ;  c1 : Continuous I1;  e1 : I1 0 = S
  --> h1 : ∀ (c : ℝ), HasI (fun x => F (c • x) ^ 2 * Ψ x ^ 2) (I1 c)
  obtain ⟨I2, c2, e2, h2⟩ := key hT
  --> I2 : ℝ → ℝ;  c2 : Continuous I2;  e2 : I2 0 = T
  --> h2 : ∀ (c : ℝ), HasI (fun x => F (c • x) ^ 2 * kin Ψ x) (I2 c)
  obtain ⟨I3, c3, e3, h3⟩ := key hW
  --> I3 : ℝ → ℝ;  c3 : Continuous I3;  e3 : I3 0 = W
  --> h3 : ∀ (c : ℝ), HasI (fun x => F (c • x) ^ 2 * (pot v x * Ψ x ^ 2)) (I3 c)
  have : closure (Set.Ioi (0:ℝ)) ⊆ {c | E * I1 c ≤ (1 + c) * I2 c + (c + c ^ 2) * C * S + I3 c} :=
    closure_minimal (fun c (hc : 0 < c) => by
      --> c : ℝ;  hc : 0 < c  ⊢ c ∈ {c | E * I1 c ≤ (1 + c) * I2 c + (c + c ^ 2) * C * S + I3 c}
      have t1 : TF fun x : Cf N => F (c • x) := t.comp (by fun_prop) (fun x => c⁻¹ • x) (by fun_prop) fun x => by simp [hc.ne']
      have t2 := t1.mul s
      --> t2 : TF fun x => Ψ x * F (c • x)
      have := h _ t2 fun i j k l x => by
        --> i j : Fin N;  k : i ≠ j;  l : σ i ↔ σ j;  x : Fin N → Space
        --> ⊢ Ψ (x ∘ ⇑(Equiv.swap i j)) * F (c • x ∘ ⇑(Equiv.swap i j)) = -(Ψ x * F (c • x))
        show _ * F ((c • x) ∘ Equiv.swap i j) = _
        --> ⊢ Ψ (x ∘ ⇑(Equiv.swap i j)) * F ((c • x) ∘ ⇑(Equiv.swap i j)) = -(Ψ x * F (c • x))
        rw [a i j k l, sy, neg_mul]
      --> this : (E * Nm fun x => Ψ x * F (c • x)) ≤ QQ v fun x => Ψ x * F (c • x)
      rw [QQ, t2.nm.eq (h1 c) fun x => by ring, (t2.mn hv.pot).eq (h3 c) fun x => by ring] at this
      --> this : E * I1 c ≤ (TT fun x => Ψ x * F (c • x)) + I3 c
      refine this.trans (add_le_add_left (t2.tt.le (((h2 c).cmul _).add (hS.cmul _)) fun x => ?_) _)
      --> x : Cf N
      --> ⊢ kin (fun x => Ψ x * F (c • x)) x ≤ (1 + c) * (F (c • x) ^ 2 * kin Ψ x) + (c + c ^ 2) * C * Ψ x ^ 2
      trans (1 + c) * (F (c • x) ^ 2 * kin Ψ x) + (c + c ^ 2) * kin F (c • x) * Ψ x ^ 2
      --> ⊢ kin (fun x => Ψ x * F (c • x)) x ≤ (1 + c) * (F (c • x) ^ 2 * kin Ψ x) + (c + c ^ 2) * kin F (c • x) * Ψ x ^ 2
      · simp only [kin, sum_div, mul_sum, sum_mul, ← sum_add_distrib, fd_mul s t1.sm, fd_scale t.sm]
        --> ⊢ ∑ x_1, ∑ i, (Ψ x * (c * (fderiv ℝ F (c • x)) (ev x_1 i)) + F (c • x) * (fderiv ℝ Ψ x) (ev x_1 i)) ^ 2 / 2 ≤ ∑ x_1, ∑ x_2, ((1 + c) * (F (c • x) ^ 2 * ((fderiv ℝ Ψ x) (ev x_1 x_2) ^ 2 / 2)) + (c + c ^ 2) * ((fderiv ℝ F (c • x)) (ev x_1 x_2) ^ 2 / 2) * Ψ x ^ 2)
        gcongr with i _ k _
        --> i : Fin N;  a✝¹ : i ∈ univ;  k : Fin 3;  a✝ : k ∈ univ
        --> ⊢ (Ψ x * (c * (fderiv ℝ F (c • x)) (ev i k)) + F (c • x) * (fderiv ℝ Ψ x) (ev i k)) ^ 2 / 2 ≤ (1 + c) * (F (c • x) ^ 2 * ((fderiv ℝ Ψ x) (ev i k) ^ 2 / 2)) + (c + c ^ 2) * ((fderiv ℝ F (c • x)) (ev i k) ^ 2 / 2) * Ψ x ^ 2
        nlinarith [mul_nonneg hc.le (sq_nonneg (F (c • x) * fderiv ℝ Ψ x (ev i k) - Ψ x * fderiv ℝ F (c • x) (ev i k)))]
      --> ⊢ (1 + c) * (F (c • x) ^ 2 * kin Ψ x) + (c + c ^ 2) * kin F (c • x) * Ψ x ^ 2 ≤ …
      · gcongr; exact hC _) (isClosed_le (by fun_prop) (by fun_prop))
  simpa [e1, e2, e3] using @this 0 (by simp)

def ex (i j : Fin N) (f : Fin N → ℝ) : ℝ := ∏ l, if l = i ∨ l = j then 1 else f l
lemma ex1 (i : Fin (N + 1)) (f) : ex i i f = ∏ l, f (i.succAbove l) := by
  rw [ex, Fin.prod_univ_succAbove _ i]; /-> ⊢ ((if i = i ∨ i = i then 1 else f i) * ∏ i_1, if i.succAbove i_1 = i ∨ i.succAbove i_1 = i then 1 else f (i.succAbove i_1)) = ∏ l, f (i.succAbove l) -/ simp
lemma ex2 (i : Fin (N + 2)) (j f) : ex i (i.succAbove j) f = ∏ l, f (i.succAbove (j.succAbove l)) := by
  rw [ex, Fin.prod_univ_succAbove _ i, Fin.prod_univ_succAbove _ j]; /-> ⊢ (if i = i ∨ i = i.succAbove j then 1 else f i) * ((if i.succAbove j = i ∨ i.succAbove j = i.succAbove j then 1 else f (i.succAbove j)) * ∏ i_1, if i.succAbove (j.succAbove i_1) = i ∨ i.succAbove (j.succAbove i_1) = i.succAbove j then 1 else f (i.succAbove (j.succAbove i_1))) = … -/ simp
lemma hasI_one {f : Fin (N + 1) → Space → ℝ} {a} (h : ∀ l, HasI (f l) (a l)) (i) {g : Space → ℝ} {b} (k : HasI g b) :
    HasI (fun x : Cf (N + 1) => g (x i) * ∏ l, f (i.succAbove l) (x (i.succAbove l))) (b * ex i i a) := by
  rw [ex1]; /-> ⊢ HasI (fun x => g (x i) * ∏ l, f (i.succAbove l) (x (i.succAbove l))) (b * ∏ l, a (i.succAbove l)) -/ exact k.tens i (HasI.pi fun l => h _)
lemma hasI_two {f : Fin (N + 2) → Space → ℝ} {a} (h : ∀ l, HasI (f l) (a l)) {i j} (n : j ≠ i) {b}
    (k : HasI (fun x : Space × Space => 1 / ‖x.1 - x.2‖ * (f i x.1 * f j x.2)) b) :
    HasI (fun x : Cf (N + 2) => 1 / ‖x i - x j‖ * ∏ l, f l (x l)) (b * ex i j a) := by
  obtain ⟨j, rfl⟩ := Fin.exists_succAbove_eq n
  --> j : Fin (N + 1);  n : i.succAbove j ≠ i
  --> k : HasI (fun x => 1 / ‖x.1 - x.2‖ * (f i x.1 * f (i.succAbove j) x.2)) b
  --> ⊢ HasI (fun x => 1 / ‖x i - x (i.succAbove j)‖ * ∏ l, f l (x l)) (b * ex i (i.succAbove j) a)
  have h1 := (k.prod (HasI.pi fun l => h (i.succAbove (j.succAbove l)))).mp volume_preserving_prodAssoc.symm
  --> h1 : HasI (fun y => 1 / ‖(MeasurableEquiv.prodAssoc.symm y).1.1 - (MeasurableEquiv.prodAssoc.symm y).1.2‖ * (f i (MeasurableEquiv.prodAssoc.symm y).1.1 * f (i.succAbove j) (MeasurableEquiv.prodAssoc.symm y).1.2) * ∏ i_1, f (i.succAbove (j.succAbove i_1)) ((MeasurableEquiv.prodAssoc.symm y).2 i_1)) (b * ∏ i_1, a (i.succAbove (j.succAbove i_1)))
  have h2 := h1.mp ((MeasurePreserving.id (volume : Measure Space)).prod (volume_preserving_piFinSuccAbove (fun _ => Space) j))
  refine (h2.mp (volume_preserving_piFinSuccAbove (fun _ => Space) i)).congr (fun x => ?_) (by rw [ex2])
  --> x : Fin (N + 1 + 1) → Space  ⊢ (long)
  rw [Fin.prod_univ_succAbove _ i, Fin.prod_univ_succAbove _ j, ← mul_assoc (f i _), ← mul_assoc]; rfl

def gc (a : ℕ) : Space := WithLp.toLp 2 fun k => gce a k
def gg (a : ℕ) : Space → ℝ := Ga (gal a) (gc a)
def dg (k : Fin 3) (a : ℕ) (y : Space) : ℝ := -2 * gal a * (y k - gce a k) * gg a y
def orb (p : ℕ) (y : Space) : ℝ := ∑ a ∈ range gN, gco p a * gg a y
def dorb (k : Fin 3) (p : ℕ) (y : Space) : ℝ := ∑ a ∈ range gN, gco p a * dg k a y
def Psi (x : Cf 7) : ℝ := ∑ t ∈ range gT, gct t * ∏ l : Fin 7, orb (gor t l) (x l)
@[fun_prop] lemma orb_sm (p) : ContDiff ℝ (⊤:ℕ∞) (orb p) := by
  unfold orb gg Ga; simp only [nsq]; /-> ⊢ ContDiff ℝ ↑⊤ fun y => ∑ x ∈ range gN, gco p x * rexp (-gal x * ((y - gc x).ofLp 0 ^ 2 + (y - gc x).ofLp 1 ^ 2 + (y - gc x).ofLp 2 ^ 2)) -/ fun_prop
lemma Psi_sm : ContDiff ℝ (⊤:ℕ∞) Psi := by unfold Psi; /-> ⊢ ContDiff ℝ ↑⊤ fun x => ∑ t ∈ range gT, gct t * ∏ l, orb (gor t ↑l) (x l) -/ fun_prop
lemma orb_d (k p y) : HasDerivAt (fun t : ℝ => orb p (y + t • ee k)) (dorb k p y) 0 :=
  HasDerivAt.fun_sum fun a _ => HasDerivAt.const_mul _ <|
    (((((hasDerivAt_id' (0:ℝ)).smul_const (ee k)).const_add y).sub_const (gc a)).norm_sq.const_mul (-gal a)).exp.congr_deriv (by
      --> ⊢ rexp (-gal a * ‖y + 0 • ee k - gc a‖ ^ 2) * (-gal a * (2 * inner ℝ (y + 0 • ee k - gc a) (1 • ee k))) = dg k a y
      simp [dg, gg, Ga, ee, EuclideanSpace.inner_single_right, gc]; /-> ⊢ rexp (-(gal a * ‖y - WithLp.toLp 2 fun k => gce a ↑k‖ ^ 2)) * (gal a * (2 * (y.ofLp k - gce a ↑k))) = 2 * gal a * (y.ofLp k - gce a ↑k) * rexp (-(gal a * ‖y - WithLp.toLp 2 fun k => gce a ↑k‖ ^ 2)) -/ ring)
lemma Psi_d (x i k) : fderiv ℝ Psi x (ev i k) = ∑ t ∈ range gT, gct t *
    (dorb k (gor t i) (x i) * ∏ l, orb (gor t (i.succAbove l)) (x (i.succAbove l))) := by
  refine (fd_line Psi_sm x _).unique ?_
  --> ⊢ HasDerivAt (fun t => Psi (x + t • ev i k)) (∑ t ∈ range gT, …) 0
  simp only [Psi, Fin.prod_univ_succAbove _ i, ev, Pi.add_apply, Pi.smul_apply, Pi.single_eq_same,
    Pi.single_eq_of_ne (Fin.succAbove_ne i _), smul_zero, add_zero]
  --> ⊢ HasDerivAt (fun t => ∑ x_1 ∈ range gT, gct x_1 * (orb (gor x_1 ↑i) (x i + t • ee k) * ∏ x_2, orb (gor x_1 ↑(i.succAbove x_2)) (x (i.succAbove x_2)))) … 0
  exact HasDerivAt.fun_sum fun t _ => ((orb_d _ _ _).mul_const _).const_mul _
lemma ctr_eq (a b) (k : Fin 3) : ctr (gal a) (gal b) (gc a) (gc b) k = gP a b k := by simp [ctr, gc, gP]; /-> ⊢ (gal a + gal b)⁻¹ * (gal a * gce a ↑k) + (gal a + gal b)⁻¹ * (gal b * gce b ↑k) = (gal a * gce a ↑k + gal b * gce b ↑k) / (gal a + gal b) -/ ring
section
variable (G : ∀ a ∈ range gN, 0 < gal a)
include G
lemma gg_mul {a b} (ha : a ∈ range gN) (hb : b ∈ range gN) (y) :
    gg a y * gg b y = gE a b * Ga (gal a + gal b) (ctr (gal a) (gal b) (gc a) (gc b)) y := by
  rw [gg, gg, Ga_mul (add_pos (G a ha) (G b hb))]; /-> ⊢ rexp (-gm (gal a) (gal b) * ‖gc a - gc b‖ ^ 2) * … = gE a b * Ga (gal a + gal b) (ctr (gal a) (gal b) (gc a) (gc b)) y -/ simp [gE, nsq, sum_range_succ, gc]
lemma orb_S (p q) : HasI (fun y => orb p y * orb q y) (oS p q) :=
  HasI.bi1 _ _ _ _ fun a ha b hb => ((mom3 (add_pos (G a ha) (G b hb)) (ctr (gal a) (gal b) (gc a) (gc b)) 0 1 0 0).cmul (gE a b)).congr
    (fun y => by rw [gg_mul G ha hb]; ring) (by rw [gS]; /-> ⊢ gE a b * √(π / (gal a + gal b)) ^ 3 = gE a b * ((1 + 0 / (2 * (gal a + gal b))) * √(π / (gal a + gal b)) ^ 3) -/ ring)
lemma orb_V (p q) : HasI (fun y => VV y * (orb p y * orb q y)) (oV p q) :=
  HasI.bil _ _ _ _ _ fun a ha b hb => ((HasI.sum (range 4) fun n _ =>
    (Ga_V (add_pos (G a ha) (G b hb)) (ctr (gal a) (gal b) (gc a) (gc b)) (Rn n)).cmul (nq n)).cmul (gE a b)).congr
    (fun y => by rw [gg_mul G ha hb, mul_left_comm]; simp only [VV, sum_mul, mul_assoc]) (by simp only [Rn_sq, ctr_eq]; /-> ⊢ gV a b = gE a b * ∑ x ∈ range 4, nq x * gcl (gal a + gal b) (gP a b ↑0 ^ 2 + gP a b ↑1 ^ 2 + (gP a b ↑2 - nz x) ^ 2) -/ rfl)
lemma orb_K (k p q) : HasI (fun y => dorb k p y * dorb k q y) (oK k p q) :=
  HasI.bi1 _ _ _ _ fun a ha b hb => ((mom3 (add_pos (G a ha) (G b hb)) (ctr (gal a) (gal b) (gc a) (gc b)) k
    ((gP a b k - gce a k) * (gP a b k - gce b k)) (2 * gP a b k - gce a k - gce b k) 1).cmul (4 * gal a * gal b * gE a b)).congr
    (fun y => by rw [dg, dg, mul_mul_mul_comm, gg_mul G ha hb, ctr_eq]; ring) (by
      --> ⊢ gK (↑k) a b = 4 * gal a * gal b * gE a b * (((gP a b ↑k - gce a ↑k) * (gP a b ↑k - gce b ↑k) + 1 / (2 * (gal a + gal b))) * √(π / (gal a + gal b)) ^ 3)
      have := add_pos (G a ha) (G b hb)
      --> this : 0 < gal a + gal b
      simp only [gK, gS, gm, gP]; field_simp; /-> ⊢ 2 ^ 2 * gal a * gal b * (gal a + gal b - 2 * gal a * gal b * (gce a ↑k - gce b ↑k) ^ 2) * gE a b = gal a * gal b * gE a b * 4 * (2 * (gal a * gce a ↑k + gal b * gce b ↑k - (gal a + gal b) * gce a ↑k) * (gal a * gce a ↑k + gal b * gce b ↑k - (gal a + gal b) * gce b ↑k) + (gal a + gal b)) -/ ring)
omit G in lemma gG_eq (a b c d) : gG a b c d = gG0 a b c d := by
  have m : ∀ p q, gm p q = gm q p := fun p q => by simp only [gm]; /-> p q : ℝ  ⊢ p * q / (p + q) = q * p / (q + p) -/ rw [mul_comm, add_comm]
  have e : ∀ a b, gE a b = gE b a := fun a b => by
    --> ⊢ gE a b = gE b a
    simp only [gE]; rw [m]; congr 2; /-> ⊢ ∑ k ∈ range 3, (gce a k - gce b k) ^ 2 = ∑ k ∈ range 3, (gce b k - gce a k) ^ 2 -/ exact sum_congr rfl fun _ _ => by ring
  have p : ∀ a b k, gP a b k = gP b a k := fun a b k => by simp only [gP]; /-> k : ℕ  ⊢ (gal a * gce a k + gal b * gce b k) / (gal a + gal b) = (gal b * gce b k + gal a * gce a k) / (gal b + gal a) -/ rw [add_comm, add_comm (gal a)]
  have s1 : ∀ a b c d, gG0 a b c d = gG0 b a c d := fun a b c d => by
    --> ⊢ gG0 a b c d = gG0 b a c d
    simp only [gG0, e a b, p a b, add_comm (gal a) (gal b)]
  have s2 : ∀ a b c d, gG0 a b c d = gG0 c d a b := fun a b c d => by
    --> ⊢ gG0 a b c d = gG0 c d a b
    simp only [gG0, gee]
    --> ⊢ gE a b * gE c d * (√(π / (gal a + gal b + (gal c + gal d))) ^ 3 * gcl (gm (gal a + gal b) (gal c + gal d)) (∑ k ∈ range 3, (gP a b k - gP c d k) ^ 2)) = gE c d * gE a b * (√(π / (gal c + gal d + (gal a + gal b))) ^ 3 * gcl (gm (gal c + gal d) (gal a + gal b)) (∑ k ∈ range 3, (gP c d k - gP a b k) ^ 2))
    rw [mul_comm (gE a b), m, add_comm (gal a + gal b)]
    --> ⊢ gE c d * gE a b * (… * gcl … (∑ k ∈ range 3, (gP a b k - gP c d k) ^ 2)) = gE c d * gE a b * (√(π / (gal c + gal d + (gal a + gal b))) ^ 3 * gcl (gm (gal c + gal d) (gal a + gal b)) …)
    congr 3; /-> ⊢ ∑ k ∈ range 3, (gP a b k - gP c d k) ^ 2 = ∑ k ∈ range 3, (gP c d k - gP a b k) ^ 2 -/ exact sum_congr rfl fun _ _ => by ring
  have h1 : ∀ a b c d, ¬a < b → ¬c < d → gH1 a b c d = gG0 a b c d := fun a b c d h k => by
    --> h : ¬a < b;  k : ¬c < d  ⊢ gH1 a b c d = gG0 a b c d
    simp only [gH1, gH]; /-> ⊢ (if a < c then if c < d ∨ a < b ∨ c < a then 0 else gG0 c d a b else if a < b ∨ c < d ∨ a < c then 0 else gG0 a b c d) = gG0 a b c d -/ split_ifs <;> first | rfl | omega | exact s2 ..
  have h2 : ∀ a b c d, ¬a < b → gH2 a b c d = gG0 a b c d := fun a b c d h => by
    --> h : ¬a < b  ⊢ gH2 a b c d = gG0 a b c d
    simp only [gH2]; split_ifs with k
    --> k : c < d  ⊢ gH1 a b d c = gG0 a b c d
    · rw [h1 _ _ _ _ h (by omega), s2, s1, s2]
    --> k : ¬c < d  ⊢ gH1 a b c d = gG0 a b c d
    · exact h1 _ _ _ _ h k
  simp only [gG]; split_ifs with k
  --> k : a < b  ⊢ gH2 b a c d = gG0 a b c d
  · rw [h2 _ _ _ _ (by omega), s1]
  --> k : ¬a < b  ⊢ gH2 a b c d = gG0 a b c d
  · exact h2 _ _ _ _ k
lemma orb_G (p q r s) : HasI (fun x : Space × Space => 1 / ‖x.1 - x.2‖ * (orb p x.1 * orb q x.1 * (orb r x.2 * orb s x.2))) (oG p q r s) := by
  refine (HasI.bil (s := range gN) (gco p) (gco q) (fun x : Space × Space => 1 / ‖x.1 - x.2‖ * (orb r x.2 * orb s x.2))
    (fun a x => gg a x.1) (fun a x => gg a x.1) (I := fun a b => gG2 a b r s) fun a ha b hb => ?_).congr (fun x => by simp only [orb]; ring) rfl
  --> a : ℕ;  ha : a ∈ range gN;  b : ℕ;  hb : b ∈ range gN
  --> ⊢ HasI (fun x => 1 / ‖x.1 - x.2‖ * (orb r x.2 * orb s x.2) * (gg a x.1 * gg b x.1)) (gG2 a b r s)
  refine (HasI.bil (s := range gN) (gco r) (gco s) (fun x : Space × Space => 1 / ‖x.1 - x.2‖ * (gg a x.1 * gg b x.1))
    (fun a x => gg a x.2) (fun a x => gg a x.2) (I := gG a b) fun c hc d hd => ?_).congr (fun x => by simp only [orb]; ring) rfl
  --> c : ℕ;  hc : c ∈ range gN;  d : ℕ;  hd : d ∈ range gN
  --> ⊢ HasI (fun x => 1 / ‖x.1 - x.2‖ * (gg a x.1 * gg b x.1) * (gg c x.2 * gg d x.2)) (gG a b c d)
  exact ((Ga_G (add_pos (G a ha) (G b hb)) (add_pos (G c hc) (G d hd)) (ctr (gal a) (gal b) (gc a) (gc b))
    (ctr (gal c) (gal d) (gc c) (gc d))).cmul (gE a b * gE c d)).congr (fun x => by rw [gg_mul G ha hb, gg_mul G hc hd]; /-> x : Space × Space  ⊢ 1 / ‖x.1 - x.2‖ * (gE a b * Ga (gal a + gal b) (ctr (gal a) (gal b) (gc a) (gc b)) x.1) * (gE c d * Ga (gal c + gal d) (ctr (gal c) (gal d) (gc c) (gc d)) x.2) = gE a b * gE c d * (1 / ‖x.1 - x.2‖ * (Ga (gal a + gal b) (ctr (gal a) (gal b) (gc a) (gc b)) x.1 * Ga (gal c + gal d) (ctr (gal c) (gal d) (gc c) (gc d)) x.2)) -/ ring)
    (by simp [gG_eq, gG0, nsq, ctr_eq, sum_range_succ])
omit G in lemma oX_eq (t s) (i j : Fin 7) : oX t s i j = ex i j fun l => oS (gor t l) (gor s l) := by
  simp only [oX, ex, prod_range, Fin.val_inj]
lemma Psi_S : HasI (fun x => Psi x ^ 2) tS := by
  simp only [sq]
  --> ⊢ HasI (fun x => Psi x * Psi x) tS
  exact HasI.bi1 _ _ _ _ fun t _ s _ => (HasI.pi fun l : Fin 7 => orb_S G (gor t l) (gor s l)).congr
    (fun x => prod_mul_distrib.symm) (prod_range _)
lemma Psi_K (i : Fin 7) (k : Fin 3) : HasI (fun x => fderiv ℝ Psi x (ev i k) ^ 2) (tK1 i k) := by
  simp only [sq, Psi_d]
  --> ⊢ HasI (fun x => (∑ t ∈ range gT, gct t * (dorb k (gor t ↑i) (x i) * ∏ l, orb (gor t ↑(i.succAbove l)) (x (i.succAbove l)))) * ∑ t ∈ range gT, gct t * (dorb k (gor t ↑i) (x i) * ∏ l, orb (gor t ↑(i.succAbove l)) (x (i.succAbove l)))) (tK1 ↑i ↑k)
  exact HasI.bi1 _ _ _ _ fun t _ s _ => (hasI_one (fun l : Fin 7 => orb_S G (gor t l) (gor s l)) i (orb_K G k (gor t i) (gor s i))).congr
    (fun x => by rw [prod_mul_distrib]; ring) (by rw [oX_eq])
lemma Psi_V (i : Fin 7) : HasI (fun x => VV (x i) * Psi x ^ 2) (tV1 i) := by
  simp only [sq]
  --> ⊢ HasI (fun x => VV (x i) * (Psi x * Psi x)) (tV1 ↑i)
  exact HasI.bil _ _ _ _ _ fun t _ s _ => (hasI_one (fun l : Fin 7 => orb_S G (gor t l) (gor s l)) i (orb_V G (gor t i) (gor s i))).congr
    (fun x => by simp only [Fin.prod_univ_succAbove _ i, prod_mul_distrib]; ring) (by rw [oX_eq])
lemma Psi_R (i j : Fin 7) : HasI (fun x : Cf 7 => 1 / ‖x i - x j‖ * Psi x ^ 2) (tR1 i j) := by
  simp only [tR1, Fin.val_inj, sq]
  --> ⊢ HasI (fun x => 1 / ‖x i - x j‖ * (Psi x * Psi x)) (if j = i then 0 else ∑ t ∈ range gT, gct t * ∑ s ∈ range gT, gct s * (oG (gor t ↑i) (gor s ↑i) (gor t ↑j) (gor s ↑j) * oX t s ↑i ↑j))
  split_ifs with h
  --> h : j = i  ⊢ HasI (fun x => 1 / ‖x i - x j‖ * (Psi x * Psi x)) 0
  · simpa [h] using HasI.zero
  --> h : ¬j = i  ⊢ HasI … (∑ t ∈ range gT, …)
  exact HasI.bil _ _ _ _ _ fun t _ s _ => (hasI_two (fun l : Fin 7 => orb_S G (gor t l) (gor s l)) h (orb_G G _ _ _ _)).congr
    (fun x => by rw [prod_mul_distrib]) (by rw [oX_eq])
end
lemma Psi_AS (F : Facts) : AS (sp 7 4) Psi := fun i j n s x => by
  --> ⊢ Psi (x ∘ ⇑(Equiv.swap i j)) = -Psi x
  have H := fun t (h : t ∈ range gT) (k : Fin 7) => ((F.1.2.2 i i.2 j j.2 t (mem_range.1 h) k k.2).resolve_left
    (Fin.val_ne_of_ne n)).resolve_left (by simp only [sp] at s; /-> s : ↑i < 4 ↔ ↑j < 4;  t : ℕ;  h : t ∈ range gT;  k : Fin 7  ⊢ ¬¬↑i / 4 = ↑j / 4 -/ omega)
  --> H : ∀ t ∈ range gT, ∀ (k : Fin 7), gsw (↑i) (↑j) t < gT ∧ gsw (↑i) (↑j) (gsw (↑i) (↑j) t) = t ∧ gct (gsw (↑i) (↑j) t) = -gct t ∧ gor (gsw (↑i) (↑j) t) (if ↑k = ↑i then ↑j else if ↑k = ↑j then ↑i else ↑k) = gor t ↑k
  rw [Psi, Psi, ← sum_neg_distrib]
  --> ⊢ ∑ t ∈ range gT, gct t * ∏ l, orb (gor t ↑l) ((x ∘ ⇑(Equiv.swap i j)) l) = ∑ x_1 ∈ range gT, -(gct x_1 * ∏ l, orb (gor x_1 ↑l) (x l))
  refine sum_nbij' (gsw i j) (gsw i j) (fun t h => mem_range.2 (H t h 0).1) (fun t h => mem_range.2 (H t h 0).1)
    (fun t h => (H t h 0).2.1) (fun t h => (H t h 0).2.1) fun t h => ?_
  --> t : ℕ;  h : t ∈ range gT  ⊢ … = -(gct (gsw (↑i) (↑j) t) * ∏ l, orb (gor (gsw (↑i) (↑j) t) ↑l) (x l))
  rw [(H t h 0).2.2.1, neg_mul, neg_neg]; congr 1
  --> ⊢ ∏ l, orb (gor t ↑l) ((x ∘ ⇑(Equiv.swap i j)) l) = ∏ l, orb (gor (gsw (↑i) (↑j) t) ↑l) (x l)
  refine Fintype.prod_equiv (Equiv.swap i j) _ _ fun k => ?_
  --> k : Fin 7
  --> ⊢ orb (gor t ↑k) ((x ∘ ⇑(Equiv.swap i j)) k) = orb (gor (gsw (↑i) (↑j) t) ↑((Equiv.swap i j) k)) (x ((Equiv.swap i j) k))
  rw [← (H t h k).2.2.2]; congr 2
  --> ⊢ (if ↑k = ↑i then ↑j else if ↑k = ↑j then ↑i else ↑k) = ↑((Equiv.swap i j) k)
  simp only [Equiv.swap_apply_def, Fin.val_inj, apply_ite Fin.val]
lemma tV_nn (F : Facts) : 0 ≤ tV :=
  div_nonneg (sum_nonneg fun i h => (Psi_V (fun a h => F.1.2.1 a (mem_range.1 h)) ⟨i, mem_range.1 h⟩).nonneg
    fun x => mul_nonneg (VV_nn _) (sq_nonneg _)) F.1.1.le
theorem trial_le (F : Facts) {Z E : ℝ} (hZ : 0 < Z) (h : LB (sp 9 5) (vZ Z) E) : E ≤ tH - Z * tV := by
  have G := fun a h => F.1.2.1 a (mem_range.1 h)
  --> G : ∀ a ∈ range gN, 0 < gal a
  have h7 : LB (sp 7 4) (vZ Z) E := ((h.mono (tail hZ) 0).mono (tail hZ) (Fin.last 7)).perm (LI_vZ Z) 1 (by
    --> ⊢ ∀ (i j : Fin 7), (((sp 9 5 ∘ Fin.succAbove 0) ∘ (Fin.last 7).succAbove) (1 i) ↔ ((sp 9 5 ∘ Fin.succAbove 0) ∘ (Fin.last 7).succAbove) (1 j)) → (sp 7 4 i ↔ sp 7 4 j)
    simp only [sp, Function.comp]; /-> ⊢ ∀ (i j : Fin 7), (↑(Fin.succAbove 0 ((Fin.last 7).succAbove (1 i))) < 5 ↔ ↑(Fin.succAbove 0 ((Fin.last 7).succAbove (1 j))) < 5) → (↑i < 4 ↔ ↑j < 4) -/ decide)
  have := h7.trial (LI_vZ Z) Psi_sm (Psi_AS F) (Psi_S G) (HasI.sum univ fun i _ => (HasI.sum univ fun k _ => Psi_K G i k).divc 2)
    ((HasI.sum univ fun i _ => ((HasI.sum univ fun j _ => Psi_R G i j).divc 2).sub ((Psi_V G i).cmul Z)).congr (fun x => by
      --> x : Cf 7
      --> ⊢ pot (vZ Z) x * Psi x ^ 2 = ∑ i, ((∑ i_1, 1 / ‖x i - x i_1‖ * Psi x ^ 2) / 2 - Z * (VV (x i) * Psi x ^ 2))
      rw [pot, sum_mul]; refine sum_congr rfl fun i _ => ?_
      --> i : Fin 7;  x✝ : i ∈ univ  ⊢ (vZ Z (x i) + rep i x / 2) * Psi x ^ 2 = … - Z * (VV (x i) * Psi x ^ 2)
      rw [← sum_mul, vZ, rep]; ring) rfl)
  --> this : E * tS ≤ ∑ i, (∑ i_1, tK1 ↑i ↑i_1) / 2 + ∑ i, ((∑ i_1, tR1 ↑i ↑i_1) / 2 - Z * tV1 ↑i)
  rw [tH, tV, ← mul_div_assoc, ← sub_div, le_div_iff₀ F.1.1]
  --> ⊢ E * tS ≤ ∑ i ∈ range 7, ((∑ k ∈ range 3, tK1 i k) / 2 + (∑ j ∈ range 7, tR1 i j) / 2) - Z * ∑ i ∈ range 7, tV1 i
  simp only [sum_range, sum_add_distrib, sum_sub_distrib, ← mul_sum] at this ⊢
  --> this : E * tS ≤ ∑ i, (∑ i_1, tK1 ↑i ↑i_1) / 2 + (∑ x, (∑ i, tR1 ↑x ↑i) / 2 - Z * ∑ i, tV1 ↑i)
  --> ⊢ E * tS ≤ ∑ i, (∑ i_1, tK1 ↑i ↑i_1) / 2 + ∑ i, (∑ i_1, tR1 ↑i ↑i_1) / 2 - Z * ∑ i, tV1 ↑i
  linarith
end

section
open Numerics Real
def lp (t a b : ℝ) : ℝ := (1 - t) * a + t * b
def U01 (t : ℝ) : Prop := 0 ≤ t ∧ t ≤ 1
def bil (l m : ℝ) (f : ℕ → ℕ → ℝ) : ℝ := lp l (lp m (f 0 0) (f 0 1)) (lp m (f 1 0) (f 1 1))
lemma U01.le {t a b c d : ℝ} (h : U01 t) (k : a ≤ c) (l : b ≤ d) : lp t a b ≤ lp t c d :=
  add_le_add (mul_le_mul_of_nonneg_left k (sub_nonneg.2 h.2)) (mul_le_mul_of_nonneg_left l h.1)
@[simp] lemma lp_c (t a) : lp t a a = a := by unfold lp; ring
@[simp] lemma bil_c (l m a) : bil l m (fun _ _ => a) = a := by simp [bil]
lemma U01.nn {t a b : ℝ} (h : U01 t) (k : 0 ≤ a) (l : 0 ≤ b) : 0 ≤ lp t a b := by simpa using h.le k l
lemma U01.pos {t a b : ℝ} (h : U01 t) (k : 0 < a) (l : 0 < b) : 0 < lp t a b :=
  (lt_min k l).trans_le (by simpa only [lp_c] using h.le (min_le_left a b) (min_le_right a b))
lemma U01.p {t : ℝ} (h : U01 t) : 0 ≤ t * (1 - t) := mul_nonneg h.1 (sub_nonneg.2 h.2)
lemma qtr (t : ℝ) : t * (1 - t) ≤ 1 / 4 := by nlinarith [sq_nonneg (t - 1 / 2)]
lemma U01.sq {t : ℝ} (h : U01 t) (a b) : lp t a b ^ 2 ≤ lp t (a ^ 2) (b ^ 2) := by
  unfold lp; nlinarith [mul_nonneg h.p (sq_nonneg (a - b))]
lemma bil_le {l m} (h : U01 l) (k : U01 m) {f g : ℕ → ℕ → ℝ} (H : ∀ a < 2, ∀ b < 2, f a b ≤ g a b) : bil l m f ≤ bil l m g := by
  apply h.le <;> apply k.le <;> apply H <;> simp
def ss (y : Space) : ℝ := y 0 ^ 2 + y 1 ^ 2
lemma ss_nn (y) : 0 ≤ ss y := by unfold ss; positivity
lemma nss (y : Space) : ‖y‖ ^ 2 = ss y + y 2 ^ 2 := nsq y
def lam (i : ℕ) (s : ℝ) : ℝ := (s - gs i) / ds i
def muz (j : ℕ) (z : ℝ) : ℝ := (z - gz j) / dz j
lemma gr_nn (i) : 0 ≤ gr i := by unfold gr; /-> ⊢ 0 ≤ ↑(rn i) / 4096 -/ positivity
lemma gr_mono : StrictMono gr := strictMono_nat_of_lt_succ fun i => by
  --> ⊢ gr i < gr (i + 1)
  unfold gr; gcongr; /-> ⊢ rn i < rn (i + 1) -/ simp [rn, sum_range_succ]
lemma gz_mono : StrictMono gz := strictMono_nat_of_lt_succ fun i => by
  --> ⊢ gz i < gz (i + 1)
  unfold gz; gcongr; /-> ⊢ zn i < zn (i + 1) -/ simp [zn, sum_range_succ]
lemma gs_mono : StrictMono gs := fun i j h => pow_lt_pow_left₀ (gr_mono h) (gr_nn _) (by simp)
lemma dr_pos (i) : 0 < dr i := sub_pos.2 (gr_mono i.lt_succ_self)
lemma dz_pos (i) : 0 < dz i := sub_pos.2 (gz_mono i.lt_succ_self)
lemma ds_pos (i) : 0 < ds i := sub_pos.2 (gs_mono i.lt_succ_self)
lemma gr_pos (i) : 0 < gr (i + 1) := (gr_nn i).trans_lt (gr_mono i.lt_succ_self)
lemma gr_sum (i) : 0 < gr i + gr (i + 1) := add_pos_of_nonneg_of_pos (gr_nn i) (gr_pos i)
lemma vol_pos (i j) : 0 < vol i j := mul_pos (mul_pos pi_pos (ds_pos i)) (dz_pos j)
lemma lam_lp (i s) : lp (lam i s) (gs i) (gs (i + 1)) = s := by
  have := ds_pos i; unfold lp lam; unfold ds at *; field_simp; /-> this : 0 < gs (i + 1) - gs i  ⊢ gs i * (gs (i + 1) - gs i - (s - gs i)) + (s - gs i) * gs (i + 1) = s * (gs (i + 1) - gs i) -/ ring
lemma muz_lp (i s) : lp (muz i s) (gz i) (gz (i + 1)) = s := by
  have := dz_pos i; unfold lp muz; unfold dz at *; field_simp; /-> this : 0 < gz (i + 1) - gz i  ⊢ gz i * (gz (i + 1) - gz i - (s - gz i)) + (s - gz i) * gz (i + 1) = s * (gz (i + 1) - gz i) -/ ring
lemma u01 {a b s : ℝ} (h : a ≤ s) (k : s ≤ b) : U01 ((s - a) / (b - a)) :=
  ⟨div_nonneg (by linarith) (by linarith), div_le_one_of_le₀ (by linarith) (by linarith)⟩
def Cell (i j : ℕ) : Set Space := {y | ss y ∈ Set.Ico (gs i) (gs (i + 1)) ∧ y 2 ∈ Set.Ico (gz j) (gz (j + 1))}
structure In (i j : ℕ) (y : Space) : Prop where
  i' : i < nI
  j' : j < nJ
  c : y ∈ Cell i j
def Far (y : Space) : Prop := ∀ i j, ¬In i j y
lemma where_ (y) : (∃ i j, In i j y) ∨ Far y := by unfold Far; by_contra! h; obtain ⟨h, i, j, k⟩ := h; /-> h : ∀ (i j : ℕ), ¬In i j y;  i j : ℕ;  k : In i j y  ⊢ False -/ exact h i j k
variable {i j : ℕ} {y : Space}
lemma In.l (h : In i j y) : U01 (lam i (ss y)) := u01 h.c.1.1 h.c.1.2.le
lemma In.m (h : In i j y) : U01 (muz j (y 2)) := u01 h.c.2.1 h.c.2.2.le
def bl (i j : ℕ) (f : ℕ → ℕ → ℝ) (y : Space) : ℝ := bil (lam i (ss y)) (muz j (y 2)) f
@[simp] lemma bl_c (a) : bl i j (fun _ _ => a) y = a := bil_c _ _ _
@[fun_prop] lemma ss_sm : ContDiff ℝ (⊤:ℕ∞) ss := by unfold ss; fun_prop
@[fun_prop] lemma ss_cont : Continuous ss := ss_sm.continuous
@[fun_prop] lemma bl_cont (f) : Continuous (bl i j f) := by unfold bl bil lp lam muz; /-> ⊢ Continuous fun y => (1 - (ss y - gs i) / ds i) * ((1 - (y.ofLp 2 - gz j) / dz j) * f 0 0 + (y.ofLp 2 - gz j) / dz j * f 0 1) + (ss y - gs i) / ds i * ((1 - (y.ofLp 2 - gz j) / dz j) * f 1 0 + (y.ofLp 2 - gz j) / dz j * f 1 1) -/ fun_prop
lemma In.le (h : In i j y) {f g : ℕ → ℕ → ℝ} (H : ∀ a < 2, ∀ b < 2, f a b ≤ g a b) : bl i j f y ≤ bl i j g y := bil_le h.l h.m H
lemma In.nn (h : In i j y) {g : ℕ → ℕ → ℝ} (H : ∀ a < 2, ∀ b < 2, 0 ≤ g a b) : 0 ≤ bl i j g y := by simpa using h.le H
lemma In.pos (h : In i j y) {g : ℕ → ℕ → ℝ} (H : ∀ a < 2, ∀ b < 2, 0 < g a b) : 0 < bl i j g y := by
  apply h.l.pos <;> apply h.m.pos <;> apply H <;> simp
lemma bl_aff (p q : ℝ) (f : ℕ → ℕ → ℝ) : bl i j (fun a b => p + q * f a b) y = p + q * bl i j f y := by
  simp only [bl, bil, lp]; /-> ⊢ (1 - lam i (ss y)) * ((1 - muz j (y.ofLp 2)) * (p + q * f 0 0) + muz j (y.ofLp 2) * (p + q * f 0 1)) + lam i (ss y) * ((1 - muz j (y.ofLp 2)) * (p + q * f 1 0) + muz j (y.ofLp 2) * (p + q * f 1 1)) = p + q * ((1 - lam i (ss y)) * ((1 - muz j (y.ofLp 2)) * f 0 0 + muz j (y.ofLp 2) * f 0 1) + lam i (ss y) * ((1 - muz j (y.ofLp 2)) * f 1 0 + muz j (y.ofLp 2) * f 1 1)) -/ ring
lemma In.jen (h : In i j y) {f g : ℕ → ℕ → ℝ} (p q : ℝ) (H : ∀ a < 2, ∀ b < 2, p + q * (f a b - bl i j f y) ≤ g a b) : p ≤ bl i j g y :=
  le_trans (by simp only [bl, bil, lp]; linarith) (h.le H)
lemma In.t0 (h : In i j y) (z : ℝ) : ss y + (y 2 - z) ^ 2 ≤ bl i j (fun a b => t0 (i + a) (j + b) z) y ∧
    bl i j (fun a b => t0 (i + a) (j + b) z - dz j ^ 2 / 4) y ≤ ss y + (y 2 - z) ^ 2 := by
  have h1 := lam_lp i (ss y)
  --> h1 : lp (lam i (ss y)) (gs i) (gs (i + 1)) = ss y
  have h2 := muz_lp j (y 2)
  --> h2 : lp (muz j (y.ofLp 2)) (gz j) (gz (j + 1)) = y.ofLp 2
  have h3 := mul_nonneg h.m.p (sq_nonneg (dz j))
  --> h3 : 0 ≤ muz j (y.ofLp 2) * (1 - muz j (y.ofLp 2)) * dz j ^ 2
  have h4 := mul_le_mul_of_nonneg_right (qtr (muz j (y 2))) (sq_nonneg (dz j))
  --> h4 : muz j (y.ofLp 2) * (1 - muz j (y.ofLp 2)) * dz j ^ 2 ≤ 1 / 4 * dz j ^ 2
  unfold bl
  --> ⊢ (ss y + (y.ofLp 2 - z) ^ 2 ≤ bil (lam i (ss y)) (muz j (y.ofLp 2)) fun a b => Numerics.t0 (i + a) (j + b) z) ∧ (bil (lam i (ss y)) (muz j (y.ofLp 2)) fun a b => …) ≤ ss y + (y.ofLp 2 - z) ^ 2
  generalize lam i (ss y) = l at *
  --> l : ℝ;  h1 : lp l (gs i) (gs (i + 1)) = ss y
  --> ⊢ (ss y + (y.ofLp 2 - z) ^ 2 ≤ bil l (muz j (y.ofLp 2)) …) ∧ (bil l (muz j (y.ofLp 2)) …) ≤ ss y + (y.ofLp 2 - z) ^ 2
  generalize muz j (y 2) = m at *
  --> m : ℝ;  h2 : lp m (gz j) (gz (j + 1)) = y.ofLp 2;  h3 : 0 ≤ m * (1 - m) * dz j ^ 2
  --> h4 : m * (1 - m) * dz j ^ 2 ≤ 1 / 4 * dz j ^ 2
  --> ⊢ (ss y + (y.ofLp 2 - z) ^ 2 ≤ bil l m …) ∧ (bil l m …) ≤ ss y + (y.ofLp 2 - z) ^ 2
  rw [← h1, ← h2]; simp only [bil, lp, Numerics.t0, add_zero, dz] at h3 h4 ⊢
  --> h3 : 0 ≤ m * (1 - m) * (gz (j + 1) - gz j) ^ 2
  --> h4 : m * (1 - m) * (gz (j + 1) - gz j) ^ 2 ≤ 1 / 4 * (gz (j + 1) - gz j) ^ 2  ⊢ (long)
  constructor <;> linarith
lemma cell_meas (i j) : MeasurableSet (Cell i j) :=
  (ss_cont.measurable measurableSet_Ico).inter ((by fun_prop : Measurable fun y : Space => y 2) measurableSet_Ico)
lemma ico_uniq {g : ℕ → ℝ} (m : StrictMono g) {s} (h : s ∈ Set.Ico (g i) (g (i + 1))) (k : s ∈ Set.Ico (g j) (g (j + 1))) : i = j := by
  have := m.lt_iff_lt.1 (h.1.trans_lt k.2)
  --> this : i < j + 1
  have := m.lt_iff_lt.1 (k.1.trans_lt h.2)
  --> this : j < i + 1
  omega
lemma ico_ex {g : ℕ → ℝ} {s} {n} (h : g 0 ≤ s) (k : s < g n) : ∃ i < n, s ∈ Set.Ico (g i) (g (i + 1)) := by
  induction n with
  | zero => linarith
  | succ n ih =>
    rcases lt_or_ge s (g n) with l | l
    · obtain ⟨i, a, b⟩ := ih l; exact ⟨i, by omega, b⟩
    · exact ⟨n, by omega, l, k⟩
lemma Far.out (h : Far y) : gs nI ≤ ss y ∨ y 2 < gz 0 ∨ gz nJ ≤ y 2 := by
  by_contra! k
  --> k : ss y < gs nI ∧ gz 0 ≤ y.ofLp 2 ∧ y.ofLp 2 < gz nJ  ⊢ False
  obtain ⟨i, a, b⟩ := ico_ex (by simpa [gs, gr, rn] using ss_nn y) k.1
  --> i : ℕ;  a : i < nI;  b : ss y ∈ Set.Ico (gs i) (gs (i + 1))
  obtain ⟨j, c, d⟩ := ico_ex k.2.1 k.2.2
  --> j : ℕ;  c : j < nJ;  d : y.ofLp 2 ∈ Set.Ico (gz j) (gz (j + 1))
  exact h i j ⟨a, c, b, d⟩
lemma Far.norm (h : Far y) (F : Facts) : 128 ≤ ‖y‖ := by
  refine le_of_sq_le_sq ?_ (norm_nonneg _)
  --> ⊢ 128 ^ 2 ≤ ‖y‖ ^ 2
  have := h.out
  --> this : gs nI ≤ ss y ∨ y.ofLp 2 < gz 0 ∨ gz nJ ≤ y.ofLp 2
  simp only [gs, gr, gz, F.2.1.1, F.2.1.2] at this
  --> this : (↑524288 / 4096) ^ 2 ≤ ss y ∨ y.ofLp 2 < ↑(zn 0) / 4096 - 128 ∨ ↑1048576 / 4096 - 128 ≤ y.ofLp 2
  norm_num [zn] at this
  --> this : 16384 ≤ ss y ∨ y.ofLp 2 < -128 ∨ 128 ≤ y.ofLp 2
  rw [nss]; /-> ⊢ 128 ^ 2 ≤ ss y + y.ofLp 2 ^ 2 -/ rcases this with h | h | h <;> nlinarith [ss_nn y]
def pw (a : ℕ → ℕ → Space → ℝ) (f : Space → ℝ) (y : Space) : ℝ :=
  f y + ∑ i ∈ range nI, ∑ j ∈ range nJ, (Cell i j).indicator (fun y => a i j y - f y) y
lemma In.pw (h : In i j y) (a f) : pw a f y = a i j y := by
  rw [BL.pw, sum_eq_single_of_mem i (mem_range.2 h.i'), sum_eq_single_of_mem j (mem_range.2 h.j')]
  --> ⊢ f y + (Cell i j).indicator (fun y => a i j y - f y) y = a i j y
  · simp [h.c]
  --> ⊢ ∀ b ∈ range nJ, b ≠ j → (Cell i b).indicator (fun y => a i b y - f y) y = 0
  · exact fun b _ n => Set.indicator_of_notMem (fun k => n (ico_uniq gz_mono k.2 h.c.2)) _
  --> ⊢ ∀ b ∈ range nI, b ≠ i → ∑ j ∈ range nJ, (Cell b j).indicator (fun y => a b j y - f y) y = 0
  · exact fun b _ n => sum_eq_zero fun _ _ => Set.indicator_of_notMem (fun k => n (ico_uniq gs_mono k.1 h.c.1)) _
lemma Far.pw (h : Far y) (a f) : pw a f y = f y := by
  rw [BL.pw, add_eq_left]
  --> ⊢ ∑ i ∈ range nI, ∑ j ∈ range nJ, (Cell i j).indicator (fun y => a i j y - f y) y = 0
  exact sum_eq_zero fun i a => sum_eq_zero fun j b => Set.indicator_of_notMem (fun k => h i j ⟨mem_range.1 a, mem_range.1 b, k⟩) _
lemma pw_LI {a : ℕ → ℕ → Space → ℝ} {f} (h : ∀ i j, Continuous (a i j)) (k : Continuous f) : LI (pw a f) :=
  (LI.of_cont k).add (LI.sum _ fun i => LI.sum _ fun j => (LI.of_cont ((h i j).sub k)).ind (cell_meas i j))
lemma pw_meas {a : ℕ → ℕ → Space → ℝ} {f} (h : ∀ i j, Continuous (a i j)) (k : Continuous f) : Measurable (pw a f) :=
  k.measurable.add (Finset.measurable_sum _ fun i _ => Finset.measurable_sum _ fun j _ => ((h i j).sub k).measurable.indicator (cell_meas i j))
def ni (f : ℕ → ℕ → ℝ) (i j : ℕ) : Space → ℝ := bl i j fun a b => f (i + a) (j + b)
end

section
open Numerics Real
lemma cast_df (a b : ℕ) : (df a b : ℝ) = |(a:ℝ) - b| := by
  have : (df a b : ℤ) = |(a:ℤ) - b| := by unfold df; rcases abs_cases ((a:ℤ) - b) with h | h <;> omega
  exact_mod_cast this
lemma div_up (a : ℕ) {W : ℕ} (h : 0 < W) : (a:ℝ) ≤ ((a / W : ℕ) + 1) * W := by
  have := (Nat.lt_mul_div_succ a h).le
  rw [mul_comm]; exact_mod_cast this
lemma sub_up (a b : ℕ) {W : ℕ} (h : 0 < W) : (a:ℝ) - b ≤ (((a - b) / W : ℕ) + 1) * W := by
  refine le_trans ?_ (div_up _ h)
  --> ⊢ ↑a - ↑b ≤ ↑(a - b)
  rw [sub_le_iff_le_add]; norm_cast; /-> ⊢ a ≤ a - b + b -/ omega
lemma sub_lo (a b : ℕ) {W : ℕ} (h : 0 < (a - b) / W) : (((a - b) / W : ℕ) : ℝ) * W ≤ a - b := by
  have := Nat.div_mul_le_self (a - b) W
  --> this : (a - b) / W * W ≤ a - b
  have := Nat.div_le_self (a - b) W
  --> this : (a - b) / W ≤ a - b
  rw [le_sub_iff_add_le]; norm_cast; /-> ⊢ (a - b) / W * W + b ≤ a -/ omega
lemma fin1 {t E X Y : ℝ} (h : U01 t) (e : 0 ≤ E) (a : X * (1 - t * E) + (X * E) ^ 2 / 2 ≤ 1)
    (b : Y * (1 + (1 - t) * E) + (Y * E) ^ 2 / 2 ≤ 1) : lp t X Y ≤ 1 := by
  have t1 := sub_nonneg.2 h.2
  --> t1 : 0 ≤ 1 - t
  have e1 := mul_nonneg t1 e
  --> e1 : 0 ≤ (1 - t) * E
  have p : 0 < 1 + E ^ 2 - t * E := by nlinarith [sq_nonneg (E - 1 / 2)]
  have q : 0 < 1 + E ^ 2 + (1 - t) * E := by positivity
  have a1 : X * (1 + E ^ 2 - t * E) ≤ 1 + E ^ 2 / 2 := by linarith [sq_nonneg ((X - 1) * E)]
  have b1 : Y * (1 + E ^ 2 + (1 - t) * E) ≤ 1 + E ^ 2 / 2 := by linarith [sq_nonneg ((Y - 1) * E)]
  have c : 2 * (t * (1 - t)) ≤ 1 + E ^ 2 + (1 - 2 * t) * E := by linarith [qtr t, sq_nonneg (E - 1 / 2)]
  refine le_of_mul_le_mul_right ?_ (mul_pos p q)
  --> ⊢ lp t X Y * ((1 + E ^ 2 - t * E) * (1 + E ^ 2 + (1 - t) * E)) ≤ 1 * ((1 + E ^ 2 - t * E) * (1 + E ^ 2 + (1 - t) * E))
  unfold lp
  --> ⊢ ((1 - t) * X + t * Y) * … ≤ …
  linarith [mul_le_mul_of_nonneg_left a1 (mul_nonneg t1 q.le), mul_le_mul_of_nonneg_left b1 (mul_nonneg h.1 p.le),
    mul_le_mul_of_nonneg_left c (sq_nonneg E)]
lemma nod_ok {P D E : ℕ} (h : nod P D E = 0) : (P / 2 ^ 34 : ℝ) ^ 2 * D + ((P / 2 ^ 34 : ℝ) ^ 2 * E) ^ 2 / 2 ≤ 1 := by
  simp only [nod, ite_eq_left_iff, one_ne_zero, imp_false, not_not] at h
  --> h : P * P * (E / 1024 + 1) / 536870912 + 1 < 1000000000 ∧ 2 * (P * P * (D / 1024 + 1)) + (P * P * (E / 1024 + 1) / 536870912 + 1) * (P * P * (E / 1024 + 1) / 536870912 + 1) ≤ 576460752303423488
  have a := div_up (P * P * (E / 1024 + 1)) (W := 536870912) (by simp)
  --> a : ↑(P * P * (E / 1024 + 1)) ≤ (↑(P * P * (E / 1024 + 1) / 536870912) + 1) * ↑536870912
  have b := mul_le_mul_of_nonneg_left (div_up E (W := 1024) (by simp)) (sq_nonneg (P:ℝ))
  --> b : ↑P ^ 2 * ↑E ≤ ↑P ^ 2 * ((↑(E / 1024) + 1) * ↑1024)
  have c := mul_le_mul_of_nonneg_left (div_up D (W := 1024) (by simp)) (sq_nonneg (P:ℝ))
  --> c : ↑P ^ 2 * ↑D ≤ ↑P ^ 2 * ((↑(D / 1024) + 1) * ↑1024)
  have d := (Nat.cast_le (α := ℝ)).2 h.2
  --> d : ↑(2 * (P * P * (D / 1024 + 1)) + (P * P * (E / 1024 + 1) / 536870912 + 1) * (P * P * (E / 1024 + 1) / 536870912 + 1)) ≤ ↑576460752303423488
  generalize P * P * (E / 1024 + 1) / 536870912 = t at *
  --> t : ℕ;  h : t + 1 < 1000000000 ∧ 2 * (P * P * (D / 1024 + 1)) + (t + 1) * (t + 1) ≤ 576460752303423488
  --> a : ↑(P * P * (E / 1024 + 1)) ≤ (↑t + 1) * ↑536870912
  --> d : ↑(2 * (P * P * (D / 1024 + 1)) + (t + 1) * (t + 1)) ≤ ↑576460752303423488
  push_cast at a b c d
  --> b : ↑P ^ 2 * ↑E ≤ ↑P ^ 2 * ((↑(E / 1024) + 1) * 1024)
  --> c : ↑P ^ 2 * ↑D ≤ ↑P ^ 2 * ((↑(D / 1024) + 1) * 1024)
  --> a : ↑P * ↑P * (↑(E / 1024) + 1) ≤ (↑t + 1) * 536870912
  --> d : 2 * (↑P * ↑P * (↑(D / 1024) + 1)) + (↑t + 1) * (↑t + 1) ≤ 576460752303423488
  have : ((P:ℝ) ^ 2 * E / 2 ^ 39) ^ 2 ≤ (t + 1) ^ 2 := pow_le_pow_left₀ (by positivity) (by linarith) 2
  linarith
lemma nod_lp {P Q D E : ℕ} (h : nod P D E = 0) (k : nod Q (D + E) E = 0) {t Y d : ℝ} (u : U01 t) (y : Y ≤ lp t P Q)
    (l : d ≤ D + t * E) : Y * √d ≤ 2 ^ 34 := by
  refine (mul_le_mul y (sqrt_le_sqrt l) (sqrt_nonneg _) (u.nn P.cast_nonneg Q.cast_nonneg)).trans ?_
  --> ⊢ lp t ↑P ↑Q * √(↑D + t * ↑E) ≤ 2 ^ 34
  rcases le_or_gt (D + t * E) 0 with z | z
  --> z : ↑D + t * ↑E ≤ 0
  · simp [sqrt_eq_zero_of_nonpos z]
  --> z : 0 < ↑D + t * ↑E
  refine le_of_sq_le_sq ?_ (by positivity)
  --> ⊢ (lp t ↑P ↑Q * √(↑D + t * ↑E)) ^ 2 ≤ (2 ^ 34) ^ 2
  rw [mul_pow, sq_sqrt z.le]
  --> ⊢ lp t ↑P ↑Q ^ 2 * (↑D + t * ↑E) ≤ (2 ^ 34) ^ 2
  refine (mul_le_mul_of_nonneg_right (u.sq _ _) z.le).trans ?_
  --> ⊢ lp t (↑P ^ 2) (↑Q ^ 2) * (↑D + t * ↑E) ≤ (2 ^ 34) ^ 2
  have := fin1 (E := E / (D + t * E)) (X := (P / 2 ^ 34) ^ 2 * (D + t * E)) (Y := (Q / 2 ^ 34) ^ 2 * (D + t * E)) u (by positivity)
    (by convert nod_ok h using 1; field_simp; ring) (by convert nod_ok k using 1; push_cast; field_simp; /-> ⊢ ↑Q ^ 2 * (2 ^ 69 * (↑D + t * ↑E + ↑E * (1 - t)) + ↑Q ^ 2 * ↑E ^ 2) = ↑Q ^ 2 * (2 ^ 69 * (↑D + ↑E) + ↑Q ^ 2 * ↑E ^ 2) -/ ring)
  --> this : lp t ((↑P / 2 ^ 34) ^ 2 * (↑D + t * ↑E)) ((↑Q / 2 ^ 34) ^ 2 * (↑D + t * ↑E)) ≤ 1
  unfold lp at *; /-> y : Y ≤ (1 - t) * ↑P + t * ↑Q;  this : (1 - t) * ((↑P / 2 ^ 34) ^ 2 * (↑D + t * ↑E)) + t * ((↑Q / 2 ^ 34) ^ 2 * (↑D + t * ↑E)) ≤ 1  ⊢ ((1 - t) * ↑P ^ 2 + t * ↑Q ^ 2) * (↑D + t * ↑E) ≤ (2 ^ 34) ^ 2 -/ linarith
def Pk (a b c d t : ℝ) : ℝ := a + b * (1 - 2 * t) + c * (1 - 8 * t * (1 - t)) + d * (1 - 2 * t * (3 - 4 * t) ^ 2)
lemma Pk_lp (a b c d : ℝ) {t x y : ℝ} (u : U01 t) (hx : U01 x) (hy : U01 y) :
    Pk a b c d (lp t x y) ≤ lp t (Pk a b c d x) (Pk a b c d y) + (2 * |c| + 12 * |d|) * (y - x) ^ 2 := by
  have h1 := u.nn hx.1 hy.1
  --> h1 : 0 ≤ lp t x y
  have h2 := u.le hx.2 hy.2
  --> h2 : lp t x y ≤ lp t 1 1
  rw [lp_c] at h2
  --> h2 : lp t x y ≤ 1
  have h3 : d * (32 * (x + y + lp t x y) - 48) ≤ |d| * 48 := (le_abs_self _).trans (by
    --> ⊢ |d * (32 * (x + y + lp t x y) - 48)| ≤ |d| * 48
    rw [abs_mul]; gcongr; rw [abs_le]; /-> ⊢ -48 ≤ 32 * (x + y + lp t x y) - 48 ∧ 32 * (x + y + lp t x y) - 48 ≤ 48 -/ constructor <;> linarith [hx.1, hx.2, hy.1, hy.2])
  have h4 := (mul_le_mul_of_nonneg_left (show -8 * c + d * (32 * (x + y + lp t x y) - 48) ≤ 8 * |c| + |d| * 48 by
    linarith [neg_abs_le c]) u.p).trans (mul_le_mul_of_nonneg_right (qtr t) (by positivity))
  --> h4 : t * (1 - t) * (-8 * c + d * (32 * (x + y + lp t x y) - 48)) ≤ 1 / 4 * (8 * |c| + |d| * 48)
  have h5 := mul_le_mul_of_nonneg_right h4 (sq_nonneg (y - x))
  --> h5 : t * (1 - t) * (-8 * c + d * (32 * (x + y + lp t x y) - 48)) * (y - x) ^ 2 ≤ 1 / 4 * (8 * |c| + |d| * 48) * (y - x) ^ 2
  simp only [Pk, lp] at h5 ⊢; linarith
lemma ang_ok {n k0 k1 k2 k3 D R : ℕ} (hn : 0 < n) (h : ang n k0 k1 k2 k3 D R = 0) {t Y : ℝ} (u : U01 t)
    (y : Y ≤ Pk (k0 - 67108864) (k1 - 67108864) (k2 - 67108864) (k3 - 67108864) t + 4) : Y * √(D + 4 * R * t) ≤ 2 ^ 34 := by
  simp only [ang, sum_eq_zero_iff, mem_range] at h
  --> h : ∀ i < n + 1, nod (pol n (n - i) i ((k0 + k1 + k2 + k3 + 4) * (n * n * n) + (2 * df k2 67108864 + 12 * df k3 67108864) * n) k1 k2 k3) (D + (4 * R / n + 1) * i) (4 * R / n + 1) = 0
  have n0 : (0:ℝ) < n := by positivity
  obtain ⟨l, hl, v⟩ : ∃ l < n, U01 (n * t - l) := by
    rcases u.2.eq_or_lt with rfl | k
    --> u : U01 1;  y : Y ≤ Pk (↑k0 - 67108864) (↑k1 - 67108864) (↑k2 - 67108864) (↑k3 - 67108864) 1 + 4
    --> ⊢ ∃ l < n, U01 (↑n * 1 - ↑l)
    · exact ⟨n - 1, by omega, by simp [U01, Nat.cast_sub hn]⟩
    --> k : t < 1
    · obtain ⟨l, a, b, c⟩ := ico_ex (g := fun l => l) (s := n * t) (n := n) (by simpa using mul_nonneg n0.le u.1) (by nlinarith)
      --> l : ℕ;  a : l < n;  b : ↑l ≤ ↑n * t;  c : ↑n * t < ↑(l + 1)
      exact ⟨l, a, by linarith, by push_cast at c; /-> c : ↑n * t < ↑l + 1  ⊢ ↑n * t - ↑l ≤ 1 -/ linarith⟩
  generalize he : (k0 + k1 + k2 + k3 + 4) * (n * n * n) + (2 * df k2 67108864 + 12 * df k3 67108864) * n = e at h
  --> e : ℕ
  --> he : (k0 + k1 + k2 + k3 + 4) * (n * n * n) + (2 * df k2 67108864 + 12 * df k3 67108864) * n = e
  --> h : ∀ i < n + 1, nod (pol n (n - i) i e k1 k2 k3) (D + (4 * R / n + 1) * i) (4 * R / n + 1) = 0
  have key : ∀ l ≤ n, Pk (k0 - 67108864) (k1 - 67108864) (k2 - 67108864) (k3 - 67108864) (l / n) + 4 +
      (2 * |(k2 - 67108864 : ℝ)| + 12 * |(k3 - 67108864 : ℝ)|) * (1 / n) ^ 2 ≤ pol n (n - l) l e k1 k2 k3 := fun l hl => by
    --> hl✝ : l✝ < n;  v : U01 (↑n * t - ↑l✝);  hl : l ≤ n
    --> ⊢ Pk (↑k0 - 67108864) (↑k1 - 67108864) (↑k2 - 67108864) (↑k3 - 67108864) (↑l / ↑n) + 4 + (2 * |↑k2 - 67108864| + 12 * |↑k3 - 67108864|) * (1 / ↑n) ^ 2 ≤ ↑(pol n (n - l) l e k1 k2 k3)
    refine le_of_mul_le_mul_right ?_ (by positivity : (0:ℝ) < (n * n * n : ℕ))
    --> ⊢ (… + …) * ↑(n * n * n) ≤ ↑(pol n (n - l) l e k1 k2 k3) * ↑(n * n * n)
    simp only [pol]; rw [Nat.cast_succ]
    --> ⊢ … ≤ (↑((e + 134217728 * (n * n * l + 4 * n * (n - l) * l + l * (df (3 * (n - l)) l * df (3 * (n - l)) l)) - (268435456 * (n * n * n) + 2 * (k1 * (n * n * l) + k2 * (4 * n * (n - l) * l) + k3 * (l * (df (3 * (n - l)) l * df (3 * (n - l)) l))))) / (n * n * n)) + 1) * ↑(n * n * n)
    refine le_trans (le_of_eq ?_) (sub_up _ _ (by positivity))
    --> ⊢ … = ↑(e + …) - ↑…
    subst he
    --> h : ∀ i < n + 1, nod (pol n (n - i) i ((k0 + k1 + k2 + k3 + 4) * (n * n * n) + (2 * df k2 67108864 + 12 * df k3 67108864) * n) k1 k2 k3) (D + (4 * R / n + 1) * i) (4 * R / n + 1) = 0
    --> ⊢ … = ↑((k0 + k1 + k2 + k3 + 4) * (n * n * n) + (2 * df k2 67108864 + 12 * df k3 67108864) * n + …) - …
    push_cast [cast_df, abs_mul_abs_self, Nat.cast_sub hl, Pk]
    generalize |(k2 - 67108864 : ℝ)| = A
    --> A : ℝ  ⊢ (long)
    generalize |(k3 - 67108864 : ℝ)| = B
    --> B : ℝ  ⊢ (long)
    field_simp; ring
  have U : ∀ l ≤ n, U01 (l / n) := fun l h => ⟨by positivity, div_le_one_of_le₀ (by exact_mod_cast h) n0.le⟩
  refine nod_lp (h l (by omega)) (by simpa only [mul_add_one, add_assoc] using h (l + 1) (by omega)) v
    (y.trans (le_trans ?_ (v.le (key l hl.le) (key (l + 1) hl)))) ?_
  --> ⊢ Pk (↑k0 - 67108864) (↑k1 - 67108864) (↑k2 - 67108864) (↑k3 - 67108864) t + 4 ≤ lp (↑n * t - ↑l) (Pk (↑k0 - 67108864) (↑k1 - 67108864) (↑k2 - 67108864) (↑k3 - 67108864) (↑l / ↑n) + 4 + (2 * |↑k2 - 67108864| + 12 * |↑k3 - 67108864|) * (1 / ↑n) ^ 2) (Pk (↑k0 - 67108864) (↑k1 - 67108864) (↑k2 - 67108864) (↑k3 - 67108864) (↑(l + 1) / ↑n) + 4 + (2 * |↑k2 - 67108864| + 12 * |↑k3 - 67108864|) * (1 / ↑n) ^ 2)
  · have := Pk_lp (k0 - 67108864) (k1 - 67108864) (k2 - 67108864) (k3 - 67108864) v (U l hl.le) (U (l + 1) hl)
    --> this : Pk (↑k0 - 67108864) (↑k1 - 67108864) (↑k2 - 67108864) (↑k3 - 67108864) (lp (↑n * t - ↑l) (↑l / ↑n) (↑(l + 1) / ↑n)) ≤ lp (↑n * t - ↑l) (Pk (↑k0 - 67108864) (↑k1 - 67108864) (↑k2 - 67108864) (↑k3 - 67108864) (↑l / ↑n)) (Pk (↑k0 - 67108864) (↑k1 - 67108864) (↑k2 - 67108864) (↑k3 - 67108864) (↑(l + 1) / ↑n)) + (2 * |↑k2 - 67108864| + 12 * |↑k3 - 67108864|) * (↑(l + 1) / ↑n - ↑l / ↑n) ^ 2
    rw [show lp (n * t - l) (l / n) ((l + 1 : ℕ) / n) = t by unfold lp; push_cast; field_simp; /-> ⊢ ↑l * (1 - (↑n * t - ↑l)) + (↑n * t - ↑l) * (↑l + 1) = ↑n * t -/ ring,
      show ((l + 1 : ℕ) / n - l / n : ℝ) = 1 / n by push_cast; ring] at this
    --> this : Pk (↑k0 - 67108864) (↑k1 - 67108864) (↑k2 - 67108864) (↑k3 - 67108864) t ≤ … + … * (1 / ↑n) ^ 2
    unfold lp at this ⊢; /-> this : … ≤ (1 - (↑n * t - ↑l)) * Pk (↑k0 - 67108864) (↑k1 - 67108864) (↑k2 - 67108864) (↑k3 - 67108864) (↑l / ↑n) + (↑n * t - ↑l) * Pk (↑k0 - 67108864) (↑k1 - 67108864) (↑k2 - 67108864) (↑k3 - 67108864) (↑(l + 1) / ↑n) + …  ⊢ … ≤ (1 - (↑n * t - ↑l)) * … + (↑n * t - ↑l) * … -/ linarith
  --> ⊢ ↑D + 4 * ↑R * t ≤ ↑(D + (4 * R / n + 1) * l) + (↑n * t - ↑l) * ↑(4 * R / n + 1)
  · have := mul_le_mul_of_nonneg_right (div_up (4 * R) hn) u.1
    --> this : ↑(4 * R) * t ≤ (↑(4 * R / n) + 1) * ↑n * t
    push_cast at this ⊢; /-> this : 4 * ↑R * t ≤ (↑(4 * R / n) + 1) * ↑n * t  ⊢ ↑D + 4 * ↑R * t ≤ ↑D + (↑(4 * R / n) + 1) * ↑l + (↑n * t - ↑l) * (↑(4 * R / n) + 1) -/ linarith
lemma an4_eq (a b c d D R : ℕ) : an4 a b c d D R = ang 4 a b c d D R := by
  simp only [an4, ang, pol, sum_range_succ, sum_range_zero, df, Nat.reduceMul, Nat.reduceSub, Nat.reduceAdd, zero_add]
lemma an16_eq (a b c d D R : ℕ) : an16 a b c d D R = ang 16 a b c d D R := …  -- left out, as it's much like another proof
lemma angs_ok {k : ℕ → ℕ} {D R : ℕ} (h : angs (k 0) (k 1) (k 2) (k 3) D R = 0) {Y : ℕ → ℝ}
    (y : ∀ m, Y m + 67108864 ≤ k m + 1 ∧ (0 < k m → k m ≤ Y m + 67108864)) (φ : ℝ) :
    (∑ m ∈ range 4, Y m * cos (m * φ)) * √(D + 4 * R * ((1 - cos φ) / 2)) ≤ 2 ^ 34 := by
  simp only [angs, an4_eq, an16_eq, ite_eq_left_iff, one_ne_zero, imp_false, not_not] at h
  --> h : 0 < k 1 ∧ 0 < k 2 ∧ 0 < k 3 ∧ (ang 4 (k 0) (k 1) (k 2) (k 3) D R = 0 ∨ ang 16 (k 0) (k 1) (k 2) (k 3) D R = 0 ∨ ang 64 (k 0) (k 1) (k 2) (k 3) D R = 0 ∨ ang 512 (k 0) (k 1) (k 2) (k 3) D R = 0)
  obtain ⟨n, hn, H⟩ : ∃ n, 0 < n ∧ ang n (k 0) (k 1) (k 2) (k 3) D R = 0 := by
    rcases h.2.2.2 with h | h | h | h <;> exact ⟨_, by simp, h⟩
  refine ang_ok hn H ⟨by linarith [cos_le_one φ], by linarith [neg_one_le_cos φ]⟩ ?_
  --> ⊢ ∑ m ∈ range 4, Y m * cos (↑m * φ) ≤ Pk (↑(k 0) - 67108864) (↑(k 1) - 67108864) (↑(k 2) - 67108864) (↑(k 3) - 67108864) ((1 - cos φ) / 2) + 4
  have e : ∀ m x, 0 < k m → Y m * cos x ≤ (k m - 67108864) * cos x + 1 := fun m x h => by
    --> m : ℕ;  x : ℝ;  h : 0 < k m  ⊢ Y m * cos x ≤ (↑(k m) - 67108864) * cos x + 1
    nlinarith [(y m).1, (y m).2 h, cos_le_one x]
  have e1 := e 1 φ h.1
  --> e1 : Y 1 * cos φ ≤ (↑(k 1) - 67108864) * cos φ + 1
  have e2 := e 2 (2 * φ) h.2.1
  --> e2 : Y 2 * cos (2 * φ) ≤ (↑(k 2) - 67108864) * cos (2 * φ) + 1
  have e3 := e 3 (3 * φ) h.2.2.1
  --> e3 : Y 3 * cos (3 * φ) ≤ (↑(k 3) - 67108864) * cos (3 * φ) + 1
  simp only [sum_range_succ, sum_range_zero, Nat.cast_ofNat, Nat.cast_one, Nat.cast_zero, zero_mul, one_mul, cos_zero,
    cos_two_mul, cos_three_mul, Pk] at e2 e3 ⊢
  --> e2 : Y 2 * (2 * cos φ ^ 2 - 1) ≤ (↑(k 2) - 67108864) * (2 * cos φ ^ 2 - 1) + 1
  --> e3 : Y 3 * (4 * cos φ ^ 3 - 3 * cos φ) ≤ (↑(k 3) - 67108864) * (4 * cos φ ^ 3 - 3 * cos φ) + 1
  --> ⊢ 0 + Y 0 * 1 + Y 1 * cos φ + Y 2 * (2 * cos φ ^ 2 - 1) + Y 3 * (4 * cos φ ^ 3 - 3 * cos φ) ≤ ↑(k 0) - 67108864 + (↑(k 1) - 67108864) * (1 - 2 * ((1 - cos φ) / 2)) + (↑(k 2) - 67108864) * (1 - 8 * ((1 - cos φ) / 2) * (1 - (1 - cos φ) / 2)) + (↑(k 3) - 67108864) * (1 - 2 * ((1 - cos φ) / 2) * (3 - 4 * ((1 - cos φ) / 2)) ^ 2) + 4
  linarith [(y 0).1]
def kk (n x y s p q W : ℕ) : ℕ :=
  (∑ k ∈ range n, Ft (x + k) * Ft (y + k) + 67108864 * (67108864 * n + W) + p - (67108864 * s + q)) / W
def km (c i j k l m p q W : ℕ) : ℕ := kk (rk c m) (Fa c j i m) (Fa c l k m) (Fs c j i m + Fs c l k m) p q W
def chk (c i j k l : ℕ) : ℕ :=
  let W := wn c j i + wn c l k
  let p := 1048576 * (un c j i + un c l k) + tn c j i * Un c l k + Un c j i * tn c l k
  let x := df (rn i) (rn k)
  let y := df (zn j) (zn l)
  angs (km c i j k l 0 p 2251799813685248 W) (km c i j k l 1 0 0 W) (km c i j k l 2 0 0 W) (km c i j k l 3 0 0 W)
    (x * x + y * y + ern i + ezn j + ern k + ezn l) (rn i * rn k)
lemma Ft_lt (x : ℕ) : Ft x < 2147483648 := by simp only [Ft]; /-> ⊢ (∑ a ∈ range 4, ∑ b ∈ range 4, srw (x / nF % (nI + 1)) a * szw (x / nF / (nI + 1) % (nJ + 1)) b * sco (x / nF / (nI + 1) / (nJ + 1)) (x % nF) (sri (x / nF % (nI + 1)) + a) (szi (x / nF / (nI + 1) % (nJ + 1)) + b)) / 4294967296 % 2147483648 < 2147483648 -/ exact Nat.mod_lt _ (by norm_num)
lemma wg_eq (x y n : ℕ) : wg (xwd x n + ywd (y + n)) = (Ft (x + n) + Ft (y + n + 1)) * (Ft (x + n + 1) + Ft (y + n)) := by
  have := Ft_lt (x + n + 1)
  --> this : Ft (x + n + 1) < 2147483648
  have := Ft_lt (y + n)
  --> this : Ft (y + n) < 2147483648
  simp only [wg, xwd, ywd]
  --> ⊢ (Ft (x + n + 1) + 4294967296 * Ft (x + n) + (Ft (y + n) + 4294967296 * Ft (y + n + 1))) / 4294967296 * ((Ft (x + n + 1) + 4294967296 * Ft (x + n) + (Ft (y + n) + 4294967296 * Ft (y + n + 1))) % 4294967296) = …
  refine congrArg₂ (fun a b : ℕ => a * b) ?_ ?_ <;> omega
lemma wg_sum (x y n : ℕ) : ∑ a ∈ range n, wg (xwd x (2 * a) + ywd (y + 2 * a)) = ∑ k ∈ range (2 * n), Ft (x + k) * Ft (y + k) +
    ∑ a ∈ range n, Ft (x + 2 * a) * Ft (x + 2 * a + 1) + ∑ a ∈ range n, Ft (y + 2 * a) * Ft (y + 2 * a + 1) := by
  induction n with
  --> ⊢ ∑ a ∈ range 0, … = ∑ k ∈ range (2 * 0), Ft (x + k) * Ft (y + k) + ∑ a ∈ range 0, Ft (x + 2 * a) * Ft (x + 2 * a + 1) + ∑ a ∈ range 0, Ft (y + 2 * a) * Ft (y + 2 * a + 1)
  | zero => simp
  --> h : ∑ a ∈ range n, wg (xwd x (2 * a) + ywd (y + 2 * a)) = ∑ k ∈ range (2 * n), Ft (x + k) * Ft (y + k) + ∑ a ∈ range n, Ft (x + 2 * a) * Ft (x + 2 * a + 1) + ∑ a ∈ range n, Ft (y + 2 * a) * Ft (y + 2 * a + 1)
  --> ⊢ ∑ a ∈ range (n + 1), … = ∑ k ∈ range (2 * (n + 1)), Ft (x + k) * Ft (y + k) + ∑ a ∈ range (n + 1), Ft (x + 2 * a) * Ft (x + 2 * a + 1) + ∑ a ∈ range (n + 1), Ft (y + 2 * a) * Ft (y + 2 * a + 1)
  | succ n h => rw [sum_range_succ, h, wg_eq, show 2 * (n + 1) = 2 * n + 1 + 1 by ring]; simp only [sum_range_succ]; simp only [add_assoc]; ring
lemma km_eq (c i j k l m p q W : ℕ) : km c i j k l m p q W = kq (∑ n ∈ range (rh m), wg (xwd (Fa c j i m) (2 * n) + ywd (Fa c l k m + 2 * n)) +
    9007199254740992 * rh m + p) (Fq c j i m + Fq c l k m + q) W := by
  simp only [km, kk, kq, Fq, rk, wg_sum]
  have e (a b c d : ℕ) (h : a + d = c + b) : (a - b) / W = (c - d) / W := congrArg (· / W) (by omega)
  apply e; ring
lemma chk3_eq (c i a b d : ℕ) : chk3 c i a b d = ∑ l ∈ range (nJ + 1), ∑ k ∈ range (i + 1), (chk c i a k l + chk c i b k l + chk c i d k l) := by
  simp only [chk3, row3]
  refine sum_congr rfl fun l _ => sum_congr rfl fun k _ => ?_
  --> l : ℕ;  x✝¹ : l ∈ range (nJ + 1);  k : ℕ;  x✝ : k ∈ range (i + 1)  ⊢ (long)
  have e (a j : ℕ) : a + (ern i + ezn j) = a + ern i + ezn j := (add_assoc _ _ _).symm
  simp only [pr3, chk, km_eq, rh, ↓reduceIte, Nat.reduceEqDiff, one_ne_zero, OfNat.ofNat_ne_zero, OfNat.ofNat_ne_one, sum_range_succ, sum_range_zero, Nat.reduceMul, zero_add, add_zero, e]
lemma km_ok (c i j k l m p q : ℕ) {W : ℕ} (h : 0 < W) {Y : ℝ}
    (e : Y * W = 2 ^ 44 * ∑ a ∈ range (rk c m), FF c i j m a * FF c k l m a + p - q) :
    Y + 67108864 ≤ km c i j k l m p q W + 1 ∧ (0 < km c i j k l m p q W → km c i j k l m p q W ≤ Y + 67108864) := by
  have W0 : (0:ℝ) < W := by positivity
  have : ∀ a b : ℝ, 2 ^ 44 * ((a / 4194304 - 16) * (b / 4194304 - 16)) = a * b + 2 ^ 52 - 67108864 * (a + b) := fun a b => by ring
  simp only [mul_sum, FF, this] at e
  --> e : Y * ↑W = ∑ x ∈ range (rk c m), (↑(Ft (Fa c j i m + x)) * ↑(Ft (Fa c l k m + x)) + 2 ^ 52 - 67108864 * (↑(Ft (Fa c j i m + x)) + ↑(Ft (Fa c l k m + x)))) + ↑p - ↑q
  simp only [sum_sub_distrib, sum_add_distrib, ← mul_sum, sum_const, card_range, nsmul_eq_mul] at e
  --> e : Y * ↑W = ∑ x ∈ range (rk c m), … + ↑(rk c m) * 2 ^ 52 - 67108864 * (∑ x ∈ range (rk c m), ↑(Ft (Fa c j i m + x)) + ∑ x ∈ range (rk c m), ↑(Ft (Fa c l k m + x))) + ↑p - ↑q
  refine ⟨le_of_mul_le_mul_right (le_trans ?_ (sub_up _ _ h)) W0, fun z => le_of_mul_le_mul_right ((sub_lo _ _ z).trans ?_) W0⟩ <;>
  · push_cast [Fs]; linarith

structure Atom where
  (ρ z ε w u th U : ℝ)
  F : ℕ → ℕ → ℝ
def Kf (c : ℕ) (A B : Atom) (φ : ℝ) : ℝ := ∑ m ∈ range 4, (∑ k ∈ range (rk c m), A.F m k * B.F m k) * cos (m * φ)
def Ker (c : ℕ) (A B : Atom) (φ : ℝ) : ℝ := Kf c A B φ + (A.u + B.u + A.th * B.U + A.U * B.th)
def DD (A B : Atom) (φ : ℝ) : ℝ := A.ρ ^ 2 + B.ρ ^ 2 - 2 * A.ρ * B.ρ * cos φ + (A.z - B.z) ^ 2 + A.ε + B.ε
def Good (c : ℕ) (L : ℝ) (A B : Atom) : Prop := ∀ φ, Ker c A B φ * √(DD A B φ) ≤ L * (A.w + B.w)
variable {c i j : ℕ} {L : ℝ} {A B : Atom} {y : Space}
lemma Good.symm (h : Good c L A B) : Good c L B A := fun φ => by
  --> ⊢ Ker c B A φ * √(DD B A φ) ≤ L * (B.w + A.w)
  convert h φ using 2
  --> ⊢ Ker c B A φ = Ker c A B φ
  · simp only [Ker, Kf, mul_comm (B.F _ _)]; /-> ⊢ ∑ x ∈ range 4, (∑ x_1 ∈ range (rk c x), A.F x x_1 * B.F x x_1) * cos (↑x * φ) + (B.u + A.u + B.th * A.U + B.U * A.th) = ∑ m ∈ range 4, (∑ k ∈ range (rk c m), A.F m k * B.F m k) * cos (↑m * φ) + (A.u + B.u + A.th * B.U + A.U * B.th) -/ ring
  --> ⊢ √(DD B A φ) = √(DD A B φ)
  · congr 1; unfold DD; /-> ⊢ B.ρ ^ 2 + A.ρ ^ 2 - 2 * B.ρ * A.ρ * cos φ + (B.z - A.z) ^ 2 + B.ε + A.ε = A.ρ ^ 2 + B.ρ ^ 2 - 2 * A.ρ * B.ρ * cos φ + (A.z - B.z) ^ 2 + A.ε + B.ε -/ ring
  --> ⊢ B.w + A.w = A.w + B.w
  · ring
def node (c i j : ℕ) : Atom := ⟨gr i, gz j, ep i j, wp c i j, uu c i j, th c i j, UU c i j, FF c i j⟩
lemma chk_ok {k l : ℕ} (h : chk c i j k l = 0) : Good c 1 (node c i j) (node c k l) := fun φ => by
  --> ⊢ Ker c (node c i j) (node c k l) φ * √(DD (node c i j) (node c k l) φ) ≤ 1 * ((node c i j).w + (node c k l).w)
  simp only [chk] at h
  --> h : angs (km c i j k l 0 (1048576 * (un c j i + un c l k) + tn c j i * Un c l k + Un c j i * tn c l k) 2251799813685248 (wn c j i + wn c l k)) (km c i j k l 1 0 0 (wn c j i + wn c l k)) (km c i j k l 2 0 0 (wn c j i + wn c l k)) (km c i j k l 3 0 0 (wn c j i + wn c l k)) (df (rn i) (rn k) * df (rn i) (rn k) + df (zn j) (zn l) * df (zn j) (zn l) + ern i + ezn j + ern k + ezn l) (rn i * rn k) = 0
  generalize hW : wn c j i + wn c l k = W at h
  --> W : ℕ;  hW : wn c j i + wn c l k = W
  --> h : angs (km c i j k l 0 … 2251799813685248 W) (km c i j k l 1 0 0 W) (km c i j k l 2 0 0 W) (km c i j k l 3 0 0 W) … (rn i * rn k) = 0
  generalize hp : 1048576 * (un c j i + un c l k) + tn c j i * Un c l k + Un c j i * tn c l k = p at h
  --> p : ℕ;  hp : 1048576 * (un c j i + un c l k) + tn c j i * Un c l k + Un c j i * tn c l k = p
  --> h : angs (km c i j k l 0 p 2251799813685248 W) (km c i j k l 1 0 0 W) (km c i j k l 2 0 0 W) (km c i j k l 3 0 0 W) … (rn i * rn k) = 0
  have w : 0 < W := by
    by_contra! z
    --> z : W ≤ 0  ⊢ False
    simp [angs, km, kk, Nat.le_zero.1 z] at h
  have W0 : (0:ℝ) < W := by positivity
  have := angs_ok (k := fun m => km c i j k l m (if m = 0 then p else 0) (if m = 0 then 2251799813685248 else 0) W) h
    (fun m => km_ok c i j k l m _ _ w (div_mul_cancel₀ _ W0.ne')) φ
  --> this : (∑ m ∈ range 4, (2 ^ 44 * ∑ a ∈ range (rk c m), FF c i j m a * FF c k l m a + ↑(if m = 0 then p else 0) - ↑(if m = 0 then 2251799813685248 else 0)) / ↑W * cos (↑m * φ)) * √(↑(df (rn i) (rn k) * df (rn i) (rn k) + df (zn j) (zn l) * df (zn j) (zn l) + ern i + ezn j + ern k + ezn l) + 4 * ↑(rn i * rn k) * ((1 - cos φ) / 2)) ≤ 2 ^ 34
  replace this : (2 ^ 44 * Ker c (node c i j) (node c k l) φ / W) * √(4096 ^ 2 * DD (node c i j) (node c k l) φ) ≤ 2 ^ 34 := by
    convert this using 2
    --> ⊢ … = ∑ m ∈ range 4, (2 ^ 44 * ∑ a ∈ range (rk c m), FF c i j m a * FF c k l m a + ↑(if m = 0 then p else 0) - ↑(if m = 0 then 2251799813685248 else 0)) / ↑W * cos (↑m * φ)
    · simp [Ker, Kf, sum_range_succ, node, ← hp, uu, th, UU]; ring
    --> ⊢ … = √(↑(df (rn i) (rn k) * df (rn i) (rn k) + df (zn j) (zn l) * df (zn j) (zn l) + ern i + ezn j + ern k + ezn l) + 4 * ↑(rn i * rn k) * ((1 - cos φ) / 2))
    · congr 1; push_cast [cast_df, abs_mul_abs_self]; simp only [DD, node, gr, gz, ep]; ring
  rw [sqrt_mul (by positivity), sqrt_sq (by positivity), div_mul_eq_mul_div, div_le_iff₀ W0, ← hW] at this
  --> this : … * (4096 * √(DD (node c i j) (node c k l) φ)) ≤ 2 ^ 34 * ↑(wn c j i + wn c l k)
  show _ ≤ 1 * ((wn c j i : ℝ) / 4194304 + wn c l k / 4194304)
  --> ⊢ … ≤ 1 * (↑(wn c j i) / 4194304 + ↑(wn c l k) / 4194304)
  push_cast at this; /-> this : … ≤ 2 ^ 34 * (↑(wn c j i) + ↑(wn c l k)) -/ linarith
lemma good_nn (F : Facts) (hc : c < 2) {k l} (hi : i < nI + 1) (hj : j < nJ + 1) (hk : k < nI + 1) (hl : l < nJ + 1) :
    Good c 1 (node c i j) (node c k l) := by
  have H (j) (hj : j < nJ + 1) (l) (hl : l < nJ + 1) (i) (hi : i < nI + 1) (k) (hk : k < i + 1) : chk c i j k l = 0 := by
    have := F.2.2.2.2.2.2.2.2.2.2.1 c hc (j / 3) (by omega) i hi
    --> this : chk3 c i (3 * (j / 3)) (3 * (j / 3) + 1) (3 * (j / 3) + 2) = 0
    rw [chk3_eq] at this
    --> this : ∑ l ∈ range (nJ + 1), ∑ k ∈ range (i + 1), (chk c i (3 * (j / 3)) k l + chk c i (3 * (j / 3) + 1) k l + chk c i (3 * (j / 3) + 2) k l) = 0
    have := sum_eq_zero_iff.1 (sum_eq_zero_iff.1 this l (mem_range.2 hl)) k (mem_range.2 hk)
    --> this : chk c i (3 * (j / 3)) k l + chk c i (3 * (j / 3) + 1) k l + chk c i (3 * (j / 3) + 2) k l = 0
    obtain e | e | e : j = 3 * (j / 3) ∨ j = 3 * (j / 3) + 1 ∨ j = 3 * (j / 3) + 2 := by omega
    all_goals rw [e]; omega
  rcases le_total k i with h | h
  --> h : k ≤ i
  · exact chk_ok (H j hj l hl i hi k (by omega))
  --> h : i ≤ k
  · exact (chk_ok (H l hl j hj k hk i (by omega))).symm

lemma harm {t a b q : ℝ} (u : U01 t) (hq : 0 ≤ q) (h : a < b) :
    (lp t a b ^ 2 + q) * lp t (1 / (a ^ 2 + q + 3 / 4 * (b - a) ^ 2)) (1 / (b ^ 2 + q + 3 / 4 * (b - a) ^ 2)) ≤ 1 := by
  have h0 := sub_pos.2 h
  --> h0 : 0 < b - a
  have p1 : 0 < a ^ 2 + q + 3 / 4 * (b - a) ^ 2 := by positivity
  have p2 : 0 < b ^ 2 + q + 3 / 4 * (b - a) ^ 2 := by positivity
  have g : 0 ≤ 3 / 4 - (3 / 4 - t * (1 - t)) ^ 2 / 3 := by nlinarith [u.p, qtr t]
  have := u.p
  --> this : 0 ≤ t * (1 - t)
  have : 0 ≤ q * (t * (1 - t) + 3 / 4) * (b - a) ^ 2 + 3 / 4 * ((b - a) * (2 * t - 1) * lp t a b - 4 / 3 * (3 / 4 - t * (1 - t)) * (b - a) ^ 2) ^ 2 +
    (b - a) ^ 4 * (3 / 4 - (3 / 4 - t * (1 - t)) ^ 2 / 3) := by positivity
  unfold lp at *
  --> this : 0 ≤ … + 3 / 4 * ((b - a) * (2 * t - 1) * ((1 - t) * a + t * b) - …) ^ 2 + …
  --> ⊢ (((1 - t) * a + t * b) ^ 2 + q) * ((1 - t) * … + t * …) ≤ 1
  rw [mul_one_div, mul_one_div, div_add_div _ _ p1.ne' p2.ne', ← mul_div_assoc, div_le_one (mul_pos p1 p2)]
  --> ⊢ (((1 - t) * a + t * b) ^ 2 + q) * ((1 - t) * (b ^ 2 + q + 3 / 4 * (b - a) ^ 2) + (a ^ 2 + q + 3 / 4 * (b - a) ^ 2) * t) ≤ (a ^ 2 + q + 3 / 4 * (b - a) ^ 2) * (b ^ 2 + q + 3 / 4 * (b - a) ^ 2)
  linarith
lemma mix1 {t a b q κ D D0 D1 K0 K1 w0 w1 w : ℝ} (u : U01 t) (hL : 0 ≤ L) (hw : 0 ≤ w)
    (k0 : K0 * √D0 ≤ L * (w0 + w)) (k1 : K1 * √D1 ≤ L * (w1 + w)) (hκ : 0 ≤ κ) (hq : 0 ≤ q) (h : a < b)
    (d0 : a ^ 2 + q + 3 / 4 * (b - a) ^ 2 ≤ D0) (d1 : b ^ 2 + q + 3 / 4 * (b - a) ^ 2 ≤ D1) (d : D ≤ κ ^ 2 * (lp t a b ^ 2 + q)) :
    lp t K0 K1 * √D ≤ L * κ * (√(lp t (w0 ^ 2) (w1 ^ 2)) + w) := by
  have h0 := sub_pos.2 h
  --> h0 : 0 < b - a
  have p0 : 0 < D0 := lt_of_lt_of_le (by positivity) d0
  have p1 : 0 < D1 := lt_of_lt_of_le (by positivity) d1
  rw [← le_div_iff₀ (sqrt_pos.2 ‹_›), div_eq_mul_one_div] at k0 k1
  --> k0 : K0 ≤ L * (w0 + w) * (1 / √D0);  k1 : K1 ≤ L * (w1 + w) * (1 / √D1)
  have H : √D ^ 2 * lp t ((1 / √D0) ^ 2) ((1 / √D1) ^ 2) ≤ κ ^ 2 := by
    rw [one_div_pow, one_div_pow, sq_sqrt p0.le, sq_sqrt p1.le, sq_sqrt']
    --> ⊢ max D 0 * lp t (1 / D0) (1 / D1) ≤ κ ^ 2
    refine (mul_le_mul (max_le d (by positivity)) (u.le (one_div_le_one_div_of_le (by positivity) d0) (one_div_le_one_div_of_le (by positivity) d1))
      (u.nn (by positivity) (by positivity)) (by positivity)).trans ?_
    --> ⊢ κ ^ 2 * (lp t a b ^ 2 + q) * lp t (1 / (a ^ 2 + q + 3 / 4 * (b - a) ^ 2)) (1 / (b ^ 2 + q + 3 / 4 * (b - a) ^ 2)) ≤ κ ^ 2
    rw [mul_assoc]; /-> ⊢ κ ^ 2 * ((lp t a b ^ 2 + q) * …) ≤ κ ^ 2 -/ exact mul_le_of_le_one_right (sq_nonneg _) (harm u hq h)
  generalize 1 / √D0 = x at *
  --> x : ℝ;  k0 : K0 ≤ L * (w0 + w) * x;  H : √D ^ 2 * lp t (x ^ 2) ((1 / √D1) ^ 2) ≤ κ ^ 2
  generalize 1 / √D1 = z at *
  --> z : ℝ;  k1 : K1 ≤ L * (w1 + w) * z;  H : √D ^ 2 * lp t (x ^ 2) (z ^ 2) ≤ κ ^ 2
  have W : lp t ((w0 + w) ^ 2) ((w1 + w) ^ 2) ≤ (√(lp t (w0 ^ 2) (w1 ^ 2)) + w) ^ 2 := by
    have a := sq_sqrt (u.nn (sq_nonneg w0) (sq_nonneg w1))
    --> h : a✝ < b;  d0 : a✝ ^ 2 + q + 3 / 4 * (b - a✝) ^ 2 ≤ D0;  d1 : b ^ 2 + q + 3 / 4 * (b - a✝) ^ 2 ≤ D1
    --> d : D ≤ κ ^ 2 * (lp t a✝ b ^ 2 + q);  h0 : 0 < b - a✝
    --> a : √(lp t (w0 ^ 2) (w1 ^ 2)) ^ 2 = lp t (w0 ^ 2) (w1 ^ 2)
    have b := mul_le_mul_of_nonneg_left (le_sqrt_of_sq_le (u.sq w0 w1)) hw
    --> h : a✝ < b✝;  d0 : a✝ ^ 2 + q + 3 / 4 * (b✝ - a✝) ^ 2 ≤ D0
    --> d1 : b✝ ^ 2 + q + 3 / 4 * (b✝ - a✝) ^ 2 ≤ D1;  d : D ≤ κ ^ 2 * (lp t a✝ b✝ ^ 2 + q);  h0 : 0 < b✝ - a✝
    --> b : w * lp t w0 w1 ≤ w * √(lp t (w0 ^ 2) (w1 ^ 2))
    generalize √(lp t (w0 ^ 2) (w1 ^ 2)) = s at *
    --> s : ℝ;  a : s ^ 2 = lp t (w0 ^ 2) (w1 ^ 2);  b : w * lp t w0 w1 ≤ w * s
    --> ⊢ lp t ((w0 + w) ^ 2) ((w1 + w) ^ 2) ≤ (s + w) ^ 2
    unfold lp at a b ⊢; /-> a : s ^ 2 = (1 - t) * w0 ^ 2 + t * w1 ^ 2;  b : w * ((1 - t) * w0 + t * w1) ≤ w * s  ⊢ (1 - t) * (w0 + w) ^ 2 + t * (w1 + w) ^ 2 ≤ (s + w) ^ 2 -/ linarith
  have CS : lp t ((w0 + w) * x) ((w1 + w) * z) ^ 2 ≤ lp t ((w0 + w) ^ 2) ((w1 + w) ^ 2) * lp t (x ^ 2) (z ^ 2) := by
    unfold lp; /-> ⊢ ((1 - t) * ((w0 + w) * x) + t * ((w1 + w) * z)) ^ 2 ≤ ((1 - t) * (w0 + w) ^ 2 + t * (w1 + w) ^ 2) * ((1 - t) * x ^ 2 + t * z ^ 2) -/ linarith [mul_nonneg u.p (sq_nonneg ((w0 + w) * z - (w1 + w) * x))]
  have : lp t ((w0 + w) * x) ((w1 + w) * z) * √D ≤ κ * (√(lp t (w0 ^ 2) (w1 ^ 2)) + w) := le_of_sq_le_sq (by
    --> ⊢ (lp t ((w0 + w) * x) ((w1 + w) * z) * √D) ^ 2 ≤ (κ * (√(lp t (w0 ^ 2) (w1 ^ 2)) + w)) ^ 2
    linarith [mul_le_mul_of_nonneg_right CS (sq_nonneg √D), mul_le_mul W H (mul_nonneg (sq_nonneg _) (u.nn (sq_nonneg _) (sq_nonneg _))) (sq_nonneg _)]) (by positivity)
  refine (mul_le_mul_of_nonneg_right (u.le k0 k1) (sqrt_nonneg _)).trans ?_
  --> ⊢ lp t (L * (w0 + w) * x) (L * (w1 + w) * z) * √D ≤ L * κ * (√(lp t (w0 ^ 2) (w1 ^ 2)) + w)
  rw [mul_assoc L κ]
  --> ⊢ lp t (L * (w0 + w) * x) (L * (w1 + w) * z) * √D ≤ L * (κ * (√(lp t (w0 ^ 2) (w1 ^ 2)) + w))
  exact le_trans (le_of_eq (by unfold lp; ring)) (mul_le_mul_of_nonneg_left this hL)
def mix (t ρ z ε : ℝ) (A B : Atom) : Atom :=
  ⟨ρ, z, ε, √(lp t (A.w ^ 2) (B.w ^ 2)), lp t A.u B.u, lp t A.th B.th, lp t A.U B.U, fun m k => lp t (A.F m k) (B.F m k)⟩
lemma lp_sum (t : ℝ) (s : Finset ℕ) (f g : ℕ → ℝ) : ∑ k ∈ s, lp t (f k) (g k) = lp t (∑ k ∈ s, f k) (∑ k ∈ s, g k) := by
  simp only [lp, sum_add_distrib, mul_sum]
lemma lp_mul (t a b c : ℝ) : lp t a b * c = lp t (a * c) (b * c) := by unfold lp; /-> ⊢ ((1 - t) * a + t * b) * c = (1 - t) * (a * c) + t * (b * c) -/ ring
lemma Ker_mix (t ρ z ε A A' φ) : Ker c (mix t ρ z ε A A') B φ = lp t (Ker c A B φ) (Ker c A' B φ) := by
  simp only [Ker, Kf, mix, lp_mul, lp_sum]; unfold lp; ring
def edge (c i j : ℕ) (z : ℝ) : Atom := mix (muz j z) (gr i) z (ern i / 16777216) (node c i j) (node c i (j + 1))
def cel (c i j : ℕ) (y : Space) : Atom := mix (lam i (ss y)) (√(ss y)) (y 2) 0 (edge c i j (y 2)) (edge c (i + 1) j (y 2))
lemma lp_sub (t a b c : ℝ) : lp t (a - c) (b - c) = lp t a b - c := by unfold lp; /-> ⊢ (1 - t) * (a - c) + t * (b - c) = (1 - t) * a + t * b - c -/ ring
lemma good_cel (F : Facts) (hL : 0 ≤ L) (e : 0 ≤ B.ε) (w : 0 ≤ B.w) (H : ∀ i < nI + 1, ∀ j < nJ + 1, Good c L (node c i j) B)
    (h : In i j y) : Good c (L * (8193 / 8192)) (cel c i j y) B := fun φ => by
  --> ⊢ Ker c (cel c i j y) B φ * √(DD (cel c i j y) B φ) ≤ L * (8193 / 8192) * ((cel c i j y).w + B.w)
  have hi := h.i'
  --> hi : i < nI
  have hj := h.j'
  --> hj : j < nJ
  have cs := mul_nonneg (sq_nonneg B.ρ) (sub_nonneg.2 (cos_sq_le_one φ))
  --> cs : 0 ≤ B.ρ ^ 2 * (1 - cos φ ^ 2)
  have E : ∀ i < nI + 1, Ker c (edge c i j (y 2)) B φ * √(DD (edge c i j (y 2)) B φ) ≤ L * 1 * ((edge c i j (y 2)).w + B.w) := fun i hi => by
    --> h : In i✝ j y;  hi✝ : i✝ < nI;  hi : i < nI + 1
    --> ⊢ Ker c (edge c i j (y.ofLp 2)) B φ * √(DD (edge c i j (y.ofLp 2)) B φ) ≤ L * 1 * ((edge c i j (y.ofLp 2)).w + B.w)
    rw [edge, Ker_mix]
    --> ⊢ lp (muz j (y.ofLp 2)) (Ker c (node c i j) B φ) (Ker c (node c i (j + 1)) B φ) * √(DD (mix (muz j (y.ofLp 2)) (gr i) (y.ofLp 2) (↑(ern i) / 16777216) (node c i j) (node c i (j + 1))) B φ) ≤ L * 1 * ((mix (muz j (y.ofLp 2)) (gr i) (y.ofLp 2) (↑(ern i) / 16777216) (node c i j) (node c i (j + 1))).w + B.w)
    have z0 := F.2.2.1.2 j hj 0 (by simp)
    --> z0 : 3 / 4 * dz j ^ 2 ≤ ↑(ezn (j + 0)) / 16777216
    have z1 := F.2.2.1.2 j hj 1 (by simp)
    --> z1 : 3 / 4 * dz j ^ 2 ≤ ↑(ezn (j + 1)) / 16777216
    simp only [dz, add_zero] at z0 z1
    --> z1 : 3 / 4 * (gz (j + 1) - gz j) ^ 2 ≤ ↑(ezn (j + 1)) / 16777216
    --> z0 : 3 / 4 * (gz (j + 1) - gz j) ^ 2 ≤ ↑(ezn j) / 16777216
    refine mix1 (a := gz j - B.z) (b := gz (j + 1) - B.z) (q := (gr i - B.ρ * cos φ) ^ 2 + B.ρ ^ 2 * (1 - cos φ ^ 2) + ern i / 16777216 + B.ε)
      h.m hL w (H i hi j (by omega) φ) (H i hi (j + 1) (by omega) φ) zero_le_one (by positivity) (by simpa using gz_mono j.lt_succ_self) ?_ ?_ ?_ <;>
    · simp only [DD, node, mix, ep, lp_sub, muz_lp]; linarith
  simp only [mul_one] at E
  --> E : ∀ i < nI + 1, … ≤ L * ((edge c i j (y.ofLp 2)).w + B.w)
  rw [cel, Ker_mix]
  --> ⊢ lp (lam i (ss y)) (Ker c (edge c i j (y.ofLp 2)) B φ) (Ker c (edge c (i + 1) j (y.ofLp 2)) B φ) * √(DD (mix (lam i (ss y)) (√(ss y)) (y.ofLp 2) 0 (edge c i j (y.ofLp 2)) (edge c (i + 1) j (y.ofLp 2))) B φ) ≤ L * (8193 / 8192) * ((mix (lam i (ss y)) (√(ss y)) (y.ofLp 2) 0 (edge c i j (y.ofLp 2)) (edge c (i + 1) j (y.ofLp 2))).w + B.w)
  have z0 := F.2.2.1.1 i hi 0 (by simp)
  --> z0 : 3 / 4 * dr i ^ 2 + 256 * (dr i * kp i) ^ 2 ≤ ↑(ern (i + 0)) / 16777216
  have z1 := F.2.2.1.1 i hi 1 (by simp)
  --> z1 : 3 / 4 * dr i ^ 2 + 256 * (dr i * kp i) ^ 2 ≤ ↑(ern (i + 1)) / 16777216
  have δ : (√(ss y) - lp (lam i (ss y)) (gr i) (gr (i + 1))) ^ 2 ≤ (dr i * kp i / 4) ^ 2 := by
    have a : gr i ≤ √(ss y) := le_sqrt_of_sq_le h.c.1.1
    have b : √(ss y) ≤ gr (i + 1) := sqrt_le_iff.2 ⟨gr_nn _, h.c.1.2.le⟩
    have s := sq_sqrt (ss_nn y)
    --> s : √(ss y) ^ 2 = ss y
    generalize √(ss y) = r at *
    --> r : ℝ;  a : gr i ≤ r;  b : r ≤ gr (i + 1);  s : r ^ 2 = ss y
    --> ⊢ (r - lp (lam i (ss y)) (gr i) (gr (i + 1))) ^ 2 ≤ (dr i * kp i / 4) ^ 2
    have p1 := gr_sum i
    --> p1 : 0 < gr i + gr (i + 1)
    have p2 := ds_pos i
    --> p2 : 0 < ds i
    have : r - lp (lam i (ss y)) (gr i) (gr (i + 1)) = (r - gr i) * (gr (i + 1) - r) / (gr i + gr (i + 1)) := by
      simp only [← s, lp, lam, ds, gs] at p2 ⊢; field_simp; /-> p2 : 0 < gr (i + 1) ^ 2 - gr i ^ 2  ⊢ (r * (gr (i + 1) ^ 2 - gr i ^ 2) - (gr i * (gr (i + 1) ^ 2 - gr i ^ 2 - (r ^ 2 - gr i ^ 2)) + (r ^ 2 - gr i ^ 2) * gr (i + 1))) * (gr i + gr (i + 1)) = (gr (i + 1) ^ 2 - gr i ^ 2) * (r - gr i) * (gr (i + 1) - r) -/ ring
    rw [this, show dr i * kp i / 4 = dr i ^ 2 / 4 / (gr i + gr (i + 1)) by rw [kp]; /-> ⊢ dr i * (dr i / (gr i + gr (i + 1))) / 4 = dr i ^ 2 / 4 / (gr i + gr (i + 1)) -/ ring]
    --> ⊢ ((r - gr i) * (gr (i + 1) - r) / (gr i + gr (i + 1))) ^ 2 ≤ (dr i ^ 2 / 4 / (gr i + gr (i + 1))) ^ 2
    refine pow_le_pow_left₀ (div_nonneg (mul_nonneg (by linarith) (by linarith)) p1.le) (div_le_div_of_nonneg_right ?_ p1.le) 2
    --> ⊢ (r - gr i) * (gr (i + 1) - r) ≤ dr i ^ 2 / 4
    rw [dr]; /-> ⊢ (r - gr i) * (gr (i + 1) - r) ≤ (gr (i + 1) - gr i) ^ 2 / 4 -/ linarith [sq_nonneg (2 * r - gr i - gr (i + 1))]
  generalize dr i * kp i = d at *
  --> d : ℝ;  z0 : 3 / 4 * dr i ^ 2 + 256 * d ^ 2 ≤ ↑(ern (i + 0)) / 16777216
  --> z1 : 3 / 4 * dr i ^ 2 + 256 * d ^ 2 ≤ ↑(ern (i + 1)) / 16777216
  --> δ : (√(ss y) - lp (lam i (ss y)) (gr i) (gr (i + 1))) ^ 2 ≤ (d / 4) ^ 2
  simp only [dr, add_zero] at z0 z1
  --> z1 : 3 / 4 * (gr (i + 1) - gr i) ^ 2 + 256 * d ^ 2 ≤ ↑(ern (i + 1)) / 16777216
  --> z0 : 3 / 4 * (gr (i + 1) - gr i) ^ 2 + 256 * d ^ 2 ≤ ↑(ern i) / 16777216
  refine mix1 (a := gr i - B.ρ * cos φ) (b := gr (i + 1) - B.ρ * cos φ) (q := (y 2 - B.z) ^ 2 + B.ρ ^ 2 * (1 - cos φ ^ 2) + 256 * d ^ 2 + B.ε)
    h.l hL w (E i (by omega)) (E (i + 1) (by omega)) (by norm_num) (by positivity) (by simpa using gr_mono i.lt_succ_self) ?_ ?_ ?_ <;>
    simp only [DD, edge, mix, lp_sub]
  --> ⊢ (gr i - B.ρ * cos φ) ^ 2 + ((y.ofLp 2 - B.z) ^ 2 + B.ρ ^ 2 * (1 - cos φ ^ 2) + 256 * d ^ 2 + B.ε) + 3 / 4 * (gr (i + 1) - B.ρ * cos φ - (gr i - B.ρ * cos φ)) ^ 2 ≤ gr i ^ 2 + B.ρ ^ 2 - 2 * gr i * B.ρ * cos φ + (y.ofLp 2 - B.z) ^ 2 + ↑(ern i) / 16777216 + B.ε
  · linarith
  --> ⊢ (gr (i + 1) - B.ρ * cos φ) ^ 2 + ((y.ofLp 2 - B.z) ^ 2 + B.ρ ^ 2 * (1 - cos φ ^ 2) + 256 * d ^ 2 + B.ε) + 3 / 4 * (gr (i + 1) - B.ρ * cos φ - (gr i - B.ρ * cos φ)) ^ 2 ≤ gr (i + 1) ^ 2 + B.ρ ^ 2 - 2 * gr (i + 1) * B.ρ * cos φ + (y.ofLp 2 - B.z) ^ 2 + ↑(ern (i + 1)) / 16777216 + B.ε
  · linarith
  --> ⊢ √(ss y) ^ 2 + B.ρ ^ 2 - 2 * √(ss y) * B.ρ * cos φ + (y.ofLp 2 - B.z) ^ 2 + 0 + B.ε ≤ (8193 / 8192) ^ 2 * ((lp (lam i (ss y)) (gr i) (gr (i + 1)) - B.ρ * cos φ) ^ 2 + ((y.ofLp 2 - B.z) ^ 2 + B.ρ ^ 2 * (1 - cos φ ^ 2) + 256 * d ^ 2 + B.ε))
  generalize lp (lam i (ss y)) (gr i) (gr (i + 1)) = r at *
  --> r : ℝ;  δ : (√(ss y) - r) ^ 2 ≤ (d / 4) ^ 2  ⊢ … ≤ (8193 / 8192) ^ 2 * ((r - B.ρ * cos φ) ^ 2 + …)
  linarith [sq_nonneg (r - B.ρ * cos φ - 4096 * (√(ss y) - r)), sq_nonneg (r - B.ρ * cos φ), sq_nonneg d, sq_nonneg (y 2 - B.z)]
def far (c : ℕ) (y : Space) : Atom := ⟨√(ss y), y 2, 0, fk c * ‖y‖ ^ 3, fu c * ‖y‖ ^ 2, ft c * ‖y‖ ^ 2, 0,
  fun m k => if k = 0 then (if m = 0 then fg c * y 2 else if m = 1 then fg c * √(ss y) else 0) else 0⟩
lemma Kf_far (F : Facts) (hc : c < 2) (φ) : Kf c (far c y) B φ = fg c * y 2 * B.F 0 0 + fg c * √(ss y) * B.F 1 0 * cos φ := by
  obtain ⟨a, b, -⟩ := F.2.2.2.1 c hc
  --> a : 0 < rk c 0;  b : 0 < rk c 1
  simp [Kf, far, sum_range_succ, a, b]
lemma DD_nn (a : 0 ≤ A.ε) (b : 0 ≤ B.ε) (φ) : 0 ≤ DD A B φ := by
  unfold DD; /-> ⊢ 0 ≤ A.ρ ^ 2 + B.ρ ^ 2 - 2 * A.ρ * B.ρ * cos φ + (A.z - B.z) ^ 2 + A.ε + B.ε -/ linarith [mul_nonneg (sq_nonneg B.ρ) (sub_nonneg.2 (cos_sq_le_one φ)), sq_nonneg (A.ρ - B.ρ * cos φ), sq_nonneg (A.z - B.z)]
lemma am3 {k r a D : ℝ} (hk : 0 ≤ k) (hr : 0 ≤ r) (ha : 0 ≤ a) (hD : 0 ≤ D) : k * (3 / 2 * a * r ^ 2 - a ^ 3 * D / 2) * √D ≤ k * r ^ 3 := by
  have : 0 ≤ k * (r - a * √D) ^ 2 * (2 * r + a * √D) := by positivity
  nth_rw 1 [← sq_sqrt hD]; /-> ⊢ k * (3 / 2 * a * r ^ 2 - a ^ 3 * √D ^ 2 / 2) * √D ≤ k * r ^ 3 -/ linarith
lemma nsr (y : Space) : ‖y‖ ^ 2 = √(ss y) ^ 2 + y 2 ^ 2 := by rw [sq_sqrt (ss_nn y), nss]
lemma good_ff (F : Facts) (hc : c < 2) (y x) : Good c 1 (far c y) (far c x) := fun φ => by
  --> ⊢ Ker c (far c y) (far c x) φ * √(DD (far c y) (far c x) φ) ≤ 1 * ((far c y).w + (far c x).w)
  obtain ⟨-, -, k, -, a, b, -⟩ := F.2.2.2.1 c hc
  --> k : 0 ≤ fk c;  a : 2 * 0.65 ^ 3 * fk c ≤ fg c ^ 2;  b : fg c ^ 2 / 2 + fu c ≤ 0.975 * fk c
  have D := DD_nn (A := far c y) (B := far c x) le_rfl le_rfl φ
  --> D : 0 ≤ DD (far c y) (far c x) φ
  rw [one_mul]
  --> ⊢ Ker c (far c y) (far c x) φ * √(DD (far c y) (far c x) φ) ≤ (far c y).w + (far c x).w
  refine le_trans ?_ (add_le_add (am3 (a := 0.65) k (norm_nonneg y) (by norm_num) D) (am3 (a := 0.65) k (norm_nonneg x) (by norm_num) D))
  --> ⊢ … ≤ fk c * (3 / 2 * 0.65 * ‖y‖ ^ 2 - 0.65 ^ 3 * DD (far c y) (far c x) φ / 2) * √(DD (far c y) (far c x) φ) + fk c * (3 / 2 * 0.65 * ‖x‖ ^ 2 - 0.65 ^ 3 * DD (far c y) (far c x) φ / 2) * √(DD (far c y) (far c x) φ)
  rw [← add_mul]; gcongr ?_ * _
  --> ⊢ Ker c (far c y) (far c x) φ ≤ … + …
  have a1 := mul_le_mul_of_nonneg_right a D
  --> a1 : 2 * 0.65 ^ 3 * fk c * DD (far c y) (far c x) φ ≤ fg c ^ 2 * DD (far c y) (far c x) φ
  have b1 := mul_le_mul_of_nonneg_right b (add_nonneg (sq_nonneg ‖y‖) (sq_nonneg ‖x‖))
  --> b1 : (fg c ^ 2 / 2 + fu c) * (‖y‖ ^ 2 + ‖x‖ ^ 2) ≤ 0.975 * fk c * (‖y‖ ^ 2 + ‖x‖ ^ 2)
  rw [Ker, Kf_far F hc]
  --> ⊢ fg c * y.ofLp 2 * (far c x).F 0 0 + fg c * √(ss y) * (far c x).F 1 0 * cos φ + ((far c y).u + (far c x).u + (far c y).th * (far c x).U + (far c y).U * (far c x).th) ≤ …
  simp only [DD, far, nsr, if_true, one_ne_zero, if_false] at a1 b1 ⊢
  --> a1 : 2 * 0.65 ^ 3 * fk c * (√(ss y) ^ 2 + √(ss x) ^ 2 - 2 * √(ss y) * √(ss x) * cos φ + (y.ofLp 2 - x.ofLp 2) ^ 2 + 0 + 0) ≤ fg c ^ 2 * (√(ss y) ^ 2 + √(ss x) ^ 2 - 2 * √(ss y) * √(ss x) * cos φ + (y.ofLp 2 - x.ofLp 2) ^ 2 + 0 + 0)
  --> b1 : (fg c ^ 2 / 2 + fu c) * (√(ss y) ^ 2 + y.ofLp 2 ^ 2 + (√(ss x) ^ 2 + x.ofLp 2 ^ 2)) ≤ 0.975 * fk c * (√(ss y) ^ 2 + y.ofLp 2 ^ 2 + (√(ss x) ^ 2 + x.ofLp 2 ^ 2))
  --> ⊢ (long)
  linarith
lemma wp_nn (c i j) : 0 ≤ wp c i j := by unfold wp; /-> ⊢ 0 ≤ ↑(wn c j i) / 4194304 -/ positivity
lemma ep_nn (i j) : 0 ≤ ep i j := by unfold ep; /-> ⊢ 0 ≤ ↑(ern i) / 16777216 + ↑(ezn j) / 16777216 -/ positivity
lemma good_fn (F : Facts) (hc : c < 2) (h : Far y) (hi : i < nI + 1) (hj : j < nJ + 1) : Good c 1 (far c y) (node c i j) := fun φ => by
  --> ⊢ Ker c (far c y) (node c i j) φ * √(DD (far c y) (node c i j) φ) ≤ 1 * ((far c y).w + (node c i j).w)
  obtain ⟨-, -, k, -, -, -, H⟩ := F.2.2.2.1 c hc
  --> k : 0 ≤ fk c;  H : ∀ i < nI + 1, ∀ j < nJ + 1, fch c i j (fx c 0 i j) (fx c 1 i j) (fx c 2 i j) = 0
  specialize H i hi j hj
  --> H : fch c i j (fx c 0 i j) (fx c 1 i j) (fx c 2 i j) = 0
  simp only [fch, ite_eq_left_iff, one_ne_zero, imp_false, not_not] at H
  obtain ⟨a, b, n, hA, hC, H⟩ := H
  --> a : 0 ≤ fx c 0 i j;  b : 0 ≤ fx c 1 i j;  n : 0 ≤ fx c 2 i j
  --> hA : 0 ≤ 3 / 2 * fk c * fx c 0 i j - (fk c * fx c 0 i j ^ 3 + wp c i j * fx c 1 i j ^ 3) / 2 - fu c - ft c * UU c i j - fx c 2 i j
  --> hC : 0 ≤ 3 / 2 * wp c i j * fx c 1 i j - (fk c * fx c 0 i j ^ 3 + wp c i j * fx c 1 i j ^ 3) / 2 * (gr i ^ 2 + gz j ^ 2 + ep i j) - uu c i j + 16384 * fx c 2 i j
  have D := DD_nn (A := far c y) (B := node c i j) le_rfl (ep_nn _ _) φ
  --> D : 0 ≤ DD (far c y) (node c i j) φ
  have := add_le_add (am3 k (norm_nonneg y) a D) (am3 (wp_nn c i j) zero_le_one b D)
  --> this : fk c * (3 / 2 * fx c 0 i j * ‖y‖ ^ 2 - fx c 0 i j ^ 3 * DD (far c y) (node c i j) φ / 2) * √(DD (far c y) (node c i j) φ) + wp c i j * (3 / 2 * fx c 1 i j * 1 ^ 2 - fx c 1 i j ^ 3 * DD (far c y) (node c i j) φ / 2) * √(DD (far c y) (node c i j) φ) ≤ fk c * ‖y‖ ^ 3 + wp c i j * 1 ^ 3
  rw [← add_mul, one_pow 3, mul_one] at this
  --> this : (… + …) * √(DD (far c y) (node c i j) φ) ≤ fk c * ‖y‖ ^ 3 + wp c i j
  rw [one_mul]; refine le_trans ?_ this
  --> ⊢ … ≤ (fk c * (3 / 2 * fx c 0 i j * ‖y‖ ^ 2 - fx c 0 i j ^ 3 * DD (far c y) (node c i j) φ / 2) + wp c i j * (3 / 2 * fx c 1 i j * 1 ^ 2 - fx c 1 i j ^ 3 * DD (far c y) (node c i j) φ / 2)) * √(DD (far c y) (node c i j) φ)
  gcongr ?_ * _
  --> ⊢ Ker c (far c y) (node c i j) φ ≤ … + …
  have q : ∀ {A C p q : ℝ}, 0 ≤ A → 0 ≤ C → p ^ 2 + q ^ 2 ≤ 4 * A * C → ∀ x z, -(p * x + q * z) ≤ A * (x ^ 2 + z ^ 2) + C :=
    fun {A C p q} a c h x z => le_of_sq_le_sq (by
      --> hc : c✝ < 2;  k : 0 ≤ fk c✝;  a✝ : 0 ≤ fx c✝ 0 i j;  b : 0 ≤ fx c✝ 1 i j;  n : 0 ≤ fx c✝ 2 i j
      --> hA : 0 ≤ 3 / 2 * fk c✝ * fx c✝ 0 i j - (fk c✝ * fx c✝ 0 i j ^ 3 + wp c✝ i j * fx c✝ 1 i j ^ 3) / 2 - fu c✝ - ft c✝ * UU c✝ i j - fx c✝ 2 i j
      --> hC : 0 ≤ 3 / 2 * wp c✝ i j * fx c✝ 1 i j - (fk c✝ * fx c✝ 0 i j ^ 3 + wp c✝ i j * fx c✝ 1 i j ^ 3) / 2 * (gr i ^ 2 + gz j ^ 2 + ep i j) - uu c✝ i j + 16384 * fx c✝ 2 i j
      --> D : 0 ≤ DD (far c✝ y) (node c✝ i j) φ
      --> this : (fk c✝ * (3 / 2 * fx c✝ 0 i j * ‖y‖ ^ 2 - fx c✝ 0 i j ^ 3 * DD (far c✝ y) (node c✝ i j) φ / 2) + wp c✝ i j * (3 / 2 * fx c✝ 1 i j * 1 ^ 2 - fx c✝ 1 i j ^ 3 * DD (far c✝ y) (node c✝ i j) φ / 2)) * √(DD (far c✝ y) (node c✝ i j) φ) ≤ fk c✝ * ‖y‖ ^ 3 + wp c✝ i j
      --> A C p q : ℝ;  a : 0 ≤ A;  c : 0 ≤ C;  h : p ^ 2 + q ^ 2 ≤ 4 * A * C;  x z : ℝ
      --> ⊢ (-(p * x + q * z)) ^ 2 ≤ (A * (x ^ 2 + z ^ 2) + C) ^ 2
      linarith [mul_le_mul_of_nonneg_right h (add_nonneg (sq_nonneg x) (sq_nonneg z)), sq_nonneg (p * z - q * x), sq_nonneg (A * (x ^ 2 + z ^ 2) - C)]) (by positivity)
  have h1 := q hA hC H (√(ss y) * cos φ) (y 2)
  have h2 := mul_nonneg hA (mul_nonneg (sq_nonneg √(ss y)) (sub_nonneg.2 (cos_sq_le_one φ)))
  --> h2 : 0 ≤ (3 / 2 * fk c * fx c 0 i j - (fk c * fx c 0 i j ^ 3 + wp c i j * fx c 1 i j ^ 3) / 2 - fu c - ft c * UU c i j - fx c 2 i j) * (√(ss y) ^ 2 * (1 - cos φ ^ 2))
  have h3 := mul_le_mul_of_nonneg_left (pow_le_pow_left₀ (by norm_num) (h.norm F) 2) n
  --> h3 : fx c 2 i j * 128 ^ 2 ≤ fx c 2 i j * ‖y‖ ^ 2
  rw [Ker, Kf_far F hc]
  --> ⊢ fg c * y.ofLp 2 * (node c i j).F 0 0 + fg c * √(ss y) * (node c i j).F 1 0 * cos φ + ((far c y).u + (node c i j).u + (far c y).th * (node c i j).U + (far c y).U * (node c i j).th) ≤ …
  simp only [DD, far, node, nsr] at h3 ⊢
  --> h3 : fx c 2 i j * 128 ^ 2 ≤ fx c 2 i j * (√(ss y) ^ 2 + y.ofLp 2 ^ 2)  ⊢ (long)
  linarith
def IsPt (c : ℕ) (y : Space) (A : Atom) : Prop := (∃ i j, In i j y ∧ A = cel c i j y) ∨ (Far y ∧ A = far c y)
lemma ex_pt (c y) : ∃ A, IsPt c y A := by
  rcases where_ y with ⟨i, j, h⟩ | h
  --> i j : ℕ;  h : In i j y
  exacts [⟨_, .inl ⟨i, j, h, rfl⟩⟩, ⟨_, .inr ⟨h, rfl⟩⟩]
lemma IsPt.b (h : IsPt c y A) (F : Facts) (hc : c < 2) : A.ρ = √(ss y) ∧ A.z = y 2 ∧ A.ε = 0 ∧ 0 ≤ A.w := by
  rcases h with ⟨i, j, h, rfl⟩ | ⟨h, rfl⟩
  --> i j : ℕ;  h : In i j y
  --> ⊢ (cel c i j y).ρ = √(ss y) ∧ (cel c i j y).z = y.ofLp 2 ∧ (cel c i j y).ε = 0 ∧ 0 ≤ (cel c i j y).w
  exacts [⟨rfl, rfl, rfl, sqrt_nonneg _⟩, ⟨rfl, rfl, rfl, mul_nonneg (F.2.2.2.1 c hc).2.2.1 (by positivity)⟩]
lemma Good.mono {M} (h : Good c L A B) (a : 0 ≤ A.w) (b : 0 ≤ B.w) (l : L ≤ M) : Good c M A B := fun φ => (h φ).trans (by gcongr)
lemma good_pt (F : Facts) (hc : c < 2) {x} (a : IsPt c y A) (b : IsPt c x B) : Good c LL A B := by
  have h1 : ∀ {x B}, IsPt c x B → ∀ i < nI + 1, ∀ j < nJ + 1, Good c (1 * (8193 / 8192)) (node c i j) B := fun {x B} b i hi j hj => by
    --> b✝ : IsPt c x✝ B✝;  i : ℕ;  hi : i < nI + 1;  j : ℕ;  hj : j < nJ + 1
    --> ⊢ Good c (1 * (8193 / 8192)) (node c i j) B
    have w := (b.b F hc).2.2.2
    --> w : 0 ≤ B.w
    rcases b with ⟨k, l, h, rfl⟩ | ⟨h, rfl⟩
    --> b : IsPt c x✝ B;  k l : ℕ;  h : In k l x;  w : 0 ≤ (cel c k l x).w
    --> ⊢ Good c (1 * (8193 / 8192)) (node c i j) (cel c k l x)
    · exact (good_cel (B := node c i j) F zero_le_one (ep_nn _ _) (wp_nn _ _ _) (fun k hk l hl => good_nn F hc hk hl hi hj) h).symm
    --> b : IsPt c x✝ B;  h : Far x;  w : 0 ≤ (far c x).w
    --> ⊢ Good c (1 * (8193 / 8192)) (node c i j) (far c x)
    · exact ((good_fn F hc h hi hj).mono w (wp_nn _ _ _) (by norm_num)).symm
  have h2 : ∀ {x B i j y}, IsPt c x B → In i j y → Good c LL (cel c i j y) B := fun b h => by
    --> b : IsPt c x✝ B✝;  h : In i✝ j✝ y✝  ⊢ Good c LL (cel c i✝ j✝ y✝) B✝
    convert good_cel F (by norm_num) (b.b F hc).2.2.1.ge (b.b F hc).2.2.2 (h1 b) h using 1; /-> ⊢ LL = 1 * (8193 / 8192) * (8193 / 8192) -/ norm_num [LL]
  rcases id a with ⟨k, l, h, rfl⟩ | ⟨h, rfl⟩
  --> k l : ℕ;  h : In k l y;  a : IsPt c y (cel c k l y)  ⊢ Good c LL (cel c k l y) B
  · exact h2 b h
  --> h : Far y;  a : IsPt c y (far c y)  ⊢ Good c LL (far c y) B
  rcases id b with ⟨k, l, h, rfl⟩ | ⟨h, rfl⟩
  --> k l : ℕ;  h : In k l x;  b : IsPt c x (cel c k l x)  ⊢ Good c LL (far c y) (cel c k l x)
  · exact (h2 a h).symm
  --> h : Far x;  b : IsPt c x (far c x)  ⊢ Good c LL (far c y) (far c x)
  exact (good_ff F hc _ _).mono (a.b F hc).2.2.2 (b.b F hc).2.2.2 (by norm_num [LL])
def uT (c : ℕ) (A : Atom) : ℝ := (9 - c) * A.u + ∑ k ∈ range (rk c 0), bb c k * A.F 0 k - (∑ m ∈ range 4, ∑ k ∈ range (rk c m), A.F m k ^ 2) / 2
lemma uT_mix {t} (u : U01 t) (ρ z ε A B) : lp t (uT c A) (uT c B) ≤ uT c (mix t ρ z ε A B) := by
  have := sum_le_sum (s := range 4) fun m _ => sum_le_sum (s := range (rk c m)) fun k _ => u.sq (A.F m k) (B.F m k)
  --> this : ∑ i ∈ range 4, ∑ i_1 ∈ range (rk c i), lp t (A.F i i_1) (B.F i i_1) ^ 2 ≤ ∑ i ∈ range 4, ∑ i_1 ∈ range (rk c i), lp t (A.F i i_1 ^ 2) (B.F i i_1 ^ 2)
  simp only [uT, mix, mul_comm (bb c _), lp_mul, lp_sum] at this ⊢
  --> this : … ≤ lp t (∑ k ∈ range 4, ∑ k_1 ∈ range (rk c k), A.F k k_1 ^ 2) (∑ k ∈ range 4, ∑ k_1 ∈ range (rk c k), B.F k k_1 ^ 2)
  --> ⊢ (long)
  unfold lp at *; /-> this : ∑ i ∈ range 4, ∑ i_1 ∈ range (rk c i), ((1 - t) * A.F i i_1 + t * B.F i i_1) ^ 2 ≤ (1 - t) * ∑ k ∈ range 4, … + t * ∑ k ∈ range 4, …  ⊢ (long) -/ linarith
lemma uT_cel (h : In i j y) : ni (ut c) i j y ≤ uT c (cel c i j y) :=
  le_trans (h.l.le (uT_mix h.m _ _ _ (node c i j) (node c i (j + 1))) (uT_mix h.m _ _ _ (node c (i + 1) j) (node c (i + 1) (j + 1)))) (uT_mix h.l _ _ _ _ _)
lemma uT_far (F : Facts) (hc : c < 2) : uT c (far c y) = ((9 - c) * fu c - fg c ^ 2 / 2) * ‖y‖ ^ 2 + bb c 0 * fg c * y 2 := by
  obtain ⟨a, b, -⟩ := F.2.2.2.1 c hc
  --> a : 0 < rk c 0;  b : 0 < rk c 1
  simp [uT, far, sum_range_succ, a, b, nsr]; /-> ⊢ (9 - ↑c) * (fu c * (√(ss y) ^ 2 + y.ofLp 2 ^ 2)) + bb c 0 * (fg c * y.ofLp 2) - ((fg c * y.ofLp 2) ^ 2 + (fg c * √(ss y)) ^ 2) / 2 = ((9 - ↑c) * fu c - fg c ^ 2 / 2) * (√(ss y) ^ 2 + y.ofLp 2 ^ 2) + bb c 0 * fg c * y.ofLp 2 -/ ring
lemma ex_ang (y : Space) : ∃ φ, y 0 = √(ss y) * cos φ ∧ y 1 = √(ss y) * sin φ := by
  have : √(ss y) = ‖(⟨y 0, y 1⟩ : ℂ)‖ := by rw [Complex.norm_eq_sqrt_sq_add_sq]; /-> ⊢ √(ss y) = √({ re := y.ofLp 0, im := y.ofLp 1 }.re ^ 2 + { re := y.ofLp 0, im := y.ofLp 1 }.im ^ 2) -/ rfl
  exact ⟨Complex.arg ⟨y 0, y 1⟩, by rw [this, Complex.norm_mul_cos_arg], by rw [this, Complex.norm_mul_sin_arg]⟩
theorem pair_sum (F : Facts) (hc : c < 2) {N : ℕ} (hN : (9 - c : ℝ) = N) {x : Cf (N + 1)} (inj : ∀ i j, i ≠ j → x i ≠ x j)
    {A : Fin (N + 1) → Atom} (h : ∀ i, IsPt c (x i) (A i)) :
    ∑ i, (uT c (A i) + (A i).th * ∑ j, (A (i.succAbove j)).U) ≤ b2 c + ∑ i, LL * (A i).w * rep i x := by
  choose φ p0 p1 using fun i => ex_ang (x i)
  --> φ : Fin (N + 1) → ℝ;  p0 : ∀ (i : Fin (N + 1)), (x i).ofLp 0 = √(ss (x i)) * cos (φ i)
  --> p1 : ∀ (i : Fin (N + 1)), (x i).ofLp 1 = √(ss (x i)) * sin (φ i)
  let f := fun i j => (A i).u + (A i).th * (A j).U - LL * (A i).w * (1 / ‖x i - x j‖)
  have h1 : ∀ i j, i ≠ j → Kf c (A i) (A j) (φ i - φ j) + (f i j + f j i) ≤ 0 := fun i j n => by
    --> i j : Fin (N + 1);  n : i ≠ j  ⊢ Kf c (A i) (A j) (φ i - φ j) + (f i j + f j i) ≤ 0
    have g := good_pt F hc (h i) (h j) (φ i - φ j)
    --> g : Ker c (A i) (A j) (φ i - φ j) * √(DD (A i) (A j) (φ i - φ j)) ≤ LL * ((A i).w + (A j).w)
    obtain ⟨a1, a2, a3, -⟩ := (h i).b F hc
    --> a1 : (A i).ρ = √(ss (x i));  a2 : (A i).z = (x i).ofLp 2;  a3 : (A i).ε = 0
    obtain ⟨b1, b2, b3, -⟩ := (h j).b F hc
    --> b1 : (A j).ρ = √(ss (x j));  b2 : (A j).z = (x j).ofLp 2;  b3 : (A j).ε = 0
    have : DD (A i) (A j) (φ i - φ j) = ‖x i - x j‖ ^ 2 := by
      have : ‖x i - x j‖ ^ 2 = ss (x i) + ss (x j) - 2 * (x i 0 * x j 0 + x i 1 * x j 1) + (x i 2 - x j 2) ^ 2 := by
        simp [nsq, ss]; /-> ⊢ ((x i).ofLp 0 - (x j).ofLp 0) ^ 2 + ((x i).ofLp 1 - (x j).ofLp 1) ^ 2 = (x i).ofLp 0 ^ 2 + (x i).ofLp 1 ^ 2 + ((x j).ofLp 0 ^ 2 + (x j).ofLp 1 ^ 2) - … -/ ring
      rw [this, DD, a1, a2, a3, b1, b2, b3, sq_sqrt (ss_nn _), sq_sqrt (ss_nn _), p0 i, p0 j, p1 i, p1 j, cos_sub]; /-> ⊢ ss (x i) + ss (x j) - 2 * √(ss (x i)) * √(ss (x j)) * (cos (φ i) * cos (φ j) + sin (φ i) * sin (φ j)) + ((x i).ofLp 2 - (x j).ofLp 2) ^ 2 + 0 + 0 = ss (x i) + ss (x j) - 2 * (√(ss (x i)) * cos (φ i) * (√(ss (x j)) * cos (φ j)) + √(ss (x i)) * sin (φ i) * (√(ss (x j)) * sin (φ j))) + ((x i).ofLp 2 - (x j).ofLp 2) ^ 2 -/ ring
    rw [this, sqrt_sq (norm_nonneg _), ← le_div_iff₀ (norm_pos_iff.2 (sub_ne_zero.2 (inj i j n))), div_eq_mul_one_div, Ker] at g
    --> g : Kf c (A i) (A j) (φ i - φ j) + ((A i).u + (A j).u + (A i).th * (A j).U + (A i).U * (A j).th) ≤ LL * ((A i).w + (A j).w) * (1 / ‖x i - x j‖)
    simp only [f, norm_sub_rev (x j)]; /-> ⊢ Kf c (A i) (A j) (φ i - φ j) + ((A i).u + (A i).th * (A j).U - LL * (A i).w * (1 / ‖x i - x j‖) + ((A j).u + (A j).th * (A i).U - LL * (A j).w * (1 / ‖x i - x j‖))) ≤ 0 -/ linarith
  have h2 : ∑ i, ∑ j, (Kf c (A i) (A j) (φ i - φ j) + (f i j + f j i)) ≤ ∑ i, (Kf c (A i) (A i) (φ i - φ i) + (f i i + f i i)) :=
    sum_le_sum fun i _ => by
      --> i : Fin (N + 1);  x✝ : i ∈ univ
      --> ⊢ ∑ j, (Kf c (A i) (A j) (φ i - φ j) + (f i j + f j i)) ≤ Kf c (A i) (A i) (φ i - φ i) + (f i i + f i i)
      rw [Fin.sum_univ_succAbove _ i]; /-> ⊢ … + ∑ i_1, (Kf c (A i) (A (i.succAbove i_1)) (φ i - φ (i.succAbove i_1)) + (f i (i.succAbove i_1) + f (i.succAbove i_1) i)) ≤ Kf c (A i) (A i) (φ i - φ i) + (f i i + f i i) -/ exact add_le_of_nonpos_right (sum_nonpos fun j _ => h1 _ _ (by simp))
  have h3 : ∀ m : ℕ, ∑ i, ∑ j, (∑ k ∈ range (rk c m), (A i).F m k * (A j).F m k) * cos (m * (φ i - φ j)) =
      ∑ k ∈ range (rk c m), ((∑ i, (A i).F m k * cos (m * φ i)) ^ 2 + (∑ i, (A i).F m k * sin (m * φ i)) ^ 2) := fun m => by
    --> m : ℕ
    --> ⊢ ∑ i, ∑ j, (∑ k ∈ range (rk c m), (A i).F m k * (A j).F m k) * cos (↑m * (φ i - φ j)) = ∑ k ∈ range (rk c m), ((∑ i, (A i).F m k * cos (↑m * φ i)) ^ 2 + (∑ i, (A i).F m k * sin (↑m * φ i)) ^ 2)
    simp only [sq, sum_mul_sum, ← sum_add_distrib, sum_comm (s := range _)]
    --> ⊢ … = ∑ x, ∑ y, ∑ x_1 ∈ range (rk c m), ((A x).F m x_1 * cos (↑m * φ x) * ((A y).F m x_1 * cos (↑m * φ y)) + (A x).F m x_1 * sin (↑m * φ x) * ((A y).F m x_1 * sin (↑m * φ y)))
    simp only [sum_mul, mul_sub, cos_sub]
    --> ⊢ ∑ x, ∑ x_1, ∑ i ∈ range (rk c m), (A x).F m i * (A x_1).F m i * (cos (↑m * φ x) * cos (↑m * φ x_1) + sin (↑m * φ x) * sin (↑m * φ x_1)) = …
    exact sum_congr rfl fun _ _ => sum_congr rfl fun _ _ => sum_congr rfl fun _ _ => by ring
  have h4 : 2 * ∑ i, ∑ k ∈ range (rk c 0), bb c k * (A i).F 0 k - ∑ k ∈ range (rk c 0), bb c k ^ 2 ≤ ∑ i, ∑ j, Kf c (A i) (A j) (φ i - φ j) := by
    simp only [Kf, sum_comm (t := range 4), h3]
    --> ⊢ … ≤ ∑ x ∈ range 4, ∑ k ∈ range (rk c x), ((∑ i, (A i).F x k * cos (↑x * φ i)) ^ 2 + (∑ i, (A i).F x k * sin (↑x * φ i)) ^ 2)
    refine le_trans ?_ (single_le_sum (a := 0) (fun _ _ => by positivity) (by simp))
    --> ⊢ … ≤ ∑ k ∈ range (rk c 0), ((∑ i, (A i).F 0 k * cos (↑0 * φ i)) ^ 2 + (∑ i, (A i).F 0 k * sin (↑0 * φ i)) ^ 2)
    rw [sum_comm, mul_sum, ← sum_sub_distrib]
    --> ⊢ ∑ x ∈ range (rk c 0), (2 * ∑ x_1, bb c x * (A x_1).F 0 x - bb c x ^ 2) ≤ …
    refine sum_le_sum fun k _ => ?_
    --> k : ℕ;  x✝ : k ∈ range (rk c 0)  ⊢ 2 * ∑ x, bb c k * (A x).F 0 k - bb c k ^ 2 ≤ … + …
    simp [← mul_sum]; /-> ⊢ 2 * (bb c k * ∑ i, (A i).F 0 k) ≤ (∑ i, (A i).F 0 k) ^ 2 + bb c k ^ 2 -/ linarith [sq_nonneg (∑ i, (A i).F 0 k - bb c k)]
  have h5 : ∀ i, ∑ j, f i j = f i i + (N * (A i).u + (A i).th * ∑ j, (A (i.succAbove j)).U - LL * (A i).w * rep i x) := fun i => by
    --> i : Fin (N + 1)
    --> ⊢ ∑ j, f i j = f i i + (↑N * (A i).u + (A i).th * ∑ j, (A (i.succAbove j)).U - LL * (A i).w * rep i x)
    simp only [rep, Fin.sum_univ_succAbove _ i]; /-> ⊢ f i i + ∑ i_1, f i (i.succAbove i_1) = f i i + (… - LL * (A i).w * (1 / ‖x i - x i‖ + ∑ i_1, 1 / ‖x i - x (i.succAbove i_1)‖)) -/ simp [f, sum_add_distrib, mul_sum]
  have h6 : ∀ i, Kf c (A i) (A i) (φ i - φ i) = ∑ m ∈ range 4, ∑ k ∈ range (rk c m), (A i).F m k ^ 2 := fun i => by simp [Kf, sq]
  simp only [sum_add_distrib, sum_comm (f := fun i j => f j i), h5, h6, sum_sub_distrib, uT, hN, ← sum_div, b2] at h2 ⊢
  --> h2 : ∑ x, ∑ x_1, Kf c (A x) (A x_1) (φ x - φ x_1) + (∑ x, f x x + (∑ x, ↑N * (A x).u + ∑ x, (A x).th * ∑ j, (A (x.succAbove j)).U - ∑ x_1, LL * (A x_1).w * rep x_1 x) + (∑ x, f x x + (∑ x, ↑N * (A x).u + ∑ x, (A x).th * ∑ j, (A (x.succAbove j)).U - ∑ x_1, LL * (A x_1).w * rep x_1 x))) ≤ ∑ x, ∑ m ∈ range 4, ∑ k ∈ range (rk c m), (A x).F m k ^ 2 + (∑ x, f x x + ∑ x, f x x)
  --> ⊢ ∑ x, ↑N * (A x).u + ∑ x, ∑ k ∈ range (rk c 0), bb c k * (A x).F 0 k - (∑ i, ∑ m ∈ range 4, ∑ k ∈ range (rk c m), (A i).F m k ^ 2) / 2 + ∑ x, (A x).th * ∑ j, (A (x.succAbove j)).U ≤ (∑ k ∈ range (rk c 0), bb c k ^ 2) / 2 + ∑ i, LL * (A i).w * rep i x
  linarith
end

section
open Numerics Real
structure Iv where
  a : ℝ
  h : ℝ
  κ : ℝ
  hp : 0 < h
  k : U01 κ
namespace Iv
variable (I J : Iv) {f g f' G G' : ℝ → ℝ} {p q x : ℝ}
def b := I.a + I.h
def t (x : ℝ) := (x - I.a) / I.h
def d (x : ℝ) := (1 + I.κ * (2 * I.t x - 1)) / I.h
def c (x : ℝ) := I.t x + I.κ * (I.t x ^ 2 - I.t x)
def E (f : ℝ → ℝ) := ∫ x in I.a..I.b, I.d x * f x
def C := I.h ^ 2 * (3 + I.κ) / 24
lemma C_nn : 0 ≤ I.C := by have := I.k.1; unfold C; /-> this : 0 ≤ I.κ  ⊢ 0 ≤ I.h ^ 2 * (3 + I.κ) / 24 -/ positivity
lemma ab : I.a ≤ I.b := by unfold b; /-> ⊢ I.a ≤ I.a + I.h -/ linarith [I.hp]
@[simp] lemma ta : I.t I.a = 0 := by simp [t]
@[simp] lemma tb : I.t I.b = 1 := by simp [t, b, I.hp.ne']
@[simp] lemma ca : I.c I.a = 0 := by simp [c]
@[simp] lemma cb : I.c I.b = 1 := by simp [c]
@[fun_prop] lemma t_c : Continuous I.t := by unfold t; /-> ⊢ Continuous fun x => (x - I.a) / I.h -/ fun_prop
@[fun_prop] lemma d_c : Continuous I.d := by unfold d; /-> ⊢ Continuous fun x => (1 + I.κ * (2 * I.t x - 1)) / I.h -/ fun_prop
@[fun_prop] lemma c_c : Continuous I.c := by unfold c; /-> ⊢ Continuous fun x => I.t x + I.κ * (I.t x ^ 2 - I.t x) -/ fun_prop
lemma t_d (x) : HasDerivAt I.t (1 / I.h) x := ((hasDerivAt_id' x).sub_const _).div_const _
lemma c_d (x) : HasDerivAt I.c (I.d x) x :=
  ((I.t_d x).fun_add ((((I.t_d x).fun_pow 2).fun_sub (I.t_d x)).const_mul I.κ)).congr_deriv (by simp [d]; /-> ⊢ I.h⁻¹ + I.κ * (2 * I.t x * I.h⁻¹ - I.h⁻¹) = (1 + I.κ * (2 * I.t x - 1)) / I.h -/ ring)
lemma inn (h : x ∈ Set.Ioo I.a I.b) : U01 (I.t x) ∧ 0 < I.d x ∧ U01 (I.c x) := by
  have a : 0 < I.t x := div_pos (sub_pos.2 h.1) I.hp
  have e : I.t x < 1 := (div_lt_one I.hp).2 (by have := h.2; unfold b at this; /-> this : x < I.a + I.h  ⊢ x - I.a < I.h -/ linarith)
  have u : U01 (I.t x) := ⟨a.le, e.le⟩
  have k0 := I.k.1; have k1 := sub_nonneg.2 I.k.2
  --> k0 : 0 ≤ I.κ;  k1 : 0 ≤ 1 - I.κ
  refine ⟨u, div_pos ?_ I.hp, ?_, ?_⟩
  --> ⊢ 0 < 1 + I.κ * (2 * I.t x - 1)
  · nlinarith [mul_nonneg k1 (sub_pos.2 e).le, mul_nonneg k0 a.le]
  --> ⊢ 0 ≤ I.c x
  · unfold c; /-> ⊢ 0 ≤ I.t x + I.κ * (I.t x ^ 2 - I.t x) -/ nlinarith [mul_nonneg k1 u.p]
  --> ⊢ I.c x ≤ 1
  · unfold c; /-> ⊢ I.t x + I.κ * (I.t x ^ 2 - I.t x) ≤ 1 -/ nlinarith [mul_nonneg k0 u.p]
lemma ftc (hG : ∀ x, HasDerivAt G (G' x) x) (hf : Continuous f) (h : ∀ x, G' x = I.d x * f x) : I.E f = G I.b - G I.a :=
  intervalIntegral.integral_eq_sub_of_hasDerivAt (fun x _ => (hG x).congr_deriv (h x)) ((I.d_c.mul hf).intervalIntegrable _ _)
def H (f : ℝ → ℝ) (p : ℝ) : Prop := Continuous f ∧ I.E f = p
lemma has (f : ℝ → ℝ) (h : Continuous f := by fun_prop) : I.H f (I.E f) := ⟨h, rfl⟩
lemma const (p) : I.H (fun _ => p) p :=
  ⟨continuous_const, by rw [I.ftc (fun x => (I.c_d x).mul_const p) continuous_const fun _ => rfl]; /-> ⊢ I.c I.b * p - I.c I.a * p = p -/ simp⟩
lemma E_mul (p) : I.E (fun x => p * f x) = p * I.E f := by
  simp only [E, ← intervalIntegral.integral_const_mul, mul_left_comm]
section
variable {I}
lemma H.add (h : I.H f p) (k : I.H g q) : I.H (fun x => f x + g x) (p + q) := by
  refine ⟨h.1.add k.1, ?_⟩
  --> ⊢ (I.E fun x => f x + g x) = p + q
  simp only [← h.2, ← k.2, E, mul_add]
  --> ⊢ ∫ (x : ℝ) in I.a..I.b, I.d x * f x + I.d x * g x = (∫ (x : ℝ) in I.a..I.b, I.d x * f x) + ∫ (x : ℝ) in I.a..I.b, I.d x * g x
  exact intervalIntegral.integral_add ((I.d_c.mul h.1).intervalIntegrable _ _) ((I.d_c.mul k.1).intervalIntegrable _ _)
lemma H.mul (h : I.H f p) (q) : I.H (fun x => q * f x) (q * p) := ⟨continuous_const.mul h.1, by rw [E_mul, h.2]⟩
lemma H.congr (h : I.H f p) (k : ∀ x, g x = f x) (l : q = p) : I.H g q := by rwa [funext k, l]
lemma H.sub (h : I.H f p) (k : I.H g q) : I.H (fun x => f x - g x) (p - q) :=
  (h.add (k.mul (-1))).congr (fun _ => by ring) (by ring)
lemma H.ftc (hf : I.H f p) (hG : ∀ x, HasDerivAt G (G' x) x) (h : ∀ x ∈ Set.Ioo I.a I.b, G' x ≤ I.d x * f x) : G I.b - G I.a ≤ p :=
  hf.2 ▸ intervalIntegral.sub_le_integral_of_hasDeriv_right_of_le I.ab (fun x _ => (hG x).continuousAt.continuousWithinAt)
    (fun x _ => (hG x).hasDerivWithinAt) (I.d_c.mul hf.1).integrableOn_Icc h
lemma H.le (h : I.H f p) (k : I.H g q) (l : ∀ x ∈ Set.Ioo I.a I.b, f x ≤ g x) : p ≤ q := by
  simpa using (k.sub h).ftc (fun x => hasDerivAt_const x (0:ℝ)) fun x hx => mul_nonneg (I.inn hx).2.1.le (sub_nonneg.2 (l x hx))
lemma H.cen (h : I.H f p) : I.H (fun x => f x - p) 0 := (h.sub (I.const p)).congr (fun _ => rfl) (by ring)
end
lemma var (h : Continuous f) : I.H (fun x => (f x - I.E f) ^ 2) (I.E (fun x => f x ^ 2) - I.E f ^ 2) :=
  (((I.has fun x => f x ^ 2).sub ((I.has f).mul (2 * I.E f))).add (I.const (I.E f ^ 2))).congr (fun _ => by ring) (by ring)
lemma jen (h : Continuous f) : I.E f ^ 2 ≤ I.E fun x => f x ^ 2 :=
  sub_nonneg.1 ((I.const 0).le (I.var h) fun _ _ => sq_nonneg _)
lemma dc (h : ∀ x, HasDerivAt f (f' x) x) : Continuous f := continuous_iff_continuousAt.2 fun x => (h x).continuousAt
def B (f : ℝ → ℝ) (M : ℝ) := I.d I.b ^ 2 * (f I.b - M) ^ 2 + I.d I.a ^ 2 * (M - f I.a) ^ 2
lemma K (h : ∀ x, HasDerivAt f (f' x) x) (k : Continuous f') : I.B f (I.E f) ≤ I.E (fun x => f' x ^ 2) / 2 := by
  have m := (I.has f (dc h)).cen
  --> m : I.H (fun x => f x - I.E f) 0
  generalize I.E f = M at *
  --> M : ℝ;  m : I.H (fun x => f x - M) 0  ⊢ I.B f M ≤ (I.E fun x => f' x ^ 2) / 2
  obtain ⟨p, hp⟩ : ∃ p, p = f I.b - M := ⟨_, rfl⟩
  obtain ⟨q, hq⟩ : ∃ p, p = M - f I.a := ⟨_, rfl⟩
  have := (((I.has fun x => f' x ^ 2).mul (1 / 2)).add (m.mul (2 * p * I.d I.b ^ 2 - 2 * q * I.d I.a ^ 2))).ftc
    (fun x => (((I.c_d x).fun_mul ((((h x).sub_const M).const_mul 2).fun_sub ((I.c_d x).const_mul p))).const_mul (I.d I.b ^ 2 * p)).fun_add
      ((((I.c_d x).const_sub 1).fun_mul ((((h x).sub_const M).const_mul 2).fun_add (((I.c_d x).const_sub 1).const_mul q))).const_mul (I.d I.a ^ 2 * q))) (fun x hx => by
    --> x : ℝ;  hx : x ∈ Set.Ioo I.a I.b
    --> ⊢ I.d I.b ^ 2 * p * (I.d x * (2 * (f x - M) - p * I.c x) + I.c x * (2 * f' x - p * I.d x)) + I.d I.a ^ 2 * q * (-I.d x * (2 * (f x - M) + q * (1 - I.c x)) + (1 - I.c x) * (2 * f' x + q * -I.d x)) ≤ I.d x * (1 / 2 * f' x ^ 2 + (2 * p * I.d I.b ^ 2 - 2 * q * I.d I.a ^ 2) * (f x - M))
    obtain ⟨-, dp, u⟩ := I.inn hx
    --> dp : 0 < I.d x;  u : U01 (I.c x)
    have e : I.d x ^ 2 = lp (I.c x) (I.d I.a ^ 2) (I.d I.b ^ 2) := by simp only [lp, d, c, ta, tb]; /-> ⊢ ((1 + I.κ * (2 * I.t x - 1)) / I.h) ^ 2 = (1 - (I.t x + I.κ * (I.t x ^ 2 - I.t x))) * ((1 + I.κ * (2 * 0 - 1)) / I.h) ^ 2 + (I.t x + I.κ * (I.t x ^ 2 - I.t x)) * ((1 + I.κ * (2 * 1 - 1)) / I.h) ^ 2 -/ ring
    have := u.nn (sq_nonneg (I.d I.a * (f' x - 2 * q * I.d x))) (sq_nonneg (I.d I.b * (f' x - 2 * p * I.d x)))
    --> this : 0 ≤ lp (I.c x) ((I.d I.a * (f' x - 2 * q * I.d x)) ^ 2) ((I.d I.b * (f' x - 2 * p * I.d x)) ^ 2)
    refine le_of_mul_le_mul_left ?_ dp
    --> ⊢ I.d x * (… + …) ≤ I.d x * (I.d x * …)
    unfold lp at *
    --> e : I.d x ^ 2 = (1 - I.c x) * I.d I.a ^ 2 + I.c x * I.d I.b ^ 2
    --> this : 0 ≤ (1 - I.c x) * (I.d I.a * (f' x - 2 * q * I.d x)) ^ 2 + I.c x * (I.d I.b * (f' x - 2 * p * I.d x)) ^ 2
    linear_combination 1 / 2 * this - f' x ^ 2 / 2 * e)
  --> this : I.d I.b ^ 2 * p * (I.c I.b * (2 * (f I.b - M) - p * I.c I.b)) + I.d I.a ^ 2 * q * ((1 - I.c I.b) * (2 * (f I.b - M) + q * (1 - I.c I.b))) - (I.d I.b ^ 2 * p * (I.c I.a * (2 * (f I.a - M) - p * I.c I.a)) + I.d I.a ^ 2 * q * ((1 - I.c I.a) * (2 * (f I.a - M) + q * (1 - I.c I.a)))) ≤ (1 / 2 * I.E fun x => f' x ^ 2) + (2 * p * I.d I.b ^ 2 - 2 * q * I.d I.a ^ 2) * 0
  simp only [ca, cb, hp, hq] at this
  --> this : I.d I.b ^ 2 * (f I.b - M) * (1 * (2 * (f I.b - M) - (f I.b - M) * 1)) + I.d I.a ^ 2 * (M - f I.a) * ((1 - 1) * (2 * (f I.b - M) + (M - f I.a) * (1 - 1))) - (I.d I.b ^ 2 * (f I.b - M) * (0 * (2 * (f I.a - M) - (f I.b - M) * 0)) + I.d I.a ^ 2 * (M - f I.a) * ((1 - 0) * (2 * (f I.a - M) + (M - f I.a) * (1 - 0)))) ≤ (1 / 2 * I.E fun x => f' x ^ 2) + (2 * (f I.b - M) * I.d I.b ^ 2 - 2 * (M - f I.a) * I.d I.a ^ 2) * 0
  unfold B; /-> ⊢ I.d I.b ^ 2 * (f I.b - M) ^ 2 + I.d I.a ^ 2 * (M - f I.a) ^ 2 ≤ (I.E fun x => f' x ^ 2) / 2 -/ linarith
lemma cs (h : ∀ x, HasDerivAt f (f' x) x) (k : ∀ x, HasDerivAt G (f' x ^ 2) x) (x y) : (f y - f x) ^ 2 ≤ (y - x) * (G y - G x) := by
  wlog l : x < y
  --> this : ∀ {f f' G : ℝ → ℝ}, (∀ (x : ℝ), HasDerivAt f (f' x) x) → (∀ (x : ℝ), HasDerivAt G (f' x ^ 2) x) → ∀ (x y : ℝ), x < y → (f y - f x) ^ 2 ≤ (y - x) * (G y - G x)
  --> l : ¬x < y
  · rcases eq_or_lt_of_le (not_lt.1 l) with rfl | l
    --> l : ¬y < y  ⊢ (f y - f y) ^ 2 ≤ (y - y) * (G y - G y)
    · simp
    --> l : y < x
    · linarith [this h k y x l]
  --> l : x < y
  obtain ⟨s, hs⟩ : ∃ s, f y = f x + s * (y - x) := ⟨(f y - f x) / (y - x), by rw [div_mul_cancel₀ _ (sub_pos.2 l).ne']; /-> ⊢ f y = f x + (f y - f x) -/ ring⟩
  have := monotone_of_hasDerivAt_nonneg (fun x => ((k x).fun_sub ((h x).const_mul (2 * s))).fun_add ((hasDerivAt_id' x).const_mul (s ^ 2)))
    (fun x => by dsimp; nlinarith [sq_nonneg (f' x - s)]) l.le
  --> this : (fun i => G i - 2 * s * f i + s ^ 2 * i) x ≤ (fun i => G i - 2 * s * f i + s ^ 2 * i) y
  simp only [hs] at *
  --> hs : True;  this : G x - 2 * s * f x + s ^ 2 * x ≤ G y - 2 * s * (f x + s * (y - x)) + s ^ 2 * y
  --> ⊢ (f x + s * (y - x) - f x) ^ 2 ≤ (y - x) * (G y - G x)
  nlinarith [mul_le_mul_of_nonneg_left this (sub_pos.2 l).le]
lemma P (h : ∀ x, HasDerivAt f (f' x) x) (k : Continuous f') : I.E (fun x => f x ^ 2) ≤ I.E f ^ 2 + I.C * I.E fun x => f' x ^ 2 := by
  obtain ⟨G, hG⟩ : ∃ G : ℝ → ℝ, ∀ x, HasDerivAt G (f' x ^ 2) x :=
    ⟨_, fun x => ((by fun_prop : Continuous fun x => f' x ^ 2).integral_hasStrictDerivAt 0 x).hasDerivAt⟩
  have cG := dc hG; have h0 := I.hp
  --> cG : Continuous G;  h0 : 0 < I.h
  have m := (I.has f (dc h)).cen
  --> m : I.H (fun x => f x - I.E f) 0
  have v := I.var (dc h)
  --> v : I.H (fun x => (f x - I.E f) ^ 2) ((I.E fun x => f x ^ 2) - I.E f ^ 2)
  have n : I.H I.t (1 / 2 + I.κ / 6) := ⟨I.t_c, by
    --> ⊢ I.E I.t = 1 / 2 + I.κ / 6
    rw [I.ftc (fun x => (((I.t_d x).fun_pow 2).const_mul ((1 - I.κ) / 2)).fun_add (((I.t_d x).fun_pow 3).const_mul (2 * I.κ / 3))) I.t_c
      fun x => by simp [d]; /-> x : ℝ  ⊢ (1 - I.κ) / 2 * (2 * I.t x * I.h⁻¹) + 2 * I.κ / 3 * (3 * I.t x ^ 2 * I.h⁻¹) = (1 + I.κ * (2 * I.t x - 1)) / I.h * I.t x -/ ring]
    --> ⊢ (1 - I.κ) / 2 * I.t I.b ^ 2 + 2 * I.κ / 3 * I.t I.b ^ 3 - ((1 - I.κ) / 2 * I.t I.a ^ 2 + 2 * I.κ / 3 * I.t I.a ^ 3) = 1 / 2 + I.κ / 6
    simp; /-> ⊢ (1 - I.κ) / 2 + 2 * I.κ / 3 = 2⁻¹ + I.κ / 6 -/ ring⟩
  have w := I.has fun x => I.h * (I.t x - (1 / 2 + I.κ / 6)) * G x
  --> w : I.H (fun x => I.h * (I.t x - (1 / 2 + I.κ / 6)) * G x) (I.E fun x => I.h * (I.t x - (1 / 2 + I.κ / 6)) * G x)
  have a := (v.add (I.const (I.E (fun x => f x ^ 2) - I.E f ^ 2))).le ((w.add (I.const (I.E fun x => I.h * (I.t x - (1 / 2 + I.κ / 6)) * G x))).sub (n.cen.mul (I.h * I.E G))) fun x _ => by
    --> x : ℝ;  x✝ : x ∈ Set.Ioo I.a I.b
    --> ⊢ (f x - I.E f) ^ 2 + ((I.E fun x => f x ^ 2) - I.E f ^ 2) ≤ (I.h * (I.t x - (1 / 2 + I.κ / 6)) * G x + I.E fun x => I.h * (I.t x - (1 / 2 + I.κ / 6)) * G x) - I.h * I.E G * (I.t x - (1 / 2 + I.κ / 6))
    have := ((v.sub (m.mul (2 * (f x - I.E f)))).add (I.const ((f x - I.E f) ^ 2))).le
      ((w.sub (n.cen.mul (I.h * G x))).sub (((I.has G).sub (I.const (G x))).mul (I.h * (I.t x - (1 / 2 + I.κ / 6))))) fun y _ => by
      --> y : ℝ;  x✝ : y ∈ Set.Ioo I.a I.b
      --> ⊢ (f y - I.E f) ^ 2 - 2 * (f x - I.E f) * (f y - I.E f) + (f x - I.E f) ^ 2 ≤ I.h * (I.t y - (1 / 2 + I.κ / 6)) * G y - I.h * G x * (I.t y - (1 / 2 + I.κ / 6)) - I.h * (I.t x - (1 / 2 + I.κ / 6)) * (G y - G x)
      have := cs h hG x y
      --> this : (f y - f x) ^ 2 ≤ (y - x) * (G y - G x)
      rw [show y - x = I.h * (I.t y - I.t x) by unfold t; field_simp; ring] at this
      --> this : (f y - f x) ^ 2 ≤ I.h * (I.t y - I.t x) * (G y - G x)
      linarith
    --> this : (I.E fun x => f x ^ 2) - I.E f ^ 2 - 2 * (f x - I.E f) * 0 + (f x - I.E f) ^ 2 ≤ (I.E fun x => I.h * (I.t x - (1 / 2 + I.κ / 6)) * G x) - I.h * G x * 0 - I.h * (I.t x - (1 / 2 + I.κ / 6)) * (I.E G - G x)
    linarith
  --> a : (I.E fun x => f x ^ 2) - I.E f ^ 2 + ((I.E fun x => f x ^ 2) - I.E f ^ 2) ≤ ((I.E fun x => I.h * (I.t x - (1 / 2 + I.κ / 6)) * G x) + I.E fun x => I.h * (I.t x - (1 / 2 + I.κ / 6)) * G x) - I.h * I.E G * 0
  have e := (((I.has fun x => f' x ^ 2).mul I.C).sub w).ftc (fun x => (((((I.t_d x).fun_mul ((I.t_d x).const_sub 1)).fun_mul
    (((I.t_d x).const_mul (2 * I.κ / 3)).const_add ((1 / 2 + I.κ / 6) * (1 - I.κ)))).fun_mul (hG x)).const_mul I.h)) fun x hx => by
      --> x : ℝ;  hx : x ∈ Set.Ioo I.a I.b
      --> ⊢ I.h * (((1 / I.h * (1 - I.t x) + I.t x * -(1 / I.h)) * ((1 / 2 + I.κ / 6) * (1 - I.κ) + 2 * I.κ / 3 * I.t x) + I.t x * (1 - I.t x) * (2 * I.κ / 3 * (1 / I.h))) * G x + I.t x * (1 - I.t x) * ((1 / 2 + I.κ / 6) * (1 - I.κ) + 2 * I.κ / 3 * I.t x) * f' x ^ 2) ≤ I.d x * (I.C * f' x ^ 2 - I.h * (I.t x - (1 / 2 + I.κ / 6)) * G x)
      have t0 := (I.inn hx).1.1; have k0 := I.k.1; have k1 := sub_nonneg.2 I.k.2; have := sub_nonneg.2 (qtr (I.t x))
      --> t0 : 0 ≤ I.t x;  k0 : 0 ≤ I.κ;  k1 : 0 ≤ 1 - I.κ;  this : 0 ≤ 1 / 4 - I.t x * (1 - I.t x)
      have : 0 ≤ I.h * f' x ^ 2 * ((1 / 4 - I.t x * (1 - I.t x)) * ((1 / 2 + I.κ / 6) * (1 - I.κ) + 2 * I.κ / 3 * I.t x) + I.κ * I.t x * (1 + I.κ) / 12) := by positivity
      refine sub_nonneg.1 (this.trans_eq ?_)
      --> ⊢ I.h * f' x ^ 2 * ((1 / 4 - I.t x * (1 - I.t x)) * … + I.κ * I.t x * (1 + I.κ) / 12) = … - I.h * (((1 / I.h * (1 - I.t x) + I.t x * -(1 / I.h)) * ((1 / 2 + I.κ / 6) * (1 - I.κ) + 2 * I.κ / 3 * I.t x) + I.t x * (1 - I.t x) * (2 * I.κ / 3 * (1 / I.h))) * G x + I.t x * (1 - I.t x) * ((1 / 2 + I.κ / 6) * (1 - I.κ) + 2 * I.κ / 3 * I.t x) * f' x ^ 2)
      unfold d C; field_simp; ring
  --> e : I.h * (I.t I.b * (1 - I.t I.b) * ((1 / 2 + I.κ / 6) * (1 - I.κ) + 2 * I.κ / 3 * I.t I.b) * G I.b) - I.h * (I.t I.a * (1 - I.t I.a) * ((1 / 2 + I.κ / 6) * (1 - I.κ) + 2 * I.κ / 3 * I.t I.a) * G I.a) ≤ (I.C * I.E fun x => f' x ^ 2) - I.E fun x => I.h * (I.t x - (1 / 2 + I.κ / 6)) * G x
  simp only [ta, tb] at e
  --> e : I.h * (1 * (1 - 1) * ((1 / 2 + I.κ / 6) * (1 - I.κ) + 2 * I.κ / 3 * 1) * G I.b) - I.h * (0 * (1 - 0) * ((1 / 2 + I.κ / 6) * (1 - I.κ) + 2 * I.κ / 3 * 0) * G I.a) ≤ …
  linarith
lemma simpson (Q : ℝ → ℝ) (h : ∀ t, Q t = Q 0 + (4 * Q (1 / 2) - 3 * Q 0 - Q 1) * t + (2 * Q 0 - 4 * Q (1 / 2) + 2 * Q 1) * t ^ 2) :
    I.E (fun x => Q (I.c x)) = (Q 0 + 4 * Q (1 / 2) + Q 1) / 6 := by
  simp only [h (I.c _)]
  --> ⊢ (I.E fun x => Q 0 + (4 * Q (1 / 2) - 3 * Q 0 - Q 1) * I.c x + (2 * Q 0 - 4 * Q (1 / 2) + 2 * Q 1) * I.c x ^ 2) = (Q 0 + 4 * Q (1 / 2) + Q 1) / 6
  rw [I.ftc (fun x => (((I.c_d x).const_mul (Q 0)).fun_add (((I.c_d x).fun_pow 2).const_mul ((4 * Q (1 / 2) - 3 * Q 0 - Q 1) / 2))).fun_add
    (((I.c_d x).fun_pow 3).const_mul ((2 * Q 0 - 4 * Q (1 / 2) + 2 * Q 1) / 3))) (by fun_prop) fun x => by norm_num; /-> x : ℝ  ⊢ Q 0 * I.d x + (4 * Q (1 / 2) - 3 * Q 0 - Q 1) / 2 * (2 * I.c x * I.d x) + (2 * Q 0 - 4 * Q (1 / 2) + 2 * Q 1) / 3 * (3 * I.c x ^ 2 * I.d x) = I.d x * (… + …) -/ ring]
  --> ⊢ Q 0 * I.c I.b + (4 * Q (1 / 2) - 3 * Q 0 - Q 1) / 2 * I.c I.b ^ 2 + (2 * Q 0 - 4 * Q (1 / 2) + 2 * Q 1) / 3 * I.c I.b ^ 3 - (Q 0 * I.c I.a + (4 * Q (1 / 2) - 3 * Q 0 - Q 1) / 2 * I.c I.a ^ 2 + (2 * Q 0 - 4 * Q (1 / 2) + 2 * Q 1) / 3 * I.c I.a ^ 3) = (Q 0 + 4 * Q (1 / 2) + Q 1) / 6
  simp only [ca, cb]; /-> ⊢ Q 0 * 1 + (4 * Q (1 / 2) - 3 * Q 0 - Q 1) / 2 * 1 ^ 2 + … * 1 ^ 3 - (Q 0 * 0 + (4 * Q (1 / 2) - 3 * Q 0 - Q 1) / 2 * 0 ^ 2 + … * 0 ^ 3) = (Q 0 + 4 * Q (1 / 2) + Q 1) / 6 -/ ring
@[fun_prop] lemma E_c {X : Type} [TopologicalSpace X] {f : X → ℝ → ℝ} (h : Continuous fun p : X × ℝ => f p.1 p.2) : Continuous fun x => I.E (f x) :=
  intervalIntegral.continuous_parametric_intervalIntegral_of_continuous' (f := fun x t => I.d t * f x t) ((I.d_c.comp continuous_snd).mul h) _ _
lemma comm (f : ℝ → ℝ → ℝ) (h : Continuous fun p : ℝ × ℝ => f p.1 p.2) : I.E (fun x => J.E (f x)) = J.E fun y => I.E fun x => f x y := by
  simp only [E, intervalIntegral.integral_of_le I.ab, intervalIntegral.integral_of_le J.ab, ← integral_const_mul]
  --> ⊢ ∫ (x : ℝ) in Set.Ioc I.a I.b, ∫ (a : ℝ) in Set.Ioc J.a J.b, I.d x * (J.d a * f x a) ∂volume ∂volume = ∫ (x : ℝ) in Set.Ioc J.a J.b, ∫ (a : ℝ) in Set.Ioc I.a I.b, J.d x * (I.d a * f a x) ∂volume ∂volume
  rw [integral_integral_swap]
  --> ⊢ ∫ (y : ℝ) in Set.Ioc J.a J.b, ∫ (x : ℝ) in Set.Ioc I.a I.b, I.d x * (J.d y * f x y) ∂volume ∂volume = …
  · simp only [mul_left_comm]
  --> ⊢ Integrable (Function.uncurry fun x a => I.d x * (J.d a * f x a)) ((volume.restrict (Set.Ioc I.a I.b)).prod (volume.restrict (Set.Ioc J.a J.b)))
  rw [Measure.prod_restrict]
  --> ⊢ Integrable … ((volume.prod volume).restrict (Set.Ioc I.a I.b ×ˢ Set.Ioc J.a J.b))
  refine (ContinuousOn.integrableOn_compact (isCompact_Icc.prod isCompact_Icc) (Continuous.continuousOn ?_)).mono_set (Set.prod_mono Set.Ioc_subset_Icc_self Set.Ioc_subset_Icc_self)
  --> ⊢ Continuous (Function.uncurry fun x a => I.d x * (J.d a * f x a))
  exact (I.d_c.comp continuous_fst).mul ((J.d_c.comp continuous_snd).mul h)
lemma E_d {f f' : ℝ → ℝ → ℝ} (D : ∀ x y, HasDerivAt (f · y) (f' x y) x) (h : Continuous fun p : ℝ × ℝ => f p.1 p.2) (k : Continuous fun p : ℝ × ℝ => f' p.1 p.2) (x) :
    HasDerivAt (fun x => I.E (f x)) (I.E (f' x)) x := by
  have k' : Continuous fun p : ℝ × ℝ => I.d p.2 * f' p.1 p.2 := (I.d_c.comp continuous_snd).mul k
  have h' (x) : Continuous fun y => I.d y * f x y := I.d_c.mul (h.comp (Continuous.prodMk_right x))
  obtain ⟨M, hM⟩ := ((isCompact_closedBall x 1).prod (isCompact_uIcc (a := I.a) (b := I.b))).exists_bound_of_continuousOn k'.continuousOn
  --> M : ℝ;  hM : ∀ x_1 ∈ Metric.closedBall x 1 ×ˢ Set.uIcc I.a I.b, ‖I.d x_1.2 * f' x_1.1 x_1.2‖ ≤ M
  exact (intervalIntegral.hasDerivAt_integral_of_dominated_loc_of_deriv_le (F := fun x y => I.d y * f x y) (F' := fun x y => I.d y * f' x y) (bound := fun _ => M)
    (Metric.closedBall_mem_nhds x one_pos) (.of_forall fun x => (h' x).aestronglyMeasurable) ((h' x).intervalIntegrable _ _)
    (k'.comp (Continuous.prodMk_right x)).aestronglyMeasurable (.of_forall fun y hy x hx => hM (x, y) ⟨hx, Set.uIoc_subset_uIcc hy⟩)
    intervalIntegrable_const (.of_forall fun y _ x _ => (D x y).const_mul _)).2
end Iv

structure C1 (f u v : ℝ → ℝ → ℝ) : Prop where
  cf : Continuous fun p : ℝ × ℝ => f p.1 p.2
  cu : Continuous fun p : ℝ × ℝ => u p.1 p.2
  cv : Continuous fun p : ℝ × ℝ => v p.1 p.2
  du : ∀ x y, HasDerivAt (f · y) (u x y) x
  dv : ∀ x y, HasDerivAt (f x) (v x y) y
def E2 (I J : Iv) (f : ℝ → ℝ → ℝ) := I.E fun x => J.E (f x)
variable {f u v : ℝ → ℝ → ℝ}
lemma C1.swap (h : C1 f u v) : C1 (fun x y => f y x) (fun x y => v y x) fun x y => u y x :=
  ⟨h.cf.comp continuous_swap, h.cv.comp continuous_swap, h.cu.comp continuous_swap, fun x y => h.dv y x, fun x y => h.du y x⟩
lemma C1.jen (h : C1 f u v) (I J : Iv) : I.E (fun x => J.E (u x) ^ 2) ≤ E2 I J fun x y => u x y ^ 2 := by
  have := h.cu
  --> this : Continuous fun p => u p.1 p.2
  exact (I.has _).le (I.has _) fun x _ => J.jen (by fun_prop)
lemma C1.K (h : C1 f u v) (I J : Iv) : I.B (fun x => J.E (f x)) (E2 I J f) ≤ E2 I J (fun x y => u x y ^ 2) / 2 :=
  (I.K (J.E_d h.du h.cf h.cu) (J.E_c h.cu)).trans (by linarith [h.jen I J])
lemma C1.cell (h : C1 f u v) (I J : Iv) (p : ℕ → ℕ → ℝ) {n β q : ℝ} (hn : 0 < n) (hb : 0 ≤ β) (hq : 0 ≤ q) (hp : ∀ a < 2, ∀ b < 2, n - β ≤ p a b)
    (k1 : 0 ≤ 1 - 2 * β * I.C) (k2 : 0 ≤ 1 - 2 * β * J.C) :
    (1 - 2 * β * I.C) * I.B (fun x => J.E (f x)) (E2 I J f) + (1 - 2 * β * J.C) * J.B (fun y => I.E (f · y)) (E2 I J f) +
      (pav (p 0 0) (p 0 1) (p 1 0) (p 1 1) n + q) * E2 I J f ^ 2 ≤
      E2 I J fun x y => (u x y ^ 2 + v x y ^ 2) / 2 + (bil (I.c x) (J.c y) p + q) * f x y ^ 2 := by
  have cf := h.cf; have cu := h.cu; have cv := h.cv
  --> cf : Continuous fun p => f p.1 p.2;  cu : Continuous fun p => u p.1 p.2
  --> cv : Continuous fun p => v p.1 p.2
  have a1 := mul_le_mul_of_nonneg_left (h.K I J) k1
  --> a1 : (1 - 2 * β * I.C) * I.B (fun x => J.E (f x)) (E2 I J f) ≤ (1 - 2 * β * I.C) * ((E2 I J fun x y => u x y ^ 2) / 2)
  have a2 := mul_le_mul_of_nonneg_left (h.swap.K J I) k2
  --> a2 : (1 - 2 * β * J.C) * J.B (fun x => I.E fun y => f y x) (E2 J I fun x y => f y x) ≤ (1 - 2 * β * J.C) * ((E2 J I fun x y => v y x ^ 2) / 2)
  have a3 := I.P (J.E_d h.du h.cf h.cu) (J.E_c h.cu)
  --> a3 : (I.E fun x => J.E (f x) ^ 2) ≤ (I.E fun x => J.E (f x)) ^ 2 + I.C * I.E fun x => J.E (u x) ^ 2
  have a4 := mul_le_mul_of_nonneg_left (h.jen I J) I.C_nn
  --> a4 : (I.C * I.E fun x => J.E (u x) ^ 2) ≤ I.C * E2 I J fun x y => u x y ^ 2
  have m := I.has fun x => J.E (f x)
  --> m : I.H (fun x => J.E (f x)) (I.E fun x => J.E (f x))
  unfold E2 at *
  --> a1 : (1 - 2 * β * I.C) * I.B (fun x => J.E (f x)) (I.E fun x => J.E (f x)) ≤ (1 - 2 * β * I.C) * ((I.E fun x => J.E ((fun x y => u x y ^ 2) x)) / 2)
  --> a2 : (1 - 2 * β * J.C) * J.B (fun x => I.E fun y => f y x) (J.E fun x => I.E ((fun x y => f y x) x)) ≤ (1 - 2 * β * J.C) * ((J.E fun x => I.E ((fun x y => v y x ^ 2) x)) / 2)
  --> a4 : (I.C * I.E fun x => J.E (u x) ^ 2) ≤ I.C * I.E fun x => J.E ((fun x y => u x y ^ 2) x)
  --> ⊢ (1 - 2 * β * I.C) * I.B (fun x => J.E (f x)) (I.E fun x => J.E (f x)) + (1 - 2 * β * J.C) * J.B (fun y => I.E fun x => f x y) (I.E fun x => J.E (f x)) + … * (I.E fun x => J.E (f x)) ^ 2 ≤ I.E fun x => J.E ((fun x y => …) x)
  rw [← I.comm J f cf, ← I.comm J (fun x y => v x y ^ 2) (by fun_prop)] at a2
  --> a2 : (1 - 2 * β * J.C) * J.B (fun x => I.E fun y => f y x) (I.E fun x => J.E (f x)) ≤ (1 - 2 * β * J.C) * ((I.E fun x => J.E fun y => v x y ^ 2) / 2)
  generalize I.E (fun x => J.E (f x)) = M at *
  --> M : ℝ;  a1 : (1 - 2 * β * I.C) * I.B (fun x => J.E (f x)) M ≤ …
  --> a2 : (1 - 2 * β * J.C) * J.B (fun x => I.E fun y => f y x) M ≤ …
  --> a3 : (I.E fun x => J.E (f x) ^ 2) ≤ M ^ 2 + I.C * I.E fun x => J.E (u x) ^ 2
  --> m : I.H (fun x => J.E (f x)) M
  --> ⊢ (1 - 2 * β * I.C) * I.B (fun x => J.E (f x)) M + (1 - 2 * β * J.C) * J.B (fun y => I.E fun x => f x y) M + … * M ^ 2 ≤ …
  obtain ⟨P, hP⟩ : ∃ P, P = bil (1 / 2) (1 / 2) p := ⟨_, rfl⟩
  let Q (s t : ℝ) := bil s t p - (bil s t p - P) ^ 2 / n
  have q1 (s) : J.H (fun y => Q s (J.c y)) _ := ⟨by simp only [Q, bil, lp]; fun_prop, J.simpson (Q s) fun t => by simp only [Q, bil, lp]; /-> s t : ℝ  ⊢ (long) -/ ring⟩
  --> q1 : ∀ (s : ℝ), J.H (fun y => Q s (J.c y)) ((Q s 0 + 4 * Q s (1 / 2) + Q s 1) / 6)
  have q2 : I.H _ _ := ⟨by simp only [Q, bil, lp]; fun_prop, I.simpson (fun s => (Q s 0 + 4 * Q s (1 / 2) + Q s 1) / 6) fun t => by simp only [Q, bil, lp]; /-> t : ℝ  ⊢ (long) -/ ring⟩
  --> q2 : I.H (fun x => (Q (I.c x) 0 + 4 * Q (I.c x) (1 / 2) + Q (I.c x) 1) / 6) (((Q 0 0 + 4 * Q 0 (1 / 2) + Q 0 1) / 6 + 4 * ((Q (1 / 2) 0 + 4 * Q (1 / 2) (1 / 2) + Q (1 / 2) 1) / 6) + (Q 1 0 + 4 * Q 1 (1 / 2) + Q 1 1) / 6) / 6)
  replace q2 := q2.congr (q := pav (p 0 0) (p 0 1) (p 1 0) (p 1 1) n) (fun _ => rfl) (by simp only [Q, hP, bil, lp, pav]; ring)
  --> q2 : I.H (fun x => (Q (I.c x) 0 + 4 * Q (I.c x) (1 / 2) + Q (I.c x) 1) / 6) (pav (p 0 0) (p 0 1) (p 1 0) (p 1 1) n)
  refine le_trans ?_ (((((((I.has fun x => J.E fun y => u x y ^ 2).mul (1 / 2)).add ((I.has fun x => J.E fun y => v x y ^ 2).mul (1 / 2 - β * J.C))).add
    ((q2.add (I.const (q + β))).mul (M ^ 2))).add (m.cen.mul (2 * M * (P + q + β)))).sub ((I.has fun x => J.E (f x) ^ 2).mul β)).le (I.has _ (by unfold bil lp; fun_prop)) fun x hx => ?_)
  --> ⊢ … ≤ ((1 / 2 * I.E fun x => J.E fun y => u x y ^ 2) + (1 / 2 - β * J.C) * I.E fun x => J.E fun y => v x y ^ 2) + M ^ 2 * (pav (p 0 0) (p 0 1) (p 1 0) (p 1 1) n + (q + β)) + 2 * M * (P + q + β) * 0 - β * I.E fun x => J.E (f x) ^ 2
  · nlinarith [mul_le_mul_of_nonneg_left a3 hb, mul_le_mul_of_nonneg_left a4 hb]
  --> x : ℝ;  hx : x ∈ Set.Ioo I.a I.b
  --> ⊢ ((1 / 2 * J.E fun y => u x y ^ 2) + (1 / 2 - β * J.C) * J.E fun y => v x y ^ 2) + M ^ 2 * ((Q (I.c x) 0 + 4 * Q (I.c x) (1 / 2) + Q (I.c x) 1) / 6 + (q + β)) + 2 * M * (P + q + β) * (J.E (f x) - M) - β * J.E (f x) ^ 2 ≤ …
  refine le_trans ?_ (((((((J.has fun y => u x y ^ 2).add (J.has fun y => v x y ^ 2)).mul (1 / 2)).add
    (((q1 (I.c x)).add (J.const (q + β))).mul (M ^ 2))).add (((J.has (f x)).sub (J.const M)).mul (2 * M * (P + q + β)))).sub ((J.has fun y => f x y ^ 2).mul β)).le (J.has _ (by unfold bil lp; fun_prop)) fun y hy => ?_)
  --> ⊢ … ≤ 1 / 2 * ((J.E fun y => u x y ^ 2) + J.E fun y => v x y ^ 2) + M ^ 2 * ((Q (I.c x) 0 + 4 * Q (I.c x) (1 / 2) + Q (I.c x) 1) / 6 + (q + β)) + 2 * M * (P + q + β) * (J.E (f x) - M) - β * J.E fun y => f x y ^ 2
  · linarith [mul_le_mul_of_nonneg_left (J.P (h.dv x) (by fun_prop)) hb]
  --> y : ℝ;  hy : y ∈ Set.Ioo J.a J.b
  --> ⊢ 1 / 2 * (u x y ^ 2 + v x y ^ 2) + M ^ 2 * (Q (I.c x) (J.c y) + (q + β)) + 2 * M * (P + q + β) * (f x y - M) - β * f x y ^ 2 ≤ … x y
  have l := bil_le (I.inn hx).2.2 (J.inn hy).2.2 hp
  --> l : (bil (I.c x) (J.c y) fun a b => n - β) ≤ bil (I.c x) (J.c y) p
  simp only [Q, bil_c] at l ⊢
  --> l : n - β ≤ bil (I.c x) (J.c y) p
  --> ⊢ 1 / 2 * (u x y ^ 2 + v x y ^ 2) + M ^ 2 * (bil (I.c x) (J.c y) p - (bil (I.c x) (J.c y) p - P) ^ 2 / n + (q + β)) + 2 * M * (P + q + β) * (f x y - M) - β * f x y ^ 2 ≤ …
  generalize bil (I.c x) (J.c y) p = B at *
  --> B : ℝ;  l : n - β ≤ B
  --> ⊢ 1 / 2 * (u x y ^ 2 + v x y ^ 2) + M ^ 2 * (B - (B - P) ^ 2 / n + (q + β)) + 2 * M * (P + q + β) * (f x y - M) - β * f x y ^ 2 ≤ (u x y ^ 2 + v x y ^ 2) / 2 + (B + q) * f x y ^ 2
  obtain ⟨s, rfl⟩ : ∃ s, B = P + s * n := ⟨(B - P) / n, by field_simp; /-> ⊢ B = P + (B - P) -/ ring⟩
  --> ⊢ 1 / 2 * (u x y ^ 2 + v x y ^ 2) + M ^ 2 * (P + s * n - (P + s * n - P) ^ 2 / n + (q + β)) + 2 * M * (P + q + β) * (f x y - M) - β * f x y ^ 2 ≤ (u x y ^ 2 + v x y ^ 2) / 2 + (P + s * n + q) * f x y ^ 2
  rw [show (P + s * n - P) ^ 2 / n = s ^ 2 * n by field_simp; /-> ⊢ (P + s * n - P) ^ 2 = s ^ 2 * n ^ 2 -/ ring]
  --> ⊢ 1 / 2 * (u x y ^ 2 + v x y ^ 2) + M ^ 2 * (P + s * n - s ^ 2 * n + (q + β)) + 2 * M * (P + q + β) * (f x y - M) - β * f x y ^ 2 ≤ …
  linarith [mul_nonneg hn.le (sq_nonneg (f x y - M + s * M)), mul_nonneg (add_nonneg hq (sub_nonneg.2 l)) (sq_nonneg (f x y - M))]

def IT : Iv := ⟨-π, 2 * π, 0, by positivity, le_rfl, zero_le_one⟩
lemma IT_E (f) : IT.E f = (2 * π)⁻¹ * ∫ x in -π..π, f x := by
  rw [← intervalIntegral.integral_const_mul]; simp only [Iv.E, Iv.d, Iv.b, IT]; congr 1
  --> ⊢ (fun x => (1 + 0 * (2 * { a := -π, h := 2 * π, κ := 0, hp := IT._proof_1, k := IT._proof_2 }.t x - 1)) / (2 * π) * f x) = fun x => (2 * π)⁻¹ * f x
  · simp
  --> ⊢ -π + 2 * π = π
  · ring
lemma wirt {f f' : ℝ → ℝ} (h : ∀ x, HasDerivAt f (f' x) x) (k : Continuous f') (p : f π = f (-π)) (z : IT.E f = 0) :
    IT.E (fun x => f x ^ 2) ≤ IT.E fun x => f' x ^ 2 := by
  have l : -π < π := by linarith [pi_pos]
  have S {g : ℝ → ℝ} (c : Continuous g) : HasSum (fun i => ‖fourierCoeffOn l (fun x => (g x : ℂ)) i‖ ^ 2) (IT.E fun x => g x ^ 2) := by
    have := hasSum_sq_fourierCoeffOn l (f := fun x => (g x : ℂ)) ((memLp_two_iff_integrable_sq_norm (by fun_prop)).2 (Continuous.integrableOn_Ioc (by fun_prop)))
    --> this : HasSum (fun i => ‖fourierCoeffOn l (fun x => ↑(g x)) i‖ ^ 2) ((π - -π)⁻¹ • ∫ (x : ℝ) in -π..π, ‖↑(g x)‖ ^ 2)
    simpa [IT_E, two_mul] using this
  refine hasSum_le (fun n => pow_le_pow_left₀ (norm_nonneg _) ?_ 2) (S (Iv.dc h)) (S k)
  --> n : ℤ  ⊢ ‖fourierCoeffOn l (fun x => ↑(f x)) n‖ ≤ ‖fourierCoeffOn l (fun x => ↑(f' x)) n‖
  by_cases hn : n = 0
  --> hn : n = 0
  · rw [IT_E] at z
    --> z : (2 * π)⁻¹ * ∫ (x : ℝ) in -π..π, f x = 0
    have z' : ∫ x in -π..π, f x = 0 := by simpa [pi_ne_zero] using z
    rw [hn, fourierCoeffOn_eq_integral]; /-> ⊢ ‖(1 / (π - -π)) • ∫ (x : ℝ) in -π..π, (fourier (-0)) ↑x • ↑(f x)‖ ≤ ‖fourierCoeffOn l (fun x => ↑(f' x)) 0‖ -/ simp [intervalIntegral.integral_ofReal, z']
  --> hn : ¬n = 0
  rw [fourierCoeffOn_of_hasDerivAt l hn (fun x _ => (h x).ofReal_comp) (Continuous.intervalIntegrable (by fun_prop) _ _), p]
  --> ⊢ ‖1 / (-2 * ↑π * Complex.I * ↑n) * ((fourier (-n)) ↑(-π) * (↑(f (-π)) - ↑(f (-π))) - (↑π - ↑(-π)) * …)‖ ≤ ‖fourierCoeffOn l (fun x => ↑(f' x)) n‖
  generalize fourierCoeffOn l (fun x => (f' x : ℂ)) n = w
  --> w : ℂ
  --> ⊢ ‖1 / (-2 * ↑π * Complex.I * ↑n) * ((fourier (-n)) ↑(-π) * (↑(f (-π)) - ↑(f (-π))) - (↑π - ↑(-π)) * w)‖ ≤ ‖w‖
  have n1 : (1:ℝ) ≤ |(n:ℝ)| := by exact_mod_cast Int.one_le_abs hn
  refine le_trans (le_of_eq ?_) (div_le_self (norm_nonneg w) n1)
  --> ⊢ … = ‖w‖ / |↑n|
  simp [← two_mul]; /-> ⊢ |↑n|⁻¹ * (|π|⁻¹ * 2⁻¹) * (2 * |π| * ‖w‖) = ‖w‖ / |↑n| -/ field_simp

lemma annulus {g : ℝ × ℝ → ℝ} (h : Continuous g) {a b : ℝ} (ha : 0 ≤ a) (hb : a ≤ b) :
    ∫ p : ℝ × ℝ, (if a ^ 2 ≤ p.1 ^ 2 + p.2 ^ 2 ∧ p.1 ^ 2 + p.2 ^ 2 < b ^ 2 then g p else 0) = ∫ r in a..b, r * ∫ t in -π..π, g (r * cos t, r * sin t) := by
  rw [← integral_comp_polarCoord_symm, setIntegral_congr_fun polarCoord.open_target.measurableSet
    (g := (Set.Ico a b ×ˢ Set.univ).indicator fun p => p.1 * g (p.1 * cos p.2, p.1 * sin p.2))]
  --> ⊢ ∫ (x : ℝ × ℝ) in polarCoord.target, (Set.Ico a b ×ˢ Set.univ).indicator (fun p => p.1 * g (p.1 * cos p.2, p.1 * sin p.2)) x ∂volume = …
  · rw [setIntegral_indicator (measurableSet_Ico.prod .univ), polarCoord_target, Set.prod_inter_prod, Set.inter_univ, Measure.volume_eq_prod, setIntegral_prod]
    --> ⊢ ∫ (x : ℝ) in Set.Ioi 0 ∩ Set.Ico a b, ∫ (y : ℝ) in Set.Ioo (-π) π, (x, y).1 * g ((x, y).1 * cos (x, y).2, (x, y).1 * sin (x, y).2) = …
    · simp only [integral_const_mul, intervalIntegral.integral_of_le hb, intervalIntegral.integral_of_le (neg_le_self pi_pos.le), integral_Ioc_eq_integral_Ioo]
      --> ⊢ ∫ (x : ℝ) in Set.Ioi 0 ∩ Set.Ico a b, x * ∫ (a : ℝ) in Set.Ioo (-π) π, g (x * cos a, x * sin a) = ∫ (r : ℝ) in Set.Ioo a b, r * ∫ (t : ℝ) in Set.Ioo (-π) π, g (r * cos t, r * sin t) ∂volume ∂volume
      refine setIntegral_congr_set ?_
      --> ⊢ Set.Ioi 0 ∩ Set.Ico a b =ᵐ[volume] Set.Ioo a b
      filter_upwards [Measure.ae_ne volume a] with x hx
      --> x : ℝ;  hx : x ≠ a  ⊢ (Set.Ioi 0 ∩ Set.Ico a b) x = Set.Ioo a b x
      exact propext ⟨fun k => ⟨k.2.1.lt_of_ne' hx, k.2.2⟩, fun k => ⟨ha.trans_lt k.1, k.1.le, k.2⟩⟩
    --> ⊢ IntegrableOn (fun x => x.1 * g (x.1 * cos x.2, x.1 * sin x.2)) ((Set.Ioi 0 ∩ Set.Ico a b) ×ˢ Set.Ioo (-π) π) (volume.prod volume)
    exact (ContinuousOn.integrableOn_compact (isCompact_Icc.prod isCompact_Icc) (Continuous.continuousOn (by fun_prop))).mono_set
      (Set.prod_mono (Set.inter_subset_right.trans Set.Ico_subset_Icc_self) Set.Ioo_subset_Icc_self)
  --> ⊢ Set.EqOn (fun p => p.1 • if a ^ 2 ≤ (↑polarCoord.symm p).1 ^ 2 + (↑polarCoord.symm p).2 ^ 2 ∧ (↑polarCoord.symm p).1 ^ 2 + (↑polarCoord.symm p).2 ^ 2 < b ^ 2 then g (↑polarCoord.symm p) else 0) ((Set.Ico a b ×ˢ Set.univ).indicator fun p => p.1 * g (p.1 * cos p.2, p.1 * sin p.2)) polarCoord.target
  intro p hp
  --> p : ℝ × ℝ;  hp : p ∈ polarCoord.target  ⊢ … p = (Set.Ico a b ×ˢ Set.univ).indicator (fun p => …) p
  have p0 : 0 ≤ p.1 := le_of_lt hp.1
  have e : (p.1 * cos p.2) ^ 2 + (p.1 * sin p.2) ^ 2 = p.1 ^ 2 := by linear_combination p.1 ^ 2 * cos_sq_add_sin_sq p.2
  simp [e, Set.indicator, sq_le_sq₀ ha p0, sq_lt_sq₀ p0 (ha.trans hb)]

def IR (i : ℕ) : Iv := ⟨gr i, dr i, kp i, dr_pos i, div_nonneg (dr_pos i).le (gr_sum i).le,
  (div_le_one (gr_sum i)).2 (by simp only [dr]; /-> ⊢ gr (i + 1) - gr i ≤ gr i + gr (i + 1) -/ linarith [gr_nn i])⟩
def IZ (j : ℕ) : Iv := ⟨gz j, dz j, 0, dz_pos j, le_rfl, zero_le_one⟩
lemma IR_b (i) : (IR i).b = gr (i + 1) := by simp [Iv.b, IR, dr]
lemma IZ_b (i) : (IZ i).b = gz (i + 1) := by simp [Iv.b, IZ, dz]
lemma ds_eq (i) : ds i = dr i * (gr i + gr (i + 1)) := by simp only [ds, dr, gs]; /-> ⊢ gr (i + 1) ^ 2 - gr i ^ 2 = (gr (i + 1) - gr i) * (gr i + gr (i + 1)) -/ ring
lemma IR_d (i r) : (IR i).d r = 2 * r / ds i := by
  have := dr_pos i; have := gr_sum i
  --> this✝ : 0 < dr i;  this : 0 < gr i + gr (i + 1)
  simp only [Iv.d, Iv.t, IR, kp, ds_eq]; field_simp; simp only [dr]; /-> ⊢ gr i + gr (i + 1) + (2 * (r - gr i) - (gr (i + 1) - gr i)) = 2 * r -/ ring
lemma IR_c (i r) : (IR i).c r = lam i (r ^ 2) := by
  have := dr_pos i; have := gr_sum i
  --> this✝ : 0 < dr i;  this : 0 < gr i + gr (i + 1)
  simp only [Iv.c, Iv.t, IR, kp, ds_eq, lam, gs]; field_simp; simp only [dr]; /-> ⊢ (r - gr i) * (gr i + gr (i + 1) + (r - gr i - (gr (i + 1) - gr i))) = r ^ 2 - gr i ^ 2 -/ ring
lemma IZ_d (j z) : (IZ j).d z = 1 / dz j := by simp [Iv.d, IZ]
lemma IZ_c (j z) : (IZ j).c z = muz j z := by simp [Iv.c, IZ, Iv.t, muz]
def cy (r z t : ℝ) : Space := (r * cos t) • ee 0 + (r * sin t) • ee 1 + z • ee 2
lemma cy_ss (r z t) : ss (cy r z t) = r ^ 2 := by
  simp [ss, cy, ee]; /-> ⊢ (r * cos t) ^ 2 + (r * sin t) ^ 2 = r ^ 2 -/ linear_combination r ^ 2 * cos_sq_add_sin_sq t
lemma cy_z (r z t) : cy r z t 2 = z := by simp [cy, ee]
@[fun_prop] lemma cy_c {X : Type} [TopologicalSpace X] {r z t : X → ℝ} (a : Continuous r) (b : Continuous z) (c : Continuous t) :
    Continuous fun x => cy (r x) (z x) (t x) := by unfold cy; fun_prop
def E3 (i j : ℕ) (g : Space → ℝ) := vol i j * E2 (IR i) (IZ j) fun r z => IT.E fun t => g (cy r z t)
lemma hasI_cell (i j) {g : Space → ℝ} (h : Continuous g) : HasI ((Cell i j).indicator g) (E3 i j g) := by
  have I : Integrable ((Cell i j).indicator g) := by
    refine (integrable_indicator_iff (cell_meas i j)).2 ((h.continuousOn.integrableOn_compact (isCompact_closedBall 0 (√(gs (i + 1) + (gz j ^ 2 + gz (j + 1) ^ 2))))).mono_set ?_)
    --> ⊢ Cell i j ⊆ Metric.closedBall 0 √(gs (i + 1) + (gz j ^ 2 + gz (j + 1) ^ 2))
    rintro y ⟨⟨-, a⟩, b, c⟩
    --> y : Space;  a : ss y < gs (i + 1);  b : gz j ≤ y.ofLp 2;  c : y.ofLp 2 < gz (j + 1)
    --> ⊢ y ∈ Metric.closedBall 0 √(gs (i + 1) + (gz j ^ 2 + gz (j + 1) ^ 2))
    rw [mem_closedBall_zero_iff]; apply le_sqrt_of_sq_le; rw [nss]
    --> ⊢ ss y + y.ofLp 2 ^ 2 ≤ gs (i + 1) + (gz j ^ 2 + gz (j + 1) ^ 2)
    rcases le_total 0 (y 2) with k | k <;> nlinarith [sq_nonneg (gz j), sq_nonneg (gz (j + 1))]
  refine ⟨I, ?_⟩
  --> ⊢ ∫ (x : Space), (Cell i j).indicator g x = E3 i j g
  let e : Space ≃ᵐ ℝ × ℝ × ℝ := (MeasurableEquiv.toLp 2 _).symm.trans ((MeasurableEquiv.piFinSuccAbove (fun _ => ℝ) 2).trans
    ((MeasurableEquiv.refl ℝ).prodCongr .finTwoArrow))
  have me : MeasurePreserving e := (((MeasurePreserving.id volume).prod (volume_preserving_finTwoArrow ℝ)).comp
    (volume_preserving_piFinSuccAbove (fun _ => ℝ) 2)).comp (EuclideanSpace.volume_preserving_symm_measurableEquiv_toLp _)
  have es (z : ℝ) (p : ℝ × ℝ) : e.symm (z, p) = p.1 • ee 0 + p.2 • ee 1 + z • ee 2 := by
    have : ∀ y, e y = (y 2, y 0, y 1) := fun _ => rfl
    apply e.injective; rw [e.apply_symm_apply, this]; /-> ⊢ (z, p) = ((p.1 • ee 0 + p.2 • ee 1 + z • ee 2).ofLp 2, (p.1 • ee 0 + p.2 • ee 1 + z • ee 2).ofLp 0, (p.1 • ee 0 + p.2 • ee 1 + z • ee 2).ofLp 1) -/ simp [ee]
  rw [← ((hasI_comp e.symm me.symm).2 ⟨I, rfl⟩).left.2, E3, E2, Iv.comm _ _ _ (by fun_prop), Iv.E, ← intervalIntegral.integral_const_mul,
    intervalIntegral.integral_of_le (IZ j).ab, integral_Ioc_eq_integral_Ioo, ← integral_Ico_eq_integral_Ioo, ← integral_indicator measurableSet_Ico, IZ_b]
  --> ⊢ ∫ (x : ℝ), (fun x => ∫ (y : ℝ × ℝ), (Cell i j).indicator g (e.symm (x, y))) x = ∫ (x : ℝ), (Set.Ico (IZ j).a (gz (j + 1))).indicator (fun t => vol i j * ((IZ j).d t * (IR i).E fun x => IT.E fun t_1 => g (cy x t t_1))) x ∂volume
  congr 1; ext z
  --> z : ℝ
  --> ⊢ (fun x => ∫ (y : ℝ × ℝ), (Cell i j).indicator g (e.symm (x, y))) z = (Set.Ico (IZ j).a (gz (j + 1))).indicator (fun t => vol i j * ((IZ j).d t * (IR i).E fun x => IT.E fun t_1 => g (cy x t t_1))) z
  have m (p : ℝ × ℝ) : p.1 • ee 0 + p.2 • ee 1 + z • ee 2 ∈ Cell i j ↔ (gr i ^ 2 ≤ p.1 ^ 2 + p.2 ^ 2 ∧ p.1 ^ 2 + p.2 ^ 2 < gr (i + 1) ^ 2) ∧ z ∈ Set.Ico (IZ j).a (gz (j + 1)) := by
    simp [Cell, ss, ee, gs, IZ]
  classical
  simp only [es, Set.indicator_apply, m]
  --> ⊢ (∫ (y : ℝ × ℝ), if (gr i ^ 2 ≤ y.1 ^ 2 + y.2 ^ 2 ∧ y.1 ^ 2 + y.2 ^ 2 < gr (i + 1) ^ 2) ∧ z ∈ Set.Ico (IZ j).a (gz (j + 1)) then g (y.1 • ee 0 + y.2 • ee 1 + z • ee 2) else 0) = if z ∈ Set.Ico (IZ j).a (gz (j + 1)) then vol i j * ((IZ j).d z * (IR i).E fun x => IT.E fun t => g (cy x z t)) else 0
  by_cases hz : z ∈ Set.Ico (IZ j).a (gz (j + 1))
  swap; /-> hz : z ∉ Set.Ico (IZ j).a (gz (j + 1)) -/ · simp only [hz]; /-> ⊢ (∫ (y : ℝ × ℝ), if … ∧ False then … else 0) = if False then … else 0 -/ simp
  --> hz : z ∈ Set.Ico (IZ j).a (gz (j + 1))
  simp only [hz, and_true, if_true]
  --> ⊢ (∫ (y : ℝ × ℝ), if gr i ^ 2 ≤ y.1 ^ 2 + y.2 ^ 2 ∧ y.1 ^ 2 + y.2 ^ 2 < gr (i + 1) ^ 2 then … else 0) = …
  rw [annulus (by fun_prop) (gr_nn i) (gr_mono.monotone i.le_succ), Iv.E, IR_b, ← mul_assoc, ← intervalIntegral.integral_const_mul]
  --> ⊢ ∫ (r : ℝ) in gr i..gr i.succ, r * ∫ (t : ℝ) in -π..π, g ((r * cos t, r * sin t).1 • ee 0 + (r * cos t, r * sin t).2 • ee 1 + z • ee 2) = ∫ (x : ℝ) in (IR i).a..gr (i + 1), vol i j * (IZ j).d z * ((IR i).d x * IT.E fun t => g (cy x z t))
  congr 1; ext r
  --> r : ℝ  ⊢ … = vol i j * (IZ j).d z * ((IR i).d r * IT.E fun t => g (cy r z t))
  have := ds_pos i; have := dz_pos j
  --> this✝ : 0 < ds i;  this : 0 < dz j
  simp only [IT_E, IR_d, IZ_d, vol, cy]; /-> ⊢ r * ∫ (t : ℝ) in -π..π, g ((r * cos t) • ee 0 + (r * sin t) • ee 1 + z • ee 2) = π * ds i * dz j * (1 / dz j) * (2 * r / ds i * ((2 * π)⁻¹ * ∫ (t : ℝ) in -π..π, g ((r * cos t) • ee 0 + (r * sin t) • ee 1 + z • ee 2))) -/ field_simp
lemma hasI_pw {a : ℕ → ℕ → Space → ℝ} (h : ∀ i j, Continuous (a i j)) : HasI (pw a fun _ => 0) (∑ i ∈ range nI, ∑ j ∈ range nJ, E3 i j (a i j)) :=
  (HasI.sum _ fun i _ => HasI.sum _ fun j _ => hasI_cell i j (h i j)).congr (fun y => by simp [pw]) rfl
end

section
open Numerics Real
def ar (y : Space) := Complex.arg ⟨y 0, y 1⟩
@[fun_prop] lemma ar_m : Measurable ar := Complex.measurable_arg.comp (Complex.measurableEquivRealProd.symm.measurable.comp (f := fun y : Space => (y 0, y 1)) (by fun_prop))
lemma annulus' (g : ℝ × ℝ → ℝ → ℝ) (h : Continuous fun p : (ℝ × ℝ) × ℝ => g p.1 p.2) {a b : ℝ} (ha : 0 ≤ a) (hb : a ≤ b) :
    ∫ p : ℝ × ℝ, (if a ^ 2 ≤ p.1 ^ 2 + p.2 ^ 2 ∧ p.1 ^ 2 + p.2 ^ 2 < b ^ 2 then g p (Complex.arg ⟨p.1, p.2⟩) else 0) = ∫ r in a..b, r * ∫ t in -π..π, g (r * cos t, r * sin t) t := by
  rw [← integral_comp_polarCoord_symm, setIntegral_congr_fun polarCoord.open_target.measurableSet
    (g := (Set.Ico a b ×ˢ Set.univ).indicator fun p => p.1 * g (p.1 * cos p.2, p.1 * sin p.2) p.2)]
  --> ⊢ ∫ (x : ℝ × ℝ) in polarCoord.target, (Set.Ico a b ×ˢ Set.univ).indicator (fun p => p.1 * g (p.1 * cos p.2, p.1 * sin p.2) p.2) x ∂volume = …
  · rw [setIntegral_indicator (measurableSet_Ico.prod .univ), polarCoord_target, Set.prod_inter_prod, Set.inter_univ, Measure.volume_eq_prod, setIntegral_prod]
    --> ⊢ ∫ (x : ℝ) in Set.Ioi 0 ∩ Set.Ico a b, ∫ (y : ℝ) in Set.Ioo (-π) π, (x, y).1 * g ((x, y).1 * cos (x, y).2, (x, y).1 * sin (x, y).2) (x, y).2 = …
    · simp only [integral_const_mul, intervalIntegral.integral_of_le hb, intervalIntegral.integral_of_le (neg_le_self pi_pos.le), integral_Ioc_eq_integral_Ioo]
      --> ⊢ ∫ (x : ℝ) in Set.Ioi 0 ∩ Set.Ico a b, x * ∫ (a : ℝ) in Set.Ioo (-π) π, g (x * cos a, x * sin a) a = ∫ (r : ℝ) in Set.Ioo a b, r * ∫ (t : ℝ) in Set.Ioo (-π) π, g (r * cos t, r * sin t) t ∂volume ∂volume
      refine setIntegral_congr_set ?_
      --> ⊢ Set.Ioi 0 ∩ Set.Ico a b =ᵐ[volume] Set.Ioo a b
      filter_upwards [Measure.ae_ne volume a] with x hx
      --> x : ℝ;  hx : x ≠ a  ⊢ (Set.Ioi 0 ∩ Set.Ico a b) x = Set.Ioo a b x
      exact propext ⟨fun k => ⟨k.2.1.lt_of_ne' hx, k.2.2⟩, fun k => ⟨ha.trans_lt k.1, k.1.le, k.2⟩⟩
    --> ⊢ IntegrableOn (fun x => x.1 * g (x.1 * cos x.2, x.1 * sin x.2) x.2) ((Set.Ioi 0 ∩ Set.Ico a b) ×ˢ Set.Ioo (-π) π) (volume.prod volume)
    exact (ContinuousOn.integrableOn_compact (isCompact_Icc.prod isCompact_Icc) (Continuous.continuousOn (by fun_prop))).mono_set
      (Set.prod_mono (Set.inter_subset_right.trans Set.Ico_subset_Icc_self) Set.Ioo_subset_Icc_self)
  --> ⊢ Set.EqOn (fun p => p.1 • if a ^ 2 ≤ (↑polarCoord.symm p).1 ^ 2 + (↑polarCoord.symm p).2 ^ 2 ∧ (↑polarCoord.symm p).1 ^ 2 + (↑polarCoord.symm p).2 ^ 2 < b ^ 2 then g (↑polarCoord.symm p) { re := (↑polarCoord.symm p).1, im := (↑polarCoord.symm p).2 }.arg else 0) ((Set.Ico a b ×ˢ Set.univ).indicator fun p => p.1 * g (p.1 * cos p.2, p.1 * sin p.2) p.2) polarCoord.target
  intro p hp
  --> p : ℝ × ℝ;  hp : p ∈ polarCoord.target  ⊢ … p = (Set.Ico a b ×ˢ Set.univ).indicator (fun p => …) p
  have p0 : 0 ≤ p.1 := le_of_lt hp.1
  have e : (p.1 * cos p.2) ^ 2 + (p.1 * sin p.2) ^ 2 = p.1 ^ 2 := by linear_combination p.1 ^ 2 * cos_sq_add_sin_sq p.2
  have ar : Complex.arg ⟨p.1 * cos p.2, p.1 * sin p.2⟩ = p.2 := congrArg Prod.snd (polarCoord.right_inv hp)
  simp [e, ar, Set.indicator, sq_le_sq₀ ha p0, sq_lt_sq₀ p0 (ha.trans hb)]

lemma hasI_cell' (i j) {g : Space → ℝ → ℝ} (h : Continuous fun p : Space × ℝ => g p.1 p.2) :
    HasI ((Cell i j).indicator fun y => g y (ar y)) (vol i j * E2 (IR i) (IZ j) fun r z => IT.E fun t => g (cy r z t) t) := by
  have I : Integrable ((Cell i j).indicator fun y => g y (ar y)) := by
    obtain ⟨C, hC⟩ := ((isCompact_closedBall (0 : Space) (√(gs (i + 1) + (gz j ^ 2 + gz (j + 1) ^ 2)))).prod (isCompact_Icc (a := -π) (b := π))).exists_bound_of_continuousOn h.continuousOn
    --> C : ℝ
    --> hC : ∀ x ∈ Metric.closedBall 0 √(gs (i + 1) + (gz j ^ 2 + gz (j + 1) ^ 2)) ×ˢ Set.Icc (-π) π, ‖g x.1 x.2‖ ≤ C
    refine (hasI_cell i j (continuous_const (y := C))).1.mono' ((h.measurable.comp (measurable_id.prodMk ar_m)).indicator (cell_meas i j)).aestronglyMeasurable (.of_forall fun y => ?_)
    --> y : Space  ⊢ ‖(Cell i j).indicator (fun y => g y (ar y)) y‖ ≤ (Cell i j).indicator (fun x => C) y
    by_cases hy : y ∈ Cell i j
    swap; /-> hy : y ∉ Cell i j -/ · simp [hy]
    --> hy : y ∈ Cell i j
    simp only [Set.indicator_of_mem hy]
    --> ⊢ ‖g y (ar y)‖ ≤ C
    refine hC (y, ar y) ⟨?_, (Complex.neg_pi_lt_arg _).le, Complex.arg_le_pi _⟩
    --> ⊢ (y, ar y).1 ∈ Metric.closedBall 0 √(gs (i + 1) + (gz j ^ 2 + gz (j + 1) ^ 2))
    obtain ⟨⟨-, a⟩, b, c⟩ := hy
    --> a : ss y < gs (i + 1);  b : gz j ≤ y.ofLp 2;  c : y.ofLp 2 < gz (j + 1)
    rw [mem_closedBall_zero_iff]; apply le_sqrt_of_sq_le; dsimp only; rw [nss]
    --> ⊢ ss y + y.ofLp 2 ^ 2 ≤ gs (i + 1) + (gz j ^ 2 + gz (j + 1) ^ 2)
    rcases le_total 0 (y 2) with k | k <;> nlinarith [sq_nonneg (gz j), sq_nonneg (gz (j + 1))]
  refine ⟨I, ?_⟩
  --> ⊢ ∫ (x : Space), (Cell i j).indicator (fun y => g y (ar y)) x = vol i j * …
  let e : Space ≃ᵐ ℝ × ℝ × ℝ := (MeasurableEquiv.toLp 2 _).symm.trans ((MeasurableEquiv.piFinSuccAbove (fun _ => ℝ) 2).trans
    ((MeasurableEquiv.refl ℝ).prodCongr .finTwoArrow))
  have me : MeasurePreserving e := (((MeasurePreserving.id volume).prod (volume_preserving_finTwoArrow ℝ)).comp
    (volume_preserving_piFinSuccAbove (fun _ => ℝ) 2)).comp (EuclideanSpace.volume_preserving_symm_measurableEquiv_toLp _)
  have es (z : ℝ) (p : ℝ × ℝ) : e.symm (z, p) = p.1 • ee 0 + p.2 • ee 1 + z • ee 2 := by
    have : ∀ y, e y = (y 2, y 0, y 1) := fun _ => rfl
    apply e.injective; rw [e.apply_symm_apply, this]; simp [ee]
  rw [← ((hasI_comp e.symm me.symm).2 ⟨I, rfl⟩).left.2, E2, Iv.comm _ _ _ (by fun_prop), Iv.E, ← intervalIntegral.integral_const_mul,
    intervalIntegral.integral_of_le (IZ j).ab, integral_Ioc_eq_integral_Ioo, ← integral_Ico_eq_integral_Ioo, ← integral_indicator measurableSet_Ico, IZ_b]
  --> ⊢ ∫ (x : ℝ), (fun x => ∫ (y : ℝ × ℝ), (Cell i j).indicator (fun y => g y (ar y)) (e.symm (x, y))) x = ∫ (x : ℝ), (Set.Ico (IZ j).a (gz (j + 1))).indicator (fun t => vol i j * ((IZ j).d t * (IR i).E fun x => IT.E fun t_1 => g (cy x t t_1) t_1)) x ∂volume
  congr 1; ext z
  --> z : ℝ
  --> ⊢ (fun x => ∫ (y : ℝ × ℝ), (Cell i j).indicator (fun y => g y (ar y)) (e.symm (x, y))) z = (Set.Ico (IZ j).a (gz (j + 1))).indicator (fun t => vol i j * ((IZ j).d t * (IR i).E fun x => IT.E fun t_1 => g (cy x t t_1) t_1)) z
  have m (p : ℝ × ℝ) : p.1 • ee 0 + p.2 • ee 1 + z • ee 2 ∈ Cell i j ↔ (gr i ^ 2 ≤ p.1 ^ 2 + p.2 ^ 2 ∧ p.1 ^ 2 + p.2 ^ 2 < gr (i + 1) ^ 2) ∧ z ∈ Set.Ico (IZ j).a (gz (j + 1)) := by
    simp [Cell, ss, ee, gs, IZ]
  classical
  simp only [es, Set.indicator_apply, m]
  --> ⊢ (∫ (y : ℝ × ℝ), if (gr i ^ 2 ≤ y.1 ^ 2 + y.2 ^ 2 ∧ y.1 ^ 2 + y.2 ^ 2 < gr (i + 1) ^ 2) ∧ z ∈ Set.Ico (IZ j).a (gz (j + 1)) then g (y.1 • ee 0 + y.2 • ee 1 + z • ee 2) (ar (y.1 • ee 0 + y.2 • ee 1 + z • ee 2)) else 0) = if z ∈ Set.Ico (IZ j).a (gz (j + 1)) then vol i j * ((IZ j).d z * (IR i).E fun x => IT.E fun t => g (cy x z t) t) else 0
  by_cases hz : z ∈ Set.Ico (IZ j).a (gz (j + 1))
  swap; · simp only [hz]; /-> hz : z ∉ Set.Ico (IZ j).a (gz (j + 1))  ⊢ (∫ (y : ℝ × ℝ), if … ∧ False then … else 0) = if False then … else 0 -/ simp
  --> hz : z ∈ Set.Ico (IZ j).a (gz (j + 1))
  simp only [hz, and_true, if_true]
  --> ⊢ (∫ (y : ℝ × ℝ), if gr i ^ 2 ≤ y.1 ^ 2 + y.2 ^ 2 ∧ y.1 ^ 2 + y.2 ^ 2 < gr (i + 1) ^ 2 then … else 0) = …
  have ea (p : ℝ × ℝ) : ar (p.1 • ee 0 + p.2 • ee 1 + z • ee 2) = Complex.arg ⟨p.1, p.2⟩ := by simp [ar, ee]
  simp only [ea]
  --> ⊢ (∫ (y : ℝ × ℝ), if … then g … { re := y.1, im := y.2 }.arg else 0) = …
  rw [annulus' (fun p t => g (p.1 • ee 0 + p.2 • ee 1 + z • ee 2) t) (by fun_prop) (gr_nn i) (gr_mono.monotone i.le_succ), Iv.E, IR_b, ← mul_assoc, ← intervalIntegral.integral_const_mul]
  --> ⊢ ∫ (r : ℝ) in gr i..gr i.succ, r * ∫ (t : ℝ) in -π..π, g ((r * cos t, r * sin t).1 • ee 0 + (r * cos t, r * sin t).2 • ee 1 + z • ee 2) t = ∫ (x : ℝ) in (IR i).a..gr (i + 1), vol i j * (IZ j).d z * ((IR i).d x * IT.E fun t => g (cy x z t) t)
  congr 1; ext r
  --> r : ℝ  ⊢ … = vol i j * (IZ j).d z * ((IR i).d r * IT.E fun t => g (cy r z t) t)
  have := ds_pos i; have := dz_pos j
  --> this✝ : 0 < ds i;  this : 0 < dz j
  simp only [IT_E, IR_d, IZ_d, vol, cy]; /-> ⊢ r * ∫ (t : ℝ) in -π..π, g ((r * cos t) • ee 0 + (r * sin t) • ee 1 + z • ee 2) t = π * ds i * dz j * (1 / dz j) * (2 * r / ds i * ((2 * π)⁻¹ * ∫ (t : ℝ) in -π..π, g ((r * cos t) • ee 0 + (r * sin t) • ee 1 + z • ee 2) t)) -/ field_simp

def GI (g : ℕ → ℕ → ℝ → ℝ → ℝ) := ∑ i ∈ range nI, ∑ j ∈ range nJ, vol i j * E2 (IR i) (IZ j) (g i j)
lemma hasI_lift (a : ℕ → ℕ → Space → ℝ → ℝ) (h : ∀ i j, Continuous fun p : Space × ℝ => a i j p.1 p.2) :
    HasI (pw (fun i j y => a i j y (ar y)) fun _ => 0) (GI fun i j r z => IT.E fun t => a i j (cy r z t) t) :=
  (HasI.sum _ fun i _ => HasI.sum _ fun j _ => hasI_cell' i j (h i j)).congr (fun y => by simp [pw]) rfl
lemma Iv.H.sum {I : Iv} (s : Finset ℕ) {f : ℕ → ℝ → ℝ} {p : ℕ → ℝ} (h : ∀ i ∈ s, I.H (f i) (p i)) : I.H (fun x => ∑ i ∈ s, f i x) (∑ i ∈ s, p i) := by
  induction s using Finset.induction_on with
  --> h : ∀ i ∈ ∅, I.H (f i) (p i)  ⊢ I.H (fun x => ∑ i ∈ ∅, f i x) (∑ i ∈ ∅, p i)
  | empty => exact I.const 0
  --> a : ℕ;  k : a ∉ s;  ih : (∀ i ∈ s, I.H (f i) (p i)) → I.H (fun x => ∑ i ∈ s, f i x) (∑ i ∈ s, p i)
  --> h : ∀ i ∈ insert a s, I.H (f i) (p i)
  --> ⊢ I.H (fun x => ∑ i ∈ insert a s, f i x) (∑ i ∈ insert a s, p i)
  | insert a s k ih => simpa only [sum_insert k] using (h a (by simp)).add (ih fun i hi => h i (by simp [hi]))
section
variable {I J : Iv} {f g : ℝ → ℝ → ℝ} {p q : ℝ}
def HE (I J : Iv) (f : ℝ → ℝ → ℝ) (p : ℝ) : Prop := (Continuous fun x : ℝ × ℝ => f x.1 x.2) ∧ E2 I J f = p
lemma HE.has (I J : Iv) (f : ℝ → ℝ → ℝ) (h : Continuous fun x : ℝ × ℝ => f x.1 x.2 := by fun_prop) : HE I J f (E2 I J f) := ⟨h, rfl⟩
lemma HE.const (I J : Iv) (p) : HE I J (fun _ _ => p) p := ⟨continuous_const, by simp only [E2, (Iv.const _ _).2]⟩
lemma HE.add (h : HE I J f p) (k : HE I J g q) : HE I J (fun x y => f x y + g x y) (p + q) := by
  obtain ⟨a, rfl⟩ := h; obtain ⟨b, rfl⟩ := k
  --> a : Continuous fun x => f x.1 x.2;  b : Continuous fun x => g x.1 x.2
  --> ⊢ HE I J (fun x y => f x y + g x y) (E2 I J f + E2 I J g)
  exact ⟨by fun_prop, (((I.has fun r => J.E (f r)).add (I.has fun r => J.E (g r))).congr (fun r => ((J.has (f r)).add (J.has (g r))).2) rfl).2⟩
lemma HE.mul (h : HE I J f p) (q) : HE I J (fun x y => q * f x y) (q * p) := ⟨continuous_const.mul h.1, by simp only [← h.2, E2, Iv.E_mul]⟩
lemma HE.le (h : HE I J f p) (k : HE I J g q) (l : ∀ x ∈ Set.Ioo I.a I.b, ∀ y ∈ Set.Ioo J.a J.b, f x y ≤ g x y) : p ≤ q := by
  obtain ⟨a, rfl⟩ := h; obtain ⟨b, rfl⟩ := k
  --> a : Continuous fun x => f x.1 x.2;  b : Continuous fun x => g x.1 x.2  ⊢ E2 I J f ≤ E2 I J g
  exact (I.has fun r => J.E (f r)).le (I.has fun r => J.E (g r)) fun r hr => (J.has (f r)).le (J.has (g r)) (l r hr)
lemma HE.bil (I J : Iv) (Y : ℕ → ℕ → ℝ) : HE I J (fun x y => bil (I.c x) (J.c y) Y) ((Y 0 0 + Y 0 1 + Y 1 0 + Y 1 1) / 4) := by
  refine ⟨by unfold BL.bil lp; fun_prop, ?_⟩
  --> ⊢ (E2 I J fun x y => BL.bil (I.c x) (J.c y) Y) = (Y 0 0 + Y 0 1 + Y 1 0 + Y 1 1) / 4
  have a (s) := J.simpson (fun t => BL.bil s t Y) fun t => by simp only [BL.bil, lp]; ring
  --> a : ∀ (s : ℝ), (J.E fun x => BL.bil s (J.c x) Y) = (BL.bil s 0 Y + 4 * BL.bil s (1 / 2) Y + BL.bil s 1 Y) / 6
  simp only [E2, a]
  --> ⊢ (I.E fun x => (BL.bil (I.c x) 0 Y + 4 * BL.bil (I.c x) (1 / 2) Y + BL.bil (I.c x) 1 Y) / 6) = (Y 0 0 + Y 0 1 + Y 1 0 + Y 1 1) / 4
  rw [I.simpson (fun s => (BL.bil s 0 Y + 4 * BL.bil s (1 / 2) Y + BL.bil s 1 Y) / 6) fun t => by simp only [BL.bil, lp]; ring]
  --> ⊢ ((BL.bil 0 0 Y + 4 * BL.bil 0 (1 / 2) Y + BL.bil 0 1 Y) / 6 + 4 * ((BL.bil (1 / 2) 0 Y + 4 * BL.bil (1 / 2) (1 / 2) Y + BL.bil (1 / 2) 1 Y) / 6) + (BL.bil 1 0 Y + 4 * BL.bil 1 (1 / 2) Y + BL.bil 1 1 Y) / 6) / 6 = (Y 0 0 + Y 0 1 + Y 1 0 + Y 1 1) / 4
  simp only [BL.bil, lp]; ring
end
section
variable {f g : ℕ → ℕ → ℝ → ℝ → ℝ} {p q : ℝ}
def HG (f : ℕ → ℕ → ℝ → ℝ → ℝ) (p : ℝ) : Prop := (∀ i j, Continuous fun x : ℝ × ℝ => f i j x.1 x.2) ∧ GI f = p
lemma HG.c (h : HG f p) (i j) : HE (IR i) (IZ j) (f i j) (E2 (IR i) (IZ j) (f i j)) := ⟨h.1 i j, rfl⟩
lemma HG.add (h : HG f p) (k : HG g q) : HG (fun i j x y => f i j x y + g i j x y) (p + q) :=
  ⟨fun i j => (h.1 i j).add (k.1 i j), by simp only [← h.2, ← k.2, GI, ((h.c _ _).add (k.c _ _)).2, mul_add, sum_add_distrib]⟩
lemma GI_mul (q) : GI (fun i j x y => q * f i j x y) = q * GI f := by simp only [GI, E2, Iv.E_mul, mul_sum, mul_left_comm]
lemma HG.mul (h : HG f p) (q) : HG (fun i j x y => q * f i j x y) (q * p) := ⟨fun i j => continuous_const.mul (h.1 i j), by rw [GI_mul, h.2]⟩
lemma HG.sum (s : Finset ℕ) {f : ℕ → ℕ → ℕ → ℝ → ℝ → ℝ} {p : ℕ → ℝ} (h : ∀ i, HG (f i) (p i)) : HG (fun i j x y => ∑ k ∈ s, f k i j x y) (∑ i ∈ s, p i) := by
  induction s using Finset.induction_on with
  --> ⊢ HG (fun i j x y => ∑ k ∈ ∅, f k i j x y) (∑ i ∈ ∅, p i)
  | empty => exact ⟨fun _ _ => continuous_const (y := 0), by simp [GI, (HE.const _ _ _).2]⟩
  --> a : ℕ;  k : a ∉ s;  ih : HG (fun i j x y => ∑ k ∈ s, f k i j x y) (∑ i ∈ s, p i)
  --> ⊢ HG (fun i j x y => ∑ k ∈ insert a s, f k i j x y) (∑ i ∈ insert a s, p i)
  | insert a s k ih => simpa only [sum_insert k] using (h a).add ih
lemma HG.le (h : HG f p) (k : HG g q) (l : ∀ i j, ∀ x ∈ Set.Ioo (IR i).a (IR i).b, ∀ y, f i j x y ≤ g i j x y) : p ≤ q := by
  rw [← h.2, ← k.2]
  --> ⊢ GI f ≤ GI g
  exact sum_le_sum fun i _ => sum_le_sum fun j _ => mul_le_mul_of_nonneg_left ((h.c i j).le (k.c i j) fun x hx y _ => l i j x hx y) (vol_pos i j).le
end
section
variable {f g : ℝ → ℝ} {p q : ℝ} {m l n : ℕ}
def av (f : ℝ → ℝ) := 1 / 16 * ∑ k ∈ range 16, f (k * (π / 8))
def AH (f : ℝ → ℝ) (p : ℝ) : Prop := IT.H f p ∧ av f = p
lemma AH.add (h : AH f p) (k : AH g q) : AH (fun t => f t + g t) (p + q) := ⟨h.1.add k.1, by simp only [← h.2, ← k.2, av, sum_add_distrib, mul_add]⟩
lemma AH.mul (h : AH f p) (q) : AH (fun t => q * f t) (q * p) := ⟨h.1.mul q, by simp only [← h.2, av, ← mul_sum]; /-> ⊢ 1 / 16 * (q * ∑ i ∈ range 16, f (↑i * (π / 8))) = q * (1 / 16 * ∑ i ∈ range 16, f (↑i * (π / 8))) -/ ring⟩
lemma AH.congr (h : AH f p) (k : ∀ x, g x = f x) (l : q = p) : AH g q := by rwa [funext k, l]
lemma AH.const (p) : AH (fun _ => p) p := ⟨IT.const p, by simp [av]⟩
lemma AH.sum (s : Finset ℕ) {f : ℕ → ℝ → ℝ} {p : ℕ → ℝ} (h : ∀ i ∈ s, AH (f i) (p i)) : AH (fun x => ∑ i ∈ s, f i x) (∑ i ∈ s, p i) := by
  induction s using Finset.induction_on with
  --> h : ∀ i ∈ ∅, AH (f i) (p i)  ⊢ AH (fun x => ∑ i ∈ ∅, f i x) (∑ i ∈ ∅, p i)
  | empty => exact .const 0
  --> a : ℕ;  k : a ∉ s;  ih : (∀ i ∈ s, AH (f i) (p i)) → AH (fun x => ∑ i ∈ s, f i x) (∑ i ∈ s, p i)
  --> h : ∀ i ∈ insert a s, AH (f i) (p i)  ⊢ AH (fun x => ∑ i ∈ insert a s, f i x) (∑ i ∈ insert a s, p i)
  | insert a s k ih => simpa only [sum_insert k] using (h a (by simp)).add (ih fun i hi => h i (by simp [hi]))
lemma AH1 (hm : m < 16) (hn : n < 16) (a : ℝ) : AH (fun t => cos ((m - n) * t + a)) (if m = n then cos a else 0) := by
  split_ifs with h
  --> h : m = n  ⊢ AH (fun t => cos ((↑m - ↑n) * t + a)) (cos a)
  · simpa [h] using AH.const (cos a)
  --> h : ¬m = n  ⊢ AH (fun t => cos ((↑m - ↑n) * t + a)) 0
  have d0 : (m - n : ℝ) ≠ 0 := sub_ne_zero.2 (by exact_mod_cast h)
  have d1 : -16 < (m - n : ℝ) ∧ (m - n : ℝ) < 16 := by
    have : (m:ℝ) < 16 := by exact_mod_cast hm
    have : (n:ℝ) < 16 := by exact_mod_cast hn
    constructor <;> linarith [m.cast_nonneg (α := ℝ), n.cast_nonneg (α := ℝ)]
  have per (x y : ℝ) (e : x = y + (m - n : ℝ) * (2 * π)) : sin x = sin y := by
    rw [e]; /-> ⊢ sin (y + (↑m - ↑n) * (2 * π)) = sin y -/ exact_mod_cast sin_add_int_mul_two_pi y (m - n)
  generalize (m - n : ℝ) = d at *
  --> d : ℝ;  d0 : d ≠ 0;  d1 : -16 < d ∧ d < 16;  per : ∀ (x y : ℝ), x = y + d * (2 * π) → sin x = sin y
  --> ⊢ AH (fun t => cos (d * t + a)) 0
  refine ⟨⟨by fun_prop, ?_⟩, ?_⟩
  --> ⊢ (IT.E fun t => cos (d * t + a)) = 0
  · rw [IT_E, intervalIntegral.integral_comp_mul_add cos d0, integral_cos, per (d * π + a) (d * -π + a) (by ring)]; /-> ⊢ (2 * π)⁻¹ * d⁻¹ • (sin (d * -π + a) - sin (d * -π + a)) = 0 -/ simp
  --> ⊢ (av fun t => cos (d * t + a)) = 0
  have s : sin (d * (π / 16)) ≠ 0 := fun s => mul_ne_zero d0 (by positivity) ((sin_eq_zero_iff_of_lt_of_lt (by nlinarith [pi_pos]) (by nlinarith [pi_pos])).1 s)
  have e (k : ℕ) : 2 * sin (d * (π / 16)) * cos (d * (k * (π / 8)) + a) = sin (d * ((k + 1 : ℕ) * (π / 8)) + a - d * (π / 16)) - sin (d * (k * (π / 8)) + a - d * (π / 16)) := by
    rw [sin_sub_sin]; push_cast; /-> ⊢ … = 2 * sin ((d * ((↑k + 1) * (π / 8)) + a - d * (π / 16) - …) / 2) * cos ((d * ((↑k + 1) * (π / 8)) + a - d * (π / 16) + (d * (↑k * (π / 8)) + a - d * (π / 16))) / 2) -/ congr 2 <;> ring_nf
  refine mul_eq_zero_of_right _ (mul_left_cancel₀ (mul_ne_zero two_ne_zero s) ?_)
  --> ⊢ 2 * sin (d * (π / 16)) * ∑ k ∈ range 16, (fun t => cos (d * t + a)) (↑k * (π / 8)) = 2 * sin (d * (π / 16)) * 0
  rw [mul_sum, sum_congr rfl fun k _ => e k, sum_range_sub fun k : ℕ => sin (d * (k * (π / 8)) + a - d * (π / 16)), mul_zero, sub_eq_zero]
  --> ⊢ sin (d * (↑16 * (π / 8)) + a - d * (π / 16)) = sin (d * (↑0 * (π / 8)) + a - d * (π / 16))
  exact per _ _ (by push_cast; /-> ⊢ d * (16 * (π / 8)) + a - d * (π / 16) = d * (0 * (π / 8)) + a - d * (π / 16) + d * (2 * π) -/ ring)
lemma AH2 (hm : m < 8) (hn : n < 8) (a b : ℝ) : AH (fun t => cos (m * t + a) * cos (n * t + b)) (((if m = n then cos (a - b) else 0) + (if m + n = 0 then cos (a + b) else 0)) / 2) := by
  refine (((AH1 (m := m) (n := n) (by omega) (by omega) (a - b)).add (AH1 (m := m + n) (n := 0) (by omega) (by omega) (a + b))).mul (1 / 2)).congr (fun t => ?_) (by ring)
  --> t : ℝ
  --> ⊢ cos (↑m * t + a) * cos (↑n * t + b) = 1 / 2 * (cos ((↑m - ↑n) * t + (a - b)) + cos ((↑(m + n) - ↑0) * t + (a + b)))
  have (x y : ℝ) : cos x * cos y = 1 / 2 * (cos (x - y) + cos (x + y)) := by rw [cos_add, cos_sub]; /-> ⊢ cos x * cos y = 1 / 2 * (cos x * cos y + sin x * sin y + (cos x * cos y - sin x * sin y)) -/ ring
  rw [this]; push_cast; /-> ⊢ 1 / 2 * (cos (↑m * t + a - (↑n * t + b)) + cos (↑m * t + a + (↑n * t + b))) = 1 / 2 * (cos ((↑m - ↑n) * t + (a - b)) + cos ((↑m + ↑n - 0) * t + (a + b))) -/ ring_nf
lemma AH3 (hm : m < 4) (hl : l < 4) (hn : n < 4) (a b c : ℝ) : AH (fun t => cos (m * t + a) * cos (l * t + b) * cos (n * t + c))
    (((if m + l + n = 0 then cos (a + b + c) else 0) + (if m = l + n then cos (a - b - c) else 0) + (if m + l = n then cos (a + b - c) else 0) + (if m + n = l then cos (a - b + c) else 0)) / 4) := by
  refine (((((AH1 (m := m + l + n) (n := 0) (by omega) (by omega) (a + b + c)).add (AH1 (m := m) (n := l + n) (by omega) (by omega) (a - b - c))).add
    (AH1 (m := m + l) (n := n) (by omega) (by omega) (a + b - c))).add (AH1 (m := m + n) (n := l) (by omega) (by omega) (a - b + c))).mul (1 / 4)).congr (fun t => ?_) (by ring)
  --> t : ℝ
  --> ⊢ … = 1 / 4 * (cos ((↑(m + l + n) - ↑0) * t + (a + b + c)) + cos ((↑m - ↑(l + n)) * t + (a - b - c)) + cos ((↑(m + l) - ↑n) * t + (a + b - c)) + cos ((↑(m + n) - ↑l) * t + (a - b + c)))
  have (x y z : ℝ) : cos x * cos y * cos z = 1 / 4 * (cos (x + y + z) + cos (x - y - z) + cos (x + y - z) + cos (x - y + z)) := by simp only [cos_add, cos_sub, sin_add, sin_sub]; /-> ⊢ cos x * cos y * cos z = 1 / 4 * ((cos x * cos y - sin x * sin y) * cos z - (sin x * cos y + cos x * sin y) * sin z + ((cos x * cos y + sin x * sin y) * cos z + (sin x * cos y - cos x * sin y) * sin z) + ((cos x * cos y - sin x * sin y) * cos z + (sin x * cos y + cos x * sin y) * sin z) + ((cos x * cos y + sin x * sin y) * cos z - (sin x * cos y - cos x * sin y) * sin z)) -/ ring
  rw [this]; push_cast; /-> ⊢ 1 / 4 * (cos (↑m * t + a + (↑l * t + b) + (↑n * t + c)) + cos (↑m * t + a - (↑l * t + b) - (↑n * t + c)) + cos (↑m * t + a + (↑l * t + b) - (↑n * t + c)) + cos (↑m * t + a - (↑l * t + b) + (↑n * t + c))) = 1 / 4 * (cos ((↑m + ↑l + ↑n - 0) * t + (a + b + c)) + cos ((↑m - (↑l + ↑n)) * t + (a - b - c)) + cos ((↑m + ↑l - ↑n) * t + (a + b - c)) + cos ((↑m + ↑n - ↑l) * t + (a - b + c))) -/ ring_nf
def tb (e β : ℕ) (t : ℝ) := cos (e * t + -(β * (π / 2)))
lemma tb0 (e t) : tb e 0 t = cos (e * t) := by simp [tb]
lemma tb1 (e t) : tb e 1 t = sin (e * t) := by simp [tb, ← sub_eq_add_neg, cos_sub_pi_div_two]
@[fun_prop] lemma tb_c (e β) : Continuous (tb e β) := by unfold tb; /-> ⊢ Continuous fun t => cos (↑e * t + -(↑β * (π / 2))) -/ fun_prop
def cof (e β : ℕ) (f : ℝ → ℝ) := IT.E fun t => tb e β t * f t
def PJ (f : ℝ → ℝ) (t : ℝ) := ∑ e ∈ range 4, ∑ β ∈ range 2, dm e * cof e β f * tb e β t
def PS (f : ℝ → ℝ) := ∑ e ∈ range 4, ∑ β ∈ range 2, dm e * cof e β f * cof e β f
lemma dm_eq (e) : dm e = if e = 0 then 1 else 2 := by norm_num [dm]
lemma dm_pos (e) : 0 < dm e := by rw [dm_eq]; /-> ⊢ 0 < if e = 0 then 1 else 2 -/ split_ifs <;> norm_num
lemma bessel (h : Continuous f) : IT.H (fun t => (f t - PJ f t) ^ 2) (IT.E (fun t => f t ^ 2) - PS f) := by
  have A {g : ℝ → ℝ} (k : Continuous g) : IT.H (fun t => PJ f t * g t) (∑ e ∈ range 4, ∑ β ∈ range 2, dm e * cof e β f * cof e β g) :=
    (Iv.H.sum _ fun e _ => Iv.H.sum _ fun β _ => (IT.has fun t => tb e β t * g t).mul (dm e * cof e β f)).congr (fun t => by simp only [PJ, sum_mul, mul_assoc]) rfl
  have z : cof 0 1 f = 0 := by simp [cof, tb1, Iv.E]
  have B : ∀ e ∈ range 4, ∀ β ∈ range 2, cof e β (PJ f) = cof e β f := fun e he β hb => by
    --> e : ℕ;  he : e ∈ range 4;  β : ℕ;  hb : β ∈ range 2  ⊢ cof e β (PJ f) = cof e β f
    rw [mem_range] at he hb
    --> he : e < 4;  hb : β < 2
    have o (n) (hn : n ∈ range 4) (a : ℕ) : cof n a (tb e β) = _ := (AH2 (by rw [mem_range] at hn; omega) (by omega) _ _).1.2
    --> o : ∀ n ∈ range 4, ∀ (a : ℕ), cof n a (tb e β) = ((if n = e then cos (-(↑a * (π / 2)) - -(↑β * (π / 2))) else 0) + if n + e = 0 then cos (-(↑a * (π / 2)) + -(↑β * (π / 2))) else 0) / 2
    rw [cof, ((A (tb_c e β)).congr (fun t => mul_comm _ _) rfl).2, sum_congr rfl fun n hn => sum_congr rfl fun a _ => by rw [o n hn]]
    --> ⊢ ∑ n ∈ range 4, ∑ a ∈ range 2, dm n * cof n a f * (((if n = e then cos (-(↑a * (π / 2)) - -(↑β * (π / 2))) else 0) + if n + e = 0 then cos (-(↑a * (π / 2)) + -(↑β * (π / 2))) else 0) / 2) = cof e β f
    interval_cases e <;> interval_cases β <;> simp [sum_range_succ, dm_eq, z] <;> ring
  refine (((IT.has fun t => f t ^ 2).sub ((A h).mul 2)).add (A (g := PJ f) (by unfold PJ; fun_prop))).congr (fun t => by ring) ?_
  --> ⊢ (IT.E fun t => f t ^ 2) - PS f = (IT.E fun t => f t ^ 2) - 2 * ∑ e ∈ range 4, ∑ β ∈ range 2, dm e * cof e β f * cof e β f + ∑ e ∈ range 4, ∑ β ∈ range 2, dm e * cof e β f * cof e β (PJ f)
  rw [sum_congr (f := fun e => ∑ β ∈ range 2, dm e * cof e β f * cof e β (PJ f)) rfl fun e he => sum_congr rfl fun β hb => by rw [B e he β hb], PS]; /-> ⊢ (IT.E fun t => f t ^ 2) - … = (IT.E fun t => f t ^ 2) - 2 * ∑ e ∈ range 4, ∑ β ∈ range 2, dm e * cof e β f * cof e β f + ∑ e ∈ range 4, ∑ β ∈ range 2, dm e * cof e β f * cof e β f -/ ring
lemma wirt4 {f' : ℝ → ℝ} (h : ∀ x, HasDerivAt f (f' x) x) (k : Continuous f') (p : f π = f (-π)) :
    ∑ e ∈ range 4, ∑ β ∈ range 2, dm e * ((e:ℝ) ^ 2 - 16) * cof e β f ^ 2 ≤ IT.E (fun x => f' x ^ 2) - 16 * IT.E fun x => f x ^ 2 := by
  have l : -π < π := by linarith [pi_pos]
  have cf := Iv.dc h
  --> cf : Continuous f
  have S {g : ℝ → ℝ} (c : Continuous g) : HasSum (fun i => ‖fourierCoeffOn l (fun x => (g x : ℂ)) i‖ ^ 2) (IT.E fun x => g x ^ 2) := by
    have := hasSum_sq_fourierCoeffOn l (f := fun x => (g x : ℂ)) ((memLp_two_iff_integrable_sq_norm (by fun_prop)).2 (Continuous.integrableOn_Ioc (by fun_prop)))
    --> this : HasSum (fun i => ‖fourierCoeffOn l (fun x => ↑(g x)) i‖ ^ 2) ((π - -π)⁻¹ • ∫ (x : ℝ) in -π..π, ‖↑(g x)‖ ^ 2)
    simpa [IT_E, two_mul] using this
  have D (n : ℤ) : (n:ℝ) ^ 2 * ‖fourierCoeffOn l (fun x => (f x : ℂ)) n‖ ^ 2 ≤ ‖fourierCoeffOn l (fun x => (f' x : ℂ)) n‖ ^ 2 := by
    by_cases hn : n = 0
    --> hn : n = 0
    · simp [hn]
    --> hn : ¬n = 0
    rw [← sq_abs (n:ℝ), ← mul_pow]; refine le_of_eq (congrArg (· ^ 2) ?_)
    --> ⊢ |↑n| * ‖fourierCoeffOn l (fun x => ↑(f x)) n‖ = ‖fourierCoeffOn l (fun x => ↑(f' x)) n‖
    rw [fourierCoeffOn_of_hasDerivAt l hn (fun x _ => (h x).ofReal_comp) (Continuous.intervalIntegrable (by fun_prop) _ _), p]
    --> ⊢ |↑n| * ‖1 / (-2 * ↑π * Complex.I * ↑n) * ((fourier (-n)) ↑(-π) * (↑(f (-π)) - ↑(f (-π))) - (↑π - ↑(-π)) * …)‖ = ‖fourierCoeffOn l (fun x => ↑(f' x)) n‖
    generalize fourierCoeffOn l (fun x => (f' x : ℂ)) n = w
    --> w : ℂ  ⊢ |↑n| * ‖1 / (-2 * ↑π * Complex.I * ↑n) * (… - (↑π - ↑(-π)) * w)‖ = ‖w‖
    have n1 : (1:ℝ) ≤ |(n:ℝ)| := by exact_mod_cast Int.one_le_abs hn
    simp [← two_mul]; /-> ⊢ |↑n| * (|↑n|⁻¹ * (|π|⁻¹ * 2⁻¹) * (2 * |π| * ‖w‖)) = ‖w‖ -/ field_simp
  have V (n : ℤ) : ‖fourierCoeffOn l (fun x => (f x : ℂ)) n‖ ^ 2 = IT.E (fun t => cos (n * t) * f t) ^ 2 + IT.E (fun t => sin (n * t) * f t) ^ 2 := by
    have e (x : ℝ) : fourier (-n) (x : AddCircle (π - -π)) • (f x : ℂ) = ((cos (n * x) * f x : ℝ) : ℂ) + ((sin (n * x) * f x : ℝ) : ℂ) * -Complex.I := by
      rw [fourier_coe_apply, show 2 * π * Complex.I * (-n : ℤ) * x / (π - -π : ℝ) = -(n * x) * Complex.I by
        rw [div_eq_iff (by exact_mod_cast (sub_pos.2 l).ne')]; push_cast; ring, Complex.exp_mul_I, Complex.cos_neg, Complex.sin_neg]
      --> ⊢ (Complex.cos (↑n * ↑x) + -Complex.sin (↑n * ↑x) * Complex.I) • ↑(f x) = …
      push_cast; simp only [smul_eq_mul]; /-> ⊢ … * ↑(f x) = Complex.cos (↑n * ↑x) * ↑(f x) + Complex.sin (↑n * ↑x) * ↑(f x) * -Complex.I -/ ring
    rw [fourierCoeffOn_eq_integral]; simp only [e]
    --> ⊢ ‖(1 / (π - -π)) • ∫ (x : ℝ) in -π..π, ↑(cos (↑n * x) * f x) + ↑(sin (↑n * x) * f x) * -Complex.I‖ ^ 2 = …
    rw [intervalIntegral.integral_add (Continuous.intervalIntegrable (by fun_prop) _ _) (Continuous.intervalIntegrable (by fun_prop) _ _),
      intervalIntegral.integral_mul_const, intervalIntegral.integral_ofReal, intervalIntegral.integral_ofReal, IT_E, IT_E, norm_smul, mul_pow, Real.norm_eq_abs, sq_abs, Complex.sq_norm, Complex.normSq_apply]
    generalize ∫ x in -π..π, cos (n * x) * f x = a; generalize ∫ x in -π..π, sin (n * x) * f x = b
    --> a b : ℝ
    --> ⊢ (1 / (π - -π)) ^ 2 * ((↑a + ↑b * -Complex.I).re * (↑a + ↑b * -Complex.I).re + (↑a + ↑b * -Complex.I).im * (↑a + ↑b * -Complex.I).im) = ((2 * π)⁻¹ * a) ^ 2 + ((2 * π)⁻¹ * b) ^ 2
    simp [← two_mul]; /-> ⊢ (π⁻¹ * 2⁻¹) ^ 2 * (a * a + b * b) = (π⁻¹ * 2⁻¹ * a) ^ 2 + (π⁻¹ * 2⁻¹ * b) ^ 2 -/ ring
  refine le_trans ?_ (sum_le_hasSum ({-3, -2, -1, 0, 1, 2, 3} : Finset ℤ) (fun n hn => ?_) ((S k).sub ((S cf).mul_left 16)))
  --> ⊢ … ≤ ∑ i ∈ {-3, -2, -1, 0, 1, 2, 3}, (‖fourierCoeffOn l (fun x => ↑(f' x)) i‖ ^ 2 - 16 * ‖fourierCoeffOn l (fun x => ↑(f x)) i‖ ^ 2)
  · refine le_trans (le_of_eq ?_) (sum_le_sum fun n _ => sub_le_sub_right (D n) _)
    --> ⊢ … = ∑ i ∈ {-3, -2, -1, 0, 1, 2, 3}, (↑i ^ 2 * … - 16 * ‖fourierCoeffOn l (fun x => ↑(f x)) i‖ ^ 2)
    have ng (g : ℝ → ℝ) : IT.E (fun t => -g t) = -IT.E g := by simpa using IT.E_mul (f := g) (-1)
    simp only [V]; simp [sum_range_succ, dm_eq, cof, tb0, tb1, ng]; ring
  --> n : ℤ;  hn : n ∉ {-3, -2, -1, 0, 1, 2, 3}
  --> ⊢ 0 ≤ ‖fourierCoeffOn l (fun x => ↑(f' x)) n‖ ^ 2 - 16 * ‖fourierCoeffOn l (fun x => ↑(f x)) n‖ ^ 2
  have : (16:ℝ) ≤ (n:ℝ) ^ 2 := by
    have : n ≤ -4 ∨ 4 ≤ n := by simp at hn; /-> hn : ¬n = -3 ∧ ¬n = -2 ∧ ¬n = -1 ∧ ¬n = 0 ∧ ¬n = 1 ∧ ¬n = 2 ∧ ¬n = 3 -/ omega
    exact_mod_cast show 16 ≤ n ^ 2 by rcases this with h | h <;> nlinarith
  exact sub_nonneg.2 ((mul_le_mul_of_nonneg_right this (sq_nonneg _)).trans (D n))
end
end

section
open Numerics Real
variable {c e i j : ℕ}
lemma shift (f : ℕ → ℝ) {a m N : ℕ} (h : ∀ i < m, a + i < N) : ∑ x ∈ range N, (if a ≤ x ∧ x < a + m then f x else 0) = ∑ i ∈ range m, f (a + i) := by
  have : (range N).filter (fun x => a ≤ x ∧ x < a + m) = Ico a (a + m) := by
    ext x; have := h (x - a); simp only [mem_filter, mem_range, mem_Ico]; /-> x : ℕ;  this : x - a < m → a + (x - a) < N  ⊢ x < N ∧ a ≤ x ∧ x < a + m ↔ a ≤ x ∧ x < a + m -/ omega
  rw [← sum_filter, this, sum_Ico_eq_sum_range]; /-> ⊢ ∑ k ∈ range (a + m - a), f (a + k) = ∑ i ∈ range m, f (a + i) -/ simp
lemma shift0 (f : ℕ → ℝ) {m N : ℕ} (h : m ≤ N) : ∑ x ∈ range N, (if x < m then f x else 0) = ∑ i ∈ range m, f i := by
  simpa using shift f (a := 0) (m := m) (N := N) (by omega)
def QF (n : ℕ) (m : ℕ → ℕ → ℝ) (V : ℕ → ℝ) := ∑ x ∈ range n, ∑ y ∈ range n, V x * m x y * V y
lemma spm_eq (V : ℕ → ℝ) {n} (h : nI ≤ n) : QF (n + n) (spm c e n j) V =
    ∑ i ∈ range nI, (cr c i j * (V (i + 1) - V i) ^ 2 + cz c i j * (V (n + i) - V i) ^ 2 + dd c e i j * V i ^ 2) := by
  have : ∀ x ∈ range (n + n), ∑ y ∈ range (n + n), V x * spm c e n j x y * V y =
      (if x < nI then V x * ((cr c x j + cz c x j + dd c e x j) * V x - 2 * cr c x j * V (x + 1) - 2 * cz c x j * V (n + x)) else 0) +
      ((if 1 ≤ x ∧ x < 1 + nI then cr c (x - 1) j * V x ^ 2 else 0) + (if n ≤ x ∧ x < n + nI then cz c (x - n) j * V x ^ 2 else 0)) := fun x hx => by
    --> x : ℕ;  hx : x ∈ range (n + n)
    --> ⊢ ∑ y ∈ range (n + n), V x * spm c e n j x y * V y = (if x < nI then V x * ((cr c x j + cz c x j + dd c e x j) * V x - 2 * cr c x j * V (x + 1) - 2 * cz c x j * V (n + x)) else 0) + ((if 1 ≤ x ∧ x < 1 + nI then cr c (x - 1) j * V x ^ 2 else 0) + if n ≤ x ∧ x < n + nI then cz c (x - n) j * V x ^ 2 else 0)
    by_cases k : x < nI
    --> k : x < nI
    · have a : x + 1 ∈ range (n + n) := mem_range.2 (by omega)
      have b : n + x ∈ range (n + n) := mem_range.2 (by omega)
      simp only [spm, k, if_true, mul_add, add_mul, mul_sub, sub_mul, mul_ite, ite_mul, mul_zero, zero_mul, sum_add_distrib, sum_sub_distrib, sum_ite_eq', hx, a, b]
      --> ⊢ V x * cr c x j * V x + V x * cz c x j * V x + V x * dd c e x j * V x - V x * (2 * cr c x j) * V (x + 1) - V x * (2 * cz c x j) * V (n + x) + ((if 1 ≤ x ∧ x < 1 + nI then V x * cr c (x - 1) j * V x else 0) + if n ≤ x ∧ x < n + nI then V x * cz c (x - n) j * V x else 0) = V x * (cr c x j * V x) + V x * (cz c x j * V x) + V x * (dd c e x j * V x) - V x * (2 * cr c x j * V (x + 1)) - V x * (2 * cz c x j * V (n + x)) + …
      split_ifs <;> ring
    --> k : ¬x < nI
    simp only [spm, k, if_true, if_false, zero_add, mul_ite, ite_mul, mul_zero, zero_mul, sum_ite_eq', hx]
    --> ⊢ V x * ((if 1 ≤ x ∧ x < 1 + nI then cr c (x - 1) j else 0) + if n ≤ x ∧ x < n + nI then cz c (x - n) j else 0) * V x = … + …
    split_ifs <;> ring
  rw [QF, sum_congr rfl this, sum_add_distrib, sum_add_distrib, shift0 _ (by omega), shift _ (by omega), shift _ (by omega), ← sum_add_distrib, ← sum_add_distrib]
  --> ⊢ ∑ x ∈ range nI, (V x * ((cr c x j + cz c x j + dd c e x j) * V x - 2 * cr c x j * V (x + 1) - 2 * cz c x j * V (n + x)) + (cr c (1 + x - 1) j * V (1 + x) ^ 2 + cz c (n + x - n) j * V (n + x) ^ 2)) = …
  refine sum_congr rfl fun i _ => ?_
  --> i : ℕ;  x✝ : i ∈ range nI
  --> ⊢ V i * ((cr c i j + cz c i j + dd c e i j) * V i - 2 * cr c i j * V (i + 1) - 2 * cz c i j * V (n + i)) + (cr c (1 + i - 1) j * V (1 + i) ^ 2 + cz c (n + i - n) j * V (n + i) ^ 2) = … + dd c e i j * V i ^ 2
  simp only [Nat.add_sub_cancel_left]; rw [add_comm 1 i]; /-> ⊢ … + (cr c i j * V (i + 1) ^ 2 + cz c i j * V (n + i) ^ 2) = … -/ ring
lemma slab_eq (V : ℕ → ℝ) (n) : QF (n + n) (slab c e n j) V = QF (n + n) (spm c e n j) V + Pen c * ∑ k ∈ range (KK c e), (∑ x ∈ range (n + n), Numerics.lt c e j k x * V x) ^ 2 +
    (QF n (SS c e j) V - QF n (SS c e (j + 1)) fun x => V (n + x)) := by
  simp only [QF, slab, mul_add, add_mul, sum_add_distrib]
  congr 1
  --> ⊢ ∑ x ∈ range (n + n), ∑ x_1 ∈ range (n + n), V x * spm c e n j x x_1 * V x_1 + ∑ x ∈ range (n + n), ∑ x_1 ∈ range (n + n), V x * (Pen c * ∑ k ∈ range (KK c e), lt c e j k x * lt c e j k x_1) * V x_1 = ∑ x ∈ range (n + n), ∑ x_1 ∈ range (n + n), V x * spm c e n j x x_1 * V x_1 + …
  · congr 1
    --> ⊢ ∑ x ∈ range (n + n), ∑ x_1 ∈ range (n + n), V x * (Pen c * ∑ k ∈ range (KK c e), lt c e j k x * lt c e j k x_1) * V x_1 = Pen c * ∑ k ∈ range (KK c e), (∑ x ∈ range (n + n), lt c e j k x * V x) ^ 2
    simp only [sq, sum_mul, mul_sum]
    --> ⊢ ∑ x ∈ range (n + n), ∑ x_1 ∈ range (n + n), ∑ i ∈ range (KK c e), V x * (Pen c * (lt c e j i x * lt c e j i x_1)) * V x_1 = ∑ x ∈ range (KK c e), ∑ x_1 ∈ range (n + n), ∑ i ∈ range (n + n), Pen c * (lt c e j x i * V i * (lt c e j x x_1 * V x_1))
    rw [sum_comm (s := range (KK c e))]; refine sum_congr rfl fun x _ => ?_
    --> x : ℕ;  x✝ : x ∈ range (n + n)
    --> ⊢ … = ∑ x_1 ∈ range (KK c e), ∑ i ∈ range (n + n), Pen c * (lt c e j x_1 i * V i * (lt c e j x_1 x * V x))
    rw [sum_comm]; /-> ⊢ ∑ y ∈ range (KK c e), ∑ x_1 ∈ range (n + n), V x * (Pen c * (lt c e j y x * lt c e j y x_1)) * V x_1 = … -/ exact sum_congr rfl fun _ _ => sum_congr rfl fun _ _ => by ring
  --> ⊢ ∑ x ∈ range (n + n), ∑ x_1 ∈ range (n + n), (V x * if x < n then if x_1 < n then SS c e j x x_1 else 0 else if x_1 < n then 0 else -SS c e (j + 1) (x - n) (x_1 - n)) * V x_1 = ∑ x ∈ range n, ∑ y ∈ range n, V x * SS c e j x y * V y - ∑ x ∈ range n, ∑ x_1 ∈ range n, V (n + x) * SS c e (j + 1) x x_1 * V (n + x_1)
  rw [sum_range_add, ← sum_add_distrib, ← sum_sub_distrib]; refine sum_congr rfl fun x hx => ?_
  --> x : ℕ;  hx : x ∈ range n
  --> ⊢ … + ∑ x_1 ∈ range (n + n), (V (n + x) * if n + x < n then if x_1 < n then SS c e j (n + x) x_1 else 0 else if x_1 < n then 0 else -SS c e (j + 1) (n + x - n) (x_1 - n)) * V x_1 = … - …
  simp only [sum_range_add, ← sum_add_distrib, ← sum_sub_distrib]; refine sum_congr rfl fun y hy => ?_
  --> y : ℕ;  hy : y ∈ range n  ⊢ (long)
  simp [mem_range.1 hx, mem_range.1 hy, sub_eq_add_neg]
lemma QF_congr {n m} {V W : ℕ → ℝ} (h : ∀ x < n, V x = W x) : QF n m V = QF n m W :=
  sum_congr rfl fun x hx => sum_congr rfl fun y hy => by rw [h x (mem_range.1 hx), h y (mem_range.1 hy)]
theorem fv_nn (F : Facts) (hc : c < 2) (he : e < 5) (M : ℕ → ℕ → ℝ) :
    0 ≤ ∑ i ∈ range nI, ∑ j ∈ range nJ, (cr c i j * (M (i + 1) j - M i j) ^ 2 + cz c i j * (M i (j + 1) - M i j) ^ 2 + dd c e i j * M i j ^ 2) +
      ∑ k ∈ range (KK c e), (∑ i ∈ range nI, ∑ j ∈ range nJ, vol i j * gam c e k i j * M i j) ^ 2 := by
  let y (j k : ℕ) := ∑ l ∈ range j, ∑ i ∈ range nI, vol i l * gam c e k i l * M i l
  let X (j x : ℕ) := if x < nI then (if j < nJ then M x j else 0) else y j (x - nI)
  have P := fun j hj => F.2.2.2.2.2.2.2.2.2.1.1 j hj c hc e he
  --> P : ∀ j < nJ, psd (nI + KK c e + (nI + KK c e)) fun x y => slab c e (nI + KK c e) j x y
  obtain ⟨n, hn⟩ : ∃ n, n = nI + KK c e := ⟨_, rfl⟩
  rw [← hn] at P
  --> P : ∀ j < nJ, psd (n + n) fun x y => slab c e n j x y
  let q (j : ℕ) := QF n (SS c e j) (X j)
  have S : ∀ j ∈ range nJ, q (j + 1) - q j ≤ ∑ i ∈ range nI, (cr c i j * (M (i + 1) j - M i j) ^ 2 + cz c i j * (M i (j + 1) - M i j) ^ 2 + dd c e i j * M i j ^ 2) := fun j hj => by
    --> j : ℕ;  hj : j ∈ range nJ  ⊢ q (j + 1) - q j ≤ ∑ i ∈ range nI, …
    rw [mem_range] at hj
    --> hj : j < nJ
    obtain ⟨V, v1, v2⟩ : ∃ V : ℕ → ℝ, (∀ x < n, V x = X j x) ∧ ∀ x, V (n + x) = X (j + 1) x :=
      ⟨fun x => if x < n then X j x else X (j + 1) (x - n), fun x h => if_pos h, by simp⟩
    have v3 (i) (h : i < nI) : V i = M i j := by rw [v1 i (by omega)]; /-> ⊢ X j i = M i j -/ simp [X, h, hj]
    have p : 0 ≤ QF (n + n) (slab c e n j) V := P j hj V
    rw [slab_eq, sum_eq_zero, spm_eq V (by omega), QF_congr v1, funext v2] at p
    --> p : 0 ≤ ∑ i ∈ range nI, (cr c i j * (V (i + 1) - V i) ^ 2 + cz c i j * (V (n + i) - V i) ^ 2 + dd c e i j * V i ^ 2) + Pen c * 0 + (QF n (SS c e j) (X j) - QF n (SS c e (j + 1)) (X (j + 1)))
    · refine le_trans (b := ∑ i ∈ range nI, (cr c i j * (V (i + 1) - V i) ^ 2 + cz c i j * (V (n + i) - V i) ^ 2 + dd c e i j * V i ^ 2)) (by simp only [q]; linarith) (sum_le_sum fun i hi => le_of_eq ?_)
      --> i : ℕ;  hi : i ∈ range nI
      --> ⊢ cr c i j * (V (i + 1) - V i) ^ 2 + cz c i j * (V (n + i) - V i) ^ 2 + dd c e i j * V i ^ 2 = … + dd c e i j * M i j ^ 2
      rw [mem_range] at hi
      --> hi : i < nI
      rw [v3 i hi, v2]; congr 2
      --> ⊢ cr c i j * (V (i + 1) - M i j) ^ 2 = cr c i j * (M (i + 1) j - M i j) ^ 2
      · by_cases h : i + 1 < nI
        --> h : i + 1 < nI
        · rw [v3 _ h]
        --> h : ¬i + 1 < nI
        · simp only [cr, h, if_false, zero_mul]
      --> ⊢ cz c i j * (X (j + 1) i - M i j) ^ 2 = cz c i j * (M i (j + 1) - M i j) ^ 2
      · by_cases h : j + 1 < nJ
        --> h : j + 1 < nJ
        · simp only [X, hi, h, if_true]
        --> h : ¬j + 1 < nJ
        · simp only [cz, h, if_false, zero_mul]
    --> p : 0 ≤ QF (n + n) (spm c e n j) V + Pen c * ∑ k ∈ range (KK c e), (∑ x ∈ range (n + n), lt c e j k x * V x) ^ 2 + (QF n (SS c e j) V - QF n (SS c e (j + 1)) fun x => V (n + x))
    --> ⊢ ∀ x ∈ range (KK c e), (∑ x_1 ∈ range (n + n), lt c e j x x_1 * V x_1) ^ 2 = 0
    intro k hk
    --> k : ℕ;  hk : k ∈ range (KK c e)  ⊢ (∑ x ∈ range (n + n), lt c e j k x * V x) ^ 2 = 0
    rw [mem_range] at hk
    --> hk : k < KK c e
    have en : nI + nK = n := by simp only [KK] at hk hn; /-> hn : n = nI + if e < nS then nK else 0;  hk : k < if e < nS then nK else 0 -/ split_ifs at hk hn <;> omega
    have a : nI + k ∈ range (n + n) := mem_range.2 (by omega)
    have b : n + (nI + k) ∈ range (n + n) := mem_range.2 (by omega)
    simp only [Numerics.lt, lk, en, add_mul, sub_mul, ite_mul, zero_mul, sum_add_distrib, sum_sub_distrib, sum_ite_eq', a, b, if_true]
    --> ⊢ ((∑ x ∈ range (n + n), if x < nI then vol x j * gam c e k x j * V x else 0) + 1.0 * V (nI + k) - 1.0 * V (n + (nI + k))) ^ 2 = 0
    rw [shift0 _ (by omega), v2, v1 (nI + k) (by omega), sum_congr rfl fun i hi => by rw [v3 i (mem_range.1 hi)]]
    --> ⊢ (∑ i ∈ range nI, vol i j * gam c e k i j * M i j + 1.0 * X j (nI + k) - 1.0 * X (j + 1) (nI + k)) ^ 2 = 0
    norm_num [X, y, sum_range_succ]; /-> ⊢ … + ∑ x ∈ range j, ∑ x_1 ∈ range nI, vol x_1 x * gam c e k x_1 x * M x_1 x - (∑ x ∈ range j, ∑ x_1 ∈ range nI, vol x_1 x * gam c e k x_1 x * M x_1 x + ∑ x ∈ range nI, vol x j * gam c e k x j * M x j) = 0 -/ ring
  have T := sum_le_sum S
  --> T : ∑ i ∈ range nJ, (q (i + 1) - q i) ≤ ∑ i ∈ range nJ, ∑ i_1 ∈ range nI, (cr c i_1 i * (M (i_1 + 1) i - M i_1 i) ^ 2 + cz c i_1 i * (M i_1 (i + 1) - M i_1 i) ^ 2 + dd c e i_1 i * M i_1 i ^ 2)
  rw [sum_range_sub q, sum_comm] at T
  --> T : q nJ - q 0 ≤ ∑ y ∈ range nI, ∑ x ∈ range nJ, (cr c y x * (M (y + 1) x - M y x) ^ 2 + cz c y x * (M y (x + 1) - M y x) ^ 2 + dd c e y x * M y x ^ 2)
  have q0 : q 0 ≤ 0 := sum_nonpos fun x _ => sum_nonpos fun z _ => by
    --> x : ℕ;  x✝¹ : x ∈ range n;  z : ℕ;  x✝ : z ∈ range n  ⊢ X 0 x * SS c e 0 x z * X 0 z ≤ 0
    simp only [SS, if_true]; split_ifs with a b b
    --> a : 0 = nJ;  b : x = z  ⊢ X 0 x * -1 * X 0 z ≤ 0
    · rw [b]; /-> ⊢ X 0 z * -1 * X 0 z ≤ 0 -/ nlinarith [sq_nonneg (X 0 z)]
    --> a : 0 = nJ;  b : ¬x = z  ⊢ X 0 x * 0 * X 0 z ≤ 0
    · simp
    --> a : ¬0 = nJ;  b : x = z ∧ nI ≤ x  ⊢ X 0 x * Pen c * X 0 z ≤ 0
    · simp [X, y, not_lt.2 b.2]
    --> a : ¬0 = nJ;  b : ¬(x = z ∧ nI ≤ x)  ⊢ X 0 x * 0 * X 0 z ≤ 0
    · simp
  have q1 : q nJ = -∑ k ∈ range (KK c e), (∑ i ∈ range nI, ∑ j ∈ range nJ, vol i j * gam c e k i j * M i j) ^ 2 := by
    have : q nJ = ∑ x ∈ range n, -X nJ x ^ 2 := sum_congr rfl fun x hx => by
      --> x : ℕ;  hx : x ∈ range n  ⊢ ∑ y ∈ range n, X nJ x * SS c e nJ x y * X nJ y = -X nJ x ^ 2
      simp only [SS, if_true, mul_ite, ite_mul, mul_zero, zero_mul, sum_ite_eq, hx]; /-> ⊢ X nJ x * -1 * X nJ x = -X nJ x ^ 2 -/ ring
    rw [this, hn, sum_range_add, sum_eq_zero fun x hx => by simp [X, mem_range.1 hx]]
    --> ⊢ 0 + ∑ x ∈ range (KK c e), -X nJ (nI + x) ^ 2 = …
    simp [X, y, sum_comm (s := range nJ)]
  linarith

lemma chain (n : ℕ) (α β A M : ℕ → ℝ) (h : ∀ i < n, 0 ≤ α i ∧ 0 ≤ β i) :
    ∑ i ∈ range n, (if i + 1 < n then gm (α i) (β (i + 1)) else 0) * (M (i + 1) - M i) ^ 2 ≤ ∑ i ∈ range n, (α i * (A (i + 1) - M i) ^ 2 + β i * (M i - A i) ^ 2) := by
  rcases n with _ | n
  --> h : ∀ i < 0, 0 ≤ α i ∧ 0 ≤ β i
  --> ⊢ ∑ i ∈ range 0, (if i + 1 < 0 then gm (α i) (β (i + 1)) else 0) * (M (i + 1) - M i) ^ 2 ≤ ∑ i ∈ range 0, …
  · simp
  --> h : ∀ i < n + 1, 0 ≤ α i ∧ 0 ≤ β i
  --> ⊢ ∑ i ∈ range (n + 1), (if i + 1 < n + 1 then gm (α i) (β (i + 1)) else 0) * (M (i + 1) - M i) ^ 2 ≤ ∑ i ∈ range (n + 1), …
  rw [sum_add_distrib, sum_range_succ, sum_range_succ, sum_range_succ', if_neg (lt_irrefl _)]
  --> ⊢ ∑ x ∈ range n, (if x + 1 < n + 1 then gm (α x) (β (x + 1)) else 0) * (M (x + 1) - M x) ^ 2 + 0 * (M (n + 1) - M n) ^ 2 ≤ ∑ x ∈ range n, α x * (A (x + 1) - M x) ^ 2 + α n * (A (n + 1) - M n) ^ 2 + (∑ k ∈ range n, β (k + 1) * (M (k + 1) - A (k + 1)) ^ 2 + β 0 * (M 0 - A 0) ^ 2)
  have : ∀ i ∈ range n, (if i + 1 < n + 1 then gm (α i) (β (i + 1)) else 0) * (M (i + 1) - M i) ^ 2 ≤ α i * (A (i + 1) - M i) ^ 2 + β (i + 1) * (M (i + 1) - A (i + 1)) ^ 2 := fun i hi => by
    --> i : ℕ;  hi : i ∈ range n
    --> ⊢ (if i + 1 < n + 1 then gm (α i) (β (i + 1)) else 0) * (M (i + 1) - M i) ^ 2 ≤ α i * (A (i + 1) - M i) ^ 2 + β (i + 1) * (M (i + 1) - A (i + 1)) ^ 2
    rw [mem_range] at hi
    --> hi : i < n
    have a := (h i (by omega)).1; have b := (h (i + 1) (by omega)).2
    --> a : 0 ≤ α i;  b : 0 ≤ β (i + 1)
    rw [if_pos (by omega)]; simp only [gm]; rw [div_mul_eq_mul_div]
    --> ⊢ α i * β (i + 1) * (M (i + 1) - M i) ^ 2 / (α i + β (i + 1)) ≤ …
    refine div_le_of_le_mul₀ (by positivity) (by positivity) ?_
    --> ⊢ … ≤ (α i * (A (i + 1) - M i) ^ 2 + …) * (α i + β (i + 1))
    linarith [sq_nonneg (α i * (A (i + 1) - M i) - β (i + 1) * (M (i + 1) - A (i + 1)))]
  have := sum_le_sum this
  --> this : ∑ i ∈ range n, … ≤ ∑ i ∈ range n, (α i * (A (i + 1) - M i) ^ 2 + …)
  rw [sum_add_distrib] at this
  --> this : … ≤ ∑ x ∈ range n, α x * (A (x + 1) - M x) ^ 2 + ∑ x ∈ range n, β (x + 1) * (M (x + 1) - A (x + 1)) ^ 2
  linarith [mul_nonneg (h n (by omega)).1 (sq_nonneg (A (n + 1) - M n)), mul_nonneg (h 0 (by omega)).2 (sq_nonneg (M 0 - A 0))]
def Qc (c i j : ℕ) (q : ℝ) (f u v : ℝ → ℝ → ℝ) := E2 (IR i) (IZ j) fun x y => (u x y ^ 2 + v x y ^ 2) / 2 + (bil ((IR i).c x) ((IZ j).c y) (pp c i j) + q) * f x y ^ 2
lemma gs_pos (i) : 0 < gs (i + 1) := pow_pos (gr_pos i) 2
theorem plane0 (F : Facts) (hc : c < 2) {f u v} (h : C1 f u v) (M : ℕ → ℕ → ℝ) (hM : ∀ i j, M i j = E2 (IR i) (IZ j) f) :
    ∑ i ∈ range nI, ∑ j ∈ range nJ, (cr c i j * (M (i + 1) j - M i j) ^ 2 + cz c i j * (M i (j + 1) - M i j) ^ 2 + dd c e i j * M i j ^ 2) ≤
    ∑ i ∈ range nI, ∑ j ∈ range nJ, (vol i j * (Qc c i j ((e:ℝ) ^ 2 / (2 * gs (i + 1))) f u v - tau c i j * (E2 (IR i) (IZ j) (fun x y => f x y ^ 2) - M i j ^ 2)) - De c i j * M i j ^ 2) := by
  have G := (F.2.2.2.2.2.1 c hc).2.2
  --> G : ∀ i < nI, ∀ j < nJ, 0 < nu c i j ∧ 0 ≤ kr c i j ∧ 0 ≤ kz c i j
  have A : ∑ i ∈ range nI, ∑ j ∈ range nJ, cr c i j * (M (i + 1) j - M i j) ^ 2 ≤
      ∑ i ∈ range nI, ∑ j ∈ range nJ, vol i j * (kr c i j * (IR i).B (fun x => (IZ j).E (f x)) (M i j)) := by
    rw [sum_comm, sum_comm (s := range nI)]
    --> ⊢ ∑ y ∈ range nJ, ∑ x ∈ range nI, cr c x y * (M (x + 1) y - M x y) ^ 2 ≤ ∑ y ∈ range nJ, ∑ x ∈ range nI, vol x y * (kr c x y * (IR x).B (fun x => (IZ y).E (f x)) (M x y))
    refine sum_le_sum fun j hj => (chain nI (fun i => vol i j * kr c i j * ((1 + kp i) / dr i) ^ 2) (fun i => vol i j * kr c i j * ((1 - kp i) / dr i) ^ 2)
      (fun i => (IZ j).E (f (gr i))) (M · j) fun i hi => ?_).trans (sum_le_sum fun i _ => le_of_eq ?_)
    --> j : ℕ;  hj : j ∈ range nJ;  i : ℕ;  hi : i < nI
    --> ⊢ 0 ≤ vol i j * kr c i j * ((1 + kp i) / dr i) ^ 2 ∧ 0 ≤ vol i j * kr c i j * ((1 - kp i) / dr i) ^ 2
    · have := (G i hi j (mem_range.1 hj)).2.1; have := vol_pos i j
      --> this✝ : 0 ≤ kr c i j;  this : 0 < vol i j
      constructor <;> positivity
    --> j : ℕ;  hj : j ∈ range nJ;  i : ℕ;  x✝ : i ∈ range nI
    --> ⊢ vol i j * kr c i j * ((1 + kp i) / dr i) ^ 2 * ((IZ j).E (f (gr (i + 1))) - M i j) ^ 2 + vol i j * kr c i j * ((1 - kp i) / dr i) ^ 2 * (M i j - (IZ j).E (f (gr i))) ^ 2 = vol i j * (kr c i j * (IR i).B (fun x => (IZ j).E (f x)) (M i j))
    simp only [Iv.B, Iv.d, Iv.ta, Iv.tb]; rw [IR_b]; simp only [IR]; /-> ⊢ … = vol i j * (kr c i j * (((1 + kp i * (2 * 1 - 1)) / dr i) ^ 2 * ((IZ j).E (f (gr (i + 1))) - M i j) ^ 2 + ((1 + kp i * (2 * 0 - 1)) / dr i) ^ 2 * (M i j - (IZ j).E (f (gr i))) ^ 2)) -/ ring
  have B : ∑ i ∈ range nI, ∑ j ∈ range nJ, cz c i j * (M i (j + 1) - M i j) ^ 2 ≤
      ∑ i ∈ range nI, ∑ j ∈ range nJ, vol i j * (kz c i j * (IZ j).B (fun y => (IR i).E (f · y)) (M i j)) := by
    refine sum_le_sum fun i hi => (chain nJ (fun j => vol i j * kz c i j * (1 / dz j) ^ 2) (fun j => vol i j * kz c i j * (1 / dz j) ^ 2)
      (fun j => (IR i).E (f · (gz j))) (M i) fun j hj => ?_).trans (sum_le_sum fun j _ => le_of_eq ?_)
    --> i : ℕ;  hi : i ∈ range nI;  j : ℕ;  hj : j < nJ
    --> ⊢ 0 ≤ vol i j * kz c i j * (1 / dz j) ^ 2 ∧ 0 ≤ vol i j * kz c i j * (1 / dz j) ^ 2
    · have := (G i (mem_range.1 hi) j hj).2.2; have := vol_pos i j
      --> this✝ : 0 ≤ kz c i j;  this : 0 < vol i j
      constructor <;> positivity
    --> i : ℕ;  hi : i ∈ range nI;  j : ℕ;  x✝ : j ∈ range nJ
    --> ⊢ vol i j * kz c i j * (1 / dz j) ^ 2 * (((IR i).E fun x => f x (gz (j + 1))) - M i j) ^ 2 + vol i j * kz c i j * (1 / dz j) ^ 2 * (M i j - (IR i).E fun x => f x (gz j)) ^ 2 = …
    simp only [Iv.B, IZ_d]; rw [IZ_b]; simp only [IZ]; /-> ⊢ … = vol i j * (kz c i j * ((1 / dz j) ^ 2 * (((IR i).E fun x => f x (gz (j + 1))) - M i j) ^ 2 + (1 / dz j) ^ 2 * (M i j - (IR i).E fun x => f x (gz j)) ^ 2)) -/ ring
  simp only [sum_add_distrib]
  --> ⊢ ∑ x ∈ range nI, ∑ x_1 ∈ range nJ, cr c x x_1 * (M (x + 1) x_1 - M x x_1) ^ 2 + ∑ x ∈ range nI, ∑ x_1 ∈ range nJ, cz c x x_1 * (M x (x_1 + 1) - M x x_1) ^ 2 + ∑ x ∈ range nI, ∑ x_1 ∈ range nJ, dd c e x x_1 * M x x_1 ^ 2 ≤ …
  refine (add_le_add (add_le_add A B) le_rfl).trans ?_
  --> ⊢ ∑ i ∈ range nI, ∑ j ∈ range nJ, vol i j * (kr c i j * (IR i).B (fun x => (IZ j).E (f x)) (M i j)) + ∑ i ∈ range nI, ∑ j ∈ range nJ, vol i j * (kz c i j * (IZ j).B (fun y => (IR i).E fun x => f x y) (M i j)) + … ≤ …
  simp only [← sum_add_distrib]
  --> ⊢ ∑ x ∈ range nI, ∑ x_1 ∈ range nJ, (vol x x_1 * (kr c x x_1 * (IR x).B (fun x => (IZ x_1).E (f x)) (M x x_1)) + vol x x_1 * (kz c x x_1 * (IZ x_1).B (fun y => (IR x).E fun x => f x y) (M x x_1)) + dd c e x x_1 * M x x_1 ^ 2) ≤ …
  refine sum_le_sum fun i hi => sum_le_sum fun j hj => ?_
  --> i : ℕ;  hi : i ∈ range nI;  j : ℕ;  hj : j ∈ range nJ
  --> ⊢ vol i j * (kr c i j * (IR i).B (fun x => (IZ j).E (f x)) (M i j)) + vol i j * (kz c i j * (IZ j).B (fun y => (IR i).E fun x => f x y) (M i j)) + dd c e i j * M i j ^ 2 ≤ … - De c i j * M i j ^ 2
  obtain ⟨a, b, d⟩ := G i (mem_range.1 hi) j (mem_range.1 hj)
  --> a : 0 < nu c i j;  b : 0 ≤ kr c i j;  d : 0 ≤ kz c i j
  have e1 : kr c i j = 1 - 2 * be c i j * (IR i).C := rfl
  have e2 : kz c i j = 1 - 2 * be c i j * (IZ j).C := by simp [kz, Iv.C, IZ]
  have := gs_pos i
  --> this : 0 < gs (i + 1)
  have k := h.cell (IR i) (IZ j) (fun a b => pp c i j a b - tau c i j) (β := be c i j) (q := (e:ℝ) ^ 2 / (2 * gs (i + 1))) a (le_max_left _ _) (by positivity)
    (fun x hx y hy => by
      --> x : ℕ;  hx : x < 2;  y : ℕ;  hy : y < 2  ⊢ nu c i j - be c i j ≤ pp c i j x y - tau c i j
      rw [le_sub_iff_add_le, sub_add_eq_add_sub]
      --> ⊢ nu c i j + tau c i j - be c i j ≤ pp c i j x y
      refine sub_le_comm.1 (le_max_of_le_right (sub_le_sub_left ?_ _))
      --> ⊢ min (min (pp c i j 0 0) (pp c i j 0 1)) (min (pp c i j 1 0) (pp c i j 1 1)) ≤ pp c i j x y
      interval_cases x <;> interval_cases y <;> simp) (e1 ▸ b) (e2 ▸ d)
  have c1 := h.cf; have c2 := h.cu; have c3 := h.cv
  --> c1 : Continuous fun p => f p.1 p.2;  c2 : Continuous fun p => u p.1 p.2
  --> c3 : Continuous fun p => v p.1 p.2
  have r : Qc c i j ((e:ℝ) ^ 2 / (2 * gs (i + 1))) f u v = _ := Eq.trans (by unfold Qc; congr 1; ext x y; simp only [bil, lp]; /-> x y : ℝ  ⊢ (long) -/ ring)
    ((HE.has (IR i) (IZ j) (fun x y => (u x y ^ 2 + v x y ^ 2) / 2 + (bil ((IR i).c x) ((IZ j).c y) (fun a b => pp c i j a b - tau c i j) + (e:ℝ) ^ 2 / (2 * gs (i + 1))) * f x y ^ 2) (by unfold bil lp; fun_prop)).add
    ((HE.has _ _ fun x y => f x y ^ 2).mul (tau c i j))).2
  --> r : Qc c i j (↑e ^ 2 / (2 * gs (i + 1))) f u v = (E2 (IR i) (IZ j) fun x y => (u x y ^ 2 + v x y ^ 2) / 2 + ((bil ((IR i).c x) ((IZ j).c y) fun a b => pp c i j a b - tau c i j) + ↑e ^ 2 / (2 * gs (i + 1))) * f x y ^ 2) + tau c i j * E2 (IR i) (IZ j) fun x y => f x y ^ 2
  simp only [r, e1, e2, dd, hM, pav] at k ⊢
  linear_combination mul_le_mul_of_nonneg_left k (vol_pos i j).le
def sec (c e : ℕ) := (range nP).filter fun p => hm c p = e
lemma parts (n : ℕ) (w M : ℕ → ℝ) (h : ∀ i, ¬i + 1 < n → w i = 0) : ∑ i ∈ range n, w i * (M i - M (i + 1)) = ∑ i ∈ range n, M i * (w i - if i = 0 then 0 else w (i - 1)) := by
  have this (m : ℕ) : ∑ i ∈ range m, M i * (w i - if i = 0 then 0 else w (i - 1)) = ∑ i ∈ range m, w i * (M i - M (i + 1)) + M m * if m = 0 then 0 else w (m - 1) := by
    induction m with
    --> ⊢ ∑ i ∈ range 0, … = ∑ i ∈ range 0, w i * (M i - M (i + 1)) + M 0 * if 0 = 0 then 0 else w (0 - 1)
    | zero => simp
    --> ih : ∑ i ∈ range m, M i * (w i - if i = 0 then 0 else w (i - 1)) = ∑ i ∈ range m, w i * (M i - M (i + 1)) + M m * if m = 0 then 0 else w (m - 1)
    --> ⊢ ∑ i ∈ range (m + 1), … = ∑ i ∈ range (m + 1), w i * (M i - M (i + 1)) + M (m + 1) * if m + 1 = 0 then 0 else w (m + 1 - 1)
    | succ m ih => rw [sum_range_succ, sum_range_succ, ih, if_neg m.succ_ne_zero, Nat.add_sub_cancel]; /-> ⊢ (∑ i ∈ range m, w i * (M i - M (i + 1)) + M m * if m = 0 then 0 else w (m - 1)) + M m * (w m - if m = 0 then 0 else w (m - 1)) = ∑ x ∈ range m, w x * (M x - M (x + 1)) + w m * (M m - M (m + 1)) + M (m + 1) * w m -/ ring
  rw [this, h (n - 1) (by omega)]; /-> ⊢ ∑ i ∈ range n, w i * (M i - M (i + 1)) = ∑ i ∈ range n, w i * (M i - M (i + 1)) + M n * if n = 0 then 0 else 0 -/ simp
def S2 (f : ℕ → ℕ → ℝ) := ∑ i ∈ range nI, ∑ j ∈ range nJ, f i j
lemma S2_lin (s : Finset ℕ) (a : ℕ → ℝ) (f : ℕ → ℕ → ℕ → ℝ) : ∑ p ∈ s, a p * S2 (f p) = S2 fun i j => ∑ p ∈ s, a p * f p i j := by
  simp only [S2, mul_sum]; rw [sum_comm]; /-> ⊢ ∑ y ∈ range nI, ∑ x ∈ s, ∑ i ∈ range nJ, a x * f x y i = ∑ x ∈ range nI, ∑ x_1 ∈ range nJ, ∑ p ∈ s, a p * f p x x_1 -/ exact sum_congr rfl fun _ _ => sum_comm
lemma S2_congr {f g : ℕ → ℕ → ℝ} (h : ∀ i j, f i j = g i j) : S2 f = S2 g := by simp only [S2, h]
lemma S2_add (f g : ℕ → ℕ → ℝ) : S2 f + S2 g = S2 fun i j => f i j + g i j := by simp only [S2, sum_add_distrib]
lemma S2_le {f g : ℕ → ℕ → ℝ} (h : ∀ i < nI, ∀ j < nJ, f i j ≤ g i j) : S2 f ≤ S2 g :=
  sum_le_sum fun i hi => sum_le_sum fun j hj => h i (mem_range.1 hi) j (mem_range.1 hj)
lemma BZ_eq (M : ℕ → ℕ → ℝ) (p) : S2 (fun i j => flr c p i j * (M i j - M (i + 1) j) + flz c p i j * (M i j - M i (j + 1)) + M i j * (dd c (hm c p) i j * ZZ c p i j) - M i j * BZ c p i j) = 0 := by
  simp only [S2, BZ, mul_add, sum_add_distrib, sum_sub_distrib]
  rw [sub_eq_zero]; congr 2
  --> ⊢ ∑ x ∈ range nI, ∑ x_1 ∈ range nJ, flr c p x x_1 * (M x x_1 - M (x + 1) x_1) = ∑ x ∈ range nI, ∑ x_1 ∈ range nJ, M x x_1 * (flr c p x x_1 - if x = 0 then 0 else flr c p (x - 1) x_1)
  · rw [sum_comm, sum_comm (s := range nI)]
    --> ⊢ ∑ y ∈ range nJ, ∑ x ∈ range nI, flr c p x y * (M x y - M (x + 1) y) = ∑ y ∈ range nJ, ∑ x ∈ range nI, M x y * (flr c p x y - if x = 0 then 0 else flr c p (x - 1) y)
    exact sum_congr rfl fun j _ => parts nI (flr c p · j) (M · j) fun i h => by simp only [flr, cr, h, if_false, zero_mul]
  --> ⊢ ∑ x ∈ range nI, ∑ x_1 ∈ range nJ, flz c p x x_1 * (M x x_1 - M x (x_1 + 1)) = ∑ x ∈ range nI, ∑ x_1 ∈ range nJ, M x x_1 * (flz c p x x_1 - if x_1 = 0 then 0 else flz c p x (x_1 - 1))
  exact sum_congr rfl fun i _ => parts nJ (flz c p i) (M i) fun j h => by simp only [flz, cz, h, if_false, zero_mul]
theorem schur (F : Facts) (hc : c < 2) (he : e < 5) (M : ℕ → ℕ → ℝ) (a : ℕ → ℝ) (ha : ∀ p, a p = S2 fun i j => vol i j * (ov c p i j * M i j)) :
    0 ≤ S2 (fun i j => cr c i j * (M (i + 1) j - M i j) ^ 2 + cz c i j * (M i (j + 1) - M i j) ^ 2 + dd c e i j * M i j ^ 2) +
      S2 fun i j => De c i j * M i j ^ 2 + vol i j * (∑ p ∈ sec c e, a p * yb c p i j) * M i j - iT c i j * ∑ x ∈ range 2, ∑ y ∈ range 2, (∑ p ∈ sec c e, a p * dy c p i j x y) ^ 2 := by
  obtain ⟨G, P, -⟩ := F.2.2.2.2.2.2.2.2.2.1.2 c hc
  --> G : ∀ i < nI, ∀ j < nJ, 0 < tau c i j ∧ 0 < De c i j;  P : psd nP fun p q => Mx c p q
  have hs {p} (h : p ∈ sec c e) : hm c p = e := (mem_filter.1 h).2
  obtain ⟨L, hL⟩ : ∃ L : (ℕ → ℝ) → ℝ, ∀ f, L f = ∑ p ∈ sec c e, a p * f p := ⟨_, fun _ => rfl⟩
  have h1 := fv_nn F hc he fun i j => M i j - L (ZZ c · i j)
  --> h1 : 0 ≤ ∑ i ∈ range nI, ∑ j ∈ range nJ, (cr c i j * ((M (i + 1) j - L fun x => ZZ c x (i + 1) j) - (M i j - L fun x => ZZ c x i j)) ^ 2 + cz c i j * ((M i (j + 1) - L fun x => ZZ c x i (j + 1)) - (M i j - L fun x => ZZ c x i j)) ^ 2 + dd c e i j * (M i j - L fun x => ZZ c x i j) ^ 2) + ∑ k ∈ range (KK c e), (∑ i ∈ range nI, ∑ j ∈ range nJ, vol i j * gam c e k i j * (M i j - L fun x => ZZ c x i j)) ^ 2
  have h2 (k) : ∑ i ∈ range nI, ∑ j ∈ range nJ, vol i j * gam c e k i j * (M i j - L (ZZ c · i j)) = L (GZ c · k) := by
    simp only [hL, GZ, mul_sub, sum_sub_distrib]; congr 1
    --> ⊢ ∑ x ∈ range nI, ∑ x_1 ∈ range nJ, vol x x_1 * gam c e k x x_1 * M x x_1 = ∑ x ∈ sec c e, a x * Gc c x k
    · simp only [mul_comm (a _)]; simp only [ha, S2_lin]
      --> ⊢ … = S2 fun i j => ∑ p ∈ sec c e, Gc c p k * (vol i j * (ov c p i j * M i j))
      refine S2_congr fun i j => ?_
      --> i j : ℕ
      --> ⊢ vol i j * gam c e k i j * M i j = ∑ p ∈ sec c e, Gc c p k * (vol i j * (ov c p i j * M i j))
      rw [gam, ← sum_filter, mul_sum, sum_mul]; /-> ⊢ ∑ i_1 ∈ range nP with hm c i_1 = e, vol i j * (Gc c i_1 k * ov c i_1 i j) * M i j = … -/ exact sum_congr rfl fun _ _ => by ring
    --> ⊢ ∑ x ∈ range nI, ∑ x_1 ∈ range nJ, vol x x_1 * gam c e k x x_1 * ∑ p ∈ sec c e, a p * ZZ c p x x_1 = ∑ x ∈ sec c e, a x * ∑ i ∈ range nI, ∑ j ∈ range nJ, vol i j * gam c (hm c x) k i j * ZZ c x i j
    refine Eq.trans (S2_congr fun i j => ?_) (S2_lin _ _ _).symm
    --> i j : ℕ
    --> ⊢ vol i j * gam c e k i j * ∑ p ∈ sec c e, a p * ZZ c p i j = ∑ p ∈ sec c e, a p * (vol i j * gam c (hm c p) k i j * ZZ c p i j)
    rw [mul_sum]; /-> ⊢ ∑ i_1 ∈ sec c e, vol i j * gam c e k i j * (a i_1 * ZZ c i_1 i j) = … -/ exact sum_congr rfl fun p hp => by rw [hs hp]; /-> p : ℕ;  hp : p ∈ sec c e  ⊢ vol i j * gam c e k i j * (a p * ZZ c p i j) = a p * (vol i j * gam c e k i j * ZZ c p i j) -/ ring
  simp only [h2] at h1
  --> h1 : 0 ≤ … + ∑ x ∈ range (KK c e), (L fun x_1 => GZ c x_1 x) ^ 2
  have h3 (M : ℕ → ℕ → ℝ) : S2 (fun i j => 2 * (cr c i j * (L (ZZ c · i j) - L (ZZ c · (i + 1) j)) * (M i j - M (i + 1) j) + cz c i j * (L (ZZ c · i j) - L (ZZ c · i (j + 1))) * (M i j - M i (j + 1)) +
      M i j * dd c e i j * L (ZZ c · i j) - M i j * L (BZ c · i j))) = 0 := by
    refine Eq.trans ?_ (sum_eq_zero (s := sec c e) fun p _ => mul_eq_zero_of_right (2 * a p) (BZ_eq (c := c) M p))
    --> ⊢ … = ∑ x ∈ sec c e, 2 * a x * S2 fun i j => flr c x i j * (M i j - M (i + 1) j) + flz c x i j * (M i j - M i (j + 1)) + M i j * (dd c (hm c x) i j * ZZ c x i j) - M i j * BZ c x i j
    rw [S2_lin]; refine S2_congr fun i j => ?_
    --> i j : ℕ
    --> ⊢ … = ∑ p ∈ sec c e, 2 * a p * (flr c p i j * (M i j - M (i + 1) j) + flz c p i j * (M i j - M i (j + 1)) + M i j * (dd c (hm c p) i j * ZZ c p i j) - M i j * BZ c p i j)
    simp only [hL, ← sum_sub_distrib, mul_sum, sum_mul, ← sum_add_distrib]
    --> ⊢ ∑ i_1 ∈ sec c e, 2 * (cr c i j * (a i_1 * ZZ c i_1 i j - a i_1 * ZZ c i_1 (i + 1) j) * (M i j - M (i + 1) j) + cz c i j * (a i_1 * ZZ c i_1 i j - a i_1 * ZZ c i_1 i (j + 1)) * (M i j - M i (j + 1)) + M i j * dd c e i j * (a i_1 * ZZ c i_1 i j) - M i j * (a i_1 * BZ c i_1 i j)) = …
    exact sum_congr rfl fun p hp => by rw [hs hp, flr, flz]; /-> p : ℕ;  hp : p ∈ sec c e  ⊢ (long) -/ ring
  have h4 : L (fun p => L (N1 c p)) = S2 fun i j => M i j * (2 * L (BZ c · i j) + vol i j * L (yb c · i j) - L (Res c · i j)) := by
    have this (p : ℕ) : (L (N1 c p) = S2 fun i j => M i j * (2 * BZ c p i j + vol i j * yb c p i j - Res c p i j)) ∨ p ∉ sec c e := by
      refine or_iff_not_imp_right.2 fun hp => ?_
      --> hp : ¬p ∉ sec c e
      --> ⊢ L (N1 c p) = S2 fun i j => M i j * (2 * BZ c p i j + vol i j * yb c p i j - Res c p i j)
      simp only [hL, mul_comm (a _)]; simp only [ha, S2_lin]
      --> ⊢ (S2 fun i j => ∑ p_1 ∈ sec c e, N1 c p p_1 * (vol i j * (ov c p_1 i j * M i j))) = …
      refine S2_congr fun i j => ?_
      --> i j : ℕ
      --> ⊢ ∑ p_1 ∈ sec c e, N1 c p p_1 * (vol i j * (ov c p_1 i j * M i j)) = M i j * (2 * BZ c p i j + vol i j * yb c p i j - Res c p i j)
      rw [Res, hs (not_not.1 hp), ← sum_filter, ← sec]
      --> ⊢ … = M i j * (… - (2 * BZ c p i j + vol i j * (yb c p i j - ∑ a ∈ sec c e, N1 c p a * ov c a i j)))
      trans M i j * vol i j * ∑ q ∈ sec c e, N1 c p q * ov c q i j
      --> ⊢ … = M i j * vol i j * ∑ q ∈ sec c e, N1 c p q * ov c q i j
      · rw [mul_sum]; /-> ⊢ … = ∑ i_1 ∈ sec c e, M i j * vol i j * (N1 c p i_1 * ov c i_1 i j) -/ exact sum_congr rfl fun _ _ => by ring
      --> ⊢ M i j * vol i j * ∑ q ∈ sec c e, N1 c p q * ov c q i j = …
      ring
    rw [hL, sum_congr rfl fun p hp => by rw [(this p).resolve_right (not_not.2 hp)], S2_lin]
    --> ⊢ (S2 fun i j => ∑ p ∈ sec c e, a p * (M i j * (2 * BZ c p i j + vol i j * yb c p i j - Res c p i j))) = …
    refine S2_congr fun i j => ?_
    --> i j : ℕ
    --> ⊢ ∑ p ∈ sec c e, a p * (M i j * (2 * BZ c p i j + vol i j * yb c p i j - Res c p i j)) = M i j * (((2 * L fun x => BZ c x i j) + vol i j * L fun x => yb c x i j) - L fun x => Res c x i j)
    simp only [hL, ← sum_sub_distrib, mul_sum, ← sum_add_distrib]
    --> ⊢ … = ∑ i_1 ∈ sec c e, M i j * (2 * (a i_1 * BZ c i_1 i j) + vol i j * (a i_1 * yb c i_1 i j) - a i_1 * Res c i_1 i j)
    exact sum_congr rfl fun _ _ => by ring
  have h5 : 0 ≤ L fun p => L (Mx c p) := by
    refine (P fun p => if hm c p = e then a p else 0).trans_eq ?_
    --> ⊢ (∑ i ∈ range nP, ∑ j ∈ range nP, (if hm c i = e then a i else 0) * (fun p q => Mx c p q) i j * if hm c j = e then a j else 0) = L fun p => L (Mx c p)
    simp only [hL, mul_sum]; simp only [sec, sum_filter]
    --> ⊢ (∑ x ∈ range nP, ∑ x_1 ∈ range nP, (if hm c x = e then a x else 0) * Mx c x x_1 * if hm c x_1 = e then a x_1 else 0) = ∑ a_1 ∈ range nP, if hm c a_1 = e then ∑ a_2 ∈ range nP, if hm c a_2 = e then a a_1 * (a a_2 * Mx c a_1 a_2) else 0 else 0
    refine sum_congr rfl fun p _ => ?_
    --> p : ℕ;  x✝ : p ∈ range nP
    --> ⊢ (∑ x ∈ range nP, (if hm c p = e then a p else 0) * Mx c p x * if hm c x = e then a x else 0) = if hm c p = e then ∑ a_1 ∈ range nP, if hm c a_1 = e then a p * (a a_1 * Mx c p a_1) else 0 else 0
    split_ifs
    --> h✝ : hm c p = e  ⊢ (∑ x ∈ range nP, a p * Mx c p x * if hm c x = e then a x else 0) = …
    · exact sum_congr rfl fun q _ => by split_ifs <;> ring
    --> h✝ : ¬hm c p = e  ⊢ (∑ x ∈ range nP, 0 * Mx c p x * if hm c x = e then a x else 0) = 0
    simp
  have h6 : L (fun p => L (Mx c p)) = L (fun p => L (N1 c p)) - S2 (fun i j => L (ZZ c · i j) * L (BZ c · i j) + iD c i j * L (Res c · i j) ^ 2 +
      iT c i j * ∑ x ∈ range 2, ∑ y ∈ range 2, L (dy c · i j x y) ^ 2) - ∑ k ∈ range (KK c e), L (GZ c · k) ^ 2 := by
    trans L fun p => L fun q => N1 c p q - S2 (fun i j => ZZ c p i j * BZ c q i j + iD c i j * (Res c p i j * Res c q i j) + iT c i j * ∑ x ∈ range 2, ∑ y ∈ range 2, dy c p i j x y * dy c q i j x y) -
      ∑ k ∈ range (KK c e), GZ c p k * GZ c q k
    --> ⊢ (L fun p => L (Mx c p)) = L fun p => L fun q => (N1 c p q - S2 fun i j => ZZ c p i j * BZ c q i j + iD c i j * (Res c p i j * Res c q i j) + iT c i j * ∑ x ∈ range 2, ∑ y ∈ range 2, dy c p i j x y * dy c q i j x y) - ∑ k ∈ range (KK c e), GZ c p k * GZ c q k
    · simp only [hL]; refine sum_congr rfl fun p hp => congrArg _ (sum_congr rfl fun q hq => ?_)
      --> p : ℕ;  hp : p ∈ sec c e;  q : ℕ;  hq : q ∈ sec c e  ⊢ a q * Mx c p q = a q * (… - …)
      rw [Mx, hs hp, hs hq, if_pos rfl, S2]
    --> ⊢ (L fun p => L fun q => (N1 c p q - S2 fun i j => ZZ c p i j * BZ c q i j + iD c i j * (Res c p i j * Res c q i j) + iT c i j * ∑ x ∈ range 2, ∑ y ∈ range 2, dy c p i j x y * dy c q i j x y) - ∑ k ∈ range (KK c e), GZ c p k * GZ c q k) = …
    simp only [hL, mul_sub, sum_sub_distrib, S2_lin]; congr 1
    · congr 1; refine S2_congr fun i j => ?_
      --> i j : ℕ
      --> ⊢ ∑ p ∈ sec c e, a p * ∑ p_1 ∈ sec c e, a p_1 * (ZZ c p i j * BZ c p_1 i j + iD c i j * (Res c p i j * Res c p_1 i j) + iT c i j * ∑ x ∈ range 2, ∑ y ∈ range 2, dy c p i j x y * dy c p_1 i j x y) = (∑ p ∈ sec c e, a p * ZZ c p i j) * ∑ p ∈ sec c e, a p * BZ c p i j + iD c i j * (∑ p ∈ sec c e, a p * Res c p i j) ^ 2 + iT c i j * ∑ x ∈ range 2, ∑ x_1 ∈ range 2, (∑ p ∈ sec c e, a p * dy c p i j x x_1) ^ 2
      simp only [sum_range_succ, range_zero, sum_empty, zero_add, sq, sum_mul_sum]; simp only [mul_sum, ← sum_add_distrib]
      exact sum_congr rfl fun _ _ => sum_congr rfl fun _ _ => by ring
    --> ⊢ ∑ x ∈ sec c e, a x * ∑ x_1 ∈ sec c e, a x_1 * ∑ k ∈ range (KK c e), GZ c x k * GZ c x_1 k = ∑ x ∈ range (KK c e), (∑ p ∈ sec c e, a p * GZ c p x) ^ 2
    simp only [sq, sum_mul_sum]; simp only [mul_sum]
    --> ⊢ ∑ x ∈ sec c e, ∑ x_1 ∈ sec c e, ∑ i ∈ range (KK c e), a x * (a x_1 * (GZ c x i * GZ c x_1 i)) = ∑ x ∈ range (KK c e), ∑ i ∈ sec c e, ∑ j ∈ sec c e, a i * GZ c i x * (a j * GZ c j x)
    rw [sum_comm (s := range _)]; refine sum_congr rfl fun p _ => ?_
    --> p : ℕ;  x✝ : p ∈ sec c e
    --> ⊢ ∑ x ∈ sec c e, ∑ i ∈ range (KK c e), a p * (a x * (GZ c p i * GZ c x i)) = ∑ x ∈ range (KK c e), ∑ j ∈ sec c e, a p * GZ c p x * (a j * GZ c j x)
    rw [sum_comm]; /-> ⊢ ∑ y ∈ range (KK c e), ∑ x ∈ sec c e, a p * (a x * (GZ c p y * GZ c x y)) = … -/ exact sum_congr rfl fun _ _ => sum_congr rfl fun _ _ => by ring
  have h7 := add_nonneg (add_nonneg h1 h5) (h3 fun i j => M i j - L (ZZ c · i j) / 2).ge
  rw [h6, h4, add_add_sub_cancel] at h7
  refine h7.trans ?_
  simp only [S2, ← sum_sub_distrib, ← sum_add_distrib, ← hL]
  refine S2_le fun i hi j hj => ?_
  --> i : ℕ;  hi : i < nI;  j : ℕ;  hj : j < nJ  ⊢ (long)
  have d := (G i hi j hj).2
  --> d : 0 < De c i j  ⊢ (long)
  have : 0 ≤ De c i j * M i j ^ 2 + M i j * L (Res c · i j) + iD c i j * L (Res c · i j) ^ 2 :=
    le_of_le_of_eq (b := (2 * De c i j * M i j + L (Res c · i j)) ^ 2 / (4 * De c i j)) (by positivity) (by rw [iD]; field_simp; /-> ⊢ (2 * De c i j * M i j + L fun x => Res c x i j) ^ 2 = De c i j * M i j * 4 * (De c i j * M i j + L fun x => Res c x i j) + (L fun x => Res c x i j) ^ 2 -/ ring)
  linear_combination this
lemma fluct (I J : Iv) {f : ℝ → ℝ → ℝ} (cf : Continuous fun p : ℝ × ℝ => f p.1 p.2) (Y : ℕ → ℕ → ℝ) {τ : ℝ} (h : 0 < τ) (z : Y 0 0 + Y 0 1 + Y 1 0 + Y 1 1 = 0) :
    0 ≤ E2 I J (fun x y => bil (I.c x) (J.c y) Y * f x y) + τ * (E2 I J (fun x y => f x y ^ 2) - E2 I J f ^ 2) + (∑ x ∈ range 2, ∑ y ∈ range 2, Y x y ^ 2) / (16 * τ) := by
  have k := HE.has I J f
  --> k : HE I J f (E2 I J f)
  generalize E2 I J f = M at *
  --> M : ℝ;  k : HE I J f M  ⊢ 0 ≤ … + τ * ((E2 I J fun x y => f x y ^ 2) - M ^ 2) + …
  refine ((HE.const I J 0).le ((((((HE.has I J (fun x y => bil (I.c x) (J.c y) Y * f x y) (by unfold bil lp; fun_prop)).add ((HE.has I J fun x y => f x y ^ 2).mul τ)).add
    (k.mul (-2 * τ * M))).add (.const I J (τ * M ^ 2))).add ((HE.bil I J Y).mul (-M))).add ((HE.bil I J fun a b => Y a b ^ 2).mul (1 / (4 * τ)))) fun x hx y hy => ?_).trans_eq ?_
  --> x : ℝ;  hx : x ∈ Set.Ioo I.a I.b;  y : ℝ;  hy : y ∈ Set.Ioo J.a J.b
  --> ⊢ 0 ≤ bil (I.c x) (J.c y) Y * f x y + τ * f x y ^ 2 + -2 * τ * M * f x y + τ * M ^ 2 + -M * bil (I.c x) (J.c y) Y + 1 / (4 * τ) * bil (I.c x) (J.c y) fun a b => Y a b ^ 2
  · obtain ⟨s0, s1⟩ := (I.inn hx).2.2; obtain ⟨t0, t1⟩ := (J.inn hy).2.2
    --> s0 : 0 ≤ I.c x;  s1 : I.c x ≤ 1;  t0 : 0 ≤ J.c y;  t1 : J.c y ≤ 1
    generalize I.c x = s at *; generalize J.c y = t at *
    --> s : ℝ;  s0 : 0 ≤ s;  s1 : s ≤ 1;  t : ℝ;  t0 : 0 ≤ t;  t1 : t ≤ 1
    --> ⊢ 0 ≤ bil s t Y * f x y + τ * f x y ^ 2 + -2 * τ * M * f x y + τ * M ^ 2 + -M * bil s t Y + 1 / (4 * τ) * bil s t fun a b => Y a b ^ 2
    rw [← sub_nonneg] at s1 t1
    --> s1 : 0 ≤ 1 - s;  t1 : 0 ≤ 1 - t
    have : 0 ≤ bil s t (fun a b => Y a b ^ 2) - bil s t Y ^ 2 := le_of_le_of_eq (b := (1 - s) * (1 - t) * (Y 0 0 - bil s t Y) ^ 2 + (1 - s) * t * (Y 0 1 - bil s t Y) ^ 2 +
      s * (1 - t) * (Y 1 0 - bil s t Y) ^ 2 + s * t * (Y 1 1 - bil s t Y) ^ 2) (by positivity) (by simp only [bil, lp]; ring)
    exact le_of_le_of_eq (b := ((2 * τ * (f x y - M) + bil s t Y) ^ 2 + (bil s t (fun a b => Y a b ^ 2) - bil s t Y ^ 2)) / (4 * τ)) (by positivity) (by field_simp; /-> ⊢ (2 * τ * (f x y - M) + bil s t Y) ^ 2 + ((bil s t fun a b => Y a b ^ 2) - bil s t Y ^ 2) = τ * 4 * (f x y * (bil s t Y + τ * f x y + -(2 * τ * M)) + τ * M ^ 2 + -(M * bil s t Y)) + bil s t fun a b => Y a b ^ 2 -/ ring)
  --> ⊢ (… + τ * E2 I J fun x y => f x y ^ 2) + -2 * τ * M * M + τ * M ^ 2 + -M * ((Y 0 0 + Y 0 1 + Y 1 0 + Y 1 1) / 4) + 1 / (4 * τ) * ((Y 0 0 ^ 2 + Y 0 1 ^ 2 + Y 1 0 ^ 2 + Y 1 1 ^ 2) / 4) = (E2 I J fun x y => bil (I.c x) (J.c y) Y * f x y) + … + …
  simp only [sum_range_succ, range_zero, sum_empty, z]; /-> ⊢ … + -M * (0 / 4) + … = … + (0 + (0 + Y 0 0 ^ 2 + Y 0 1 ^ 2) + (0 + Y 1 0 ^ 2 + Y 1 1 ^ 2)) / (16 * τ) -/ ring
def LR (c p : ℕ) (f : ℝ → ℝ → ℝ) := GI (fun i j x y => ov c p i j * f x y) * GI fun i j x y => bil ((IR i).c x) ((IZ j).c y) (yy c i j p) * f x y
def QD (c e : ℕ) (f u v : ℝ → ℝ → ℝ) (i j : ℕ) (x y : ℝ) := (u x y ^ 2 + v x y ^ 2) / 2 + (bil ((IR i).c x) ((IZ j).c y) (pp c i j) + (e:ℝ) ^ 2 / (2 * gs (i + 1))) * f x y ^ 2
theorem plane (F : Facts) (hc : c < 2) (he : e < 5) {f u v} (h : C1 f u v) : 0 ≤ GI (QD c e f u v) + ∑ p ∈ sec c e, LR c p f := by
  obtain ⟨a, ha⟩ : ∃ a : ℕ → ℝ, ∀ p, GI (fun i j x y => ov c p i j * f x y) = a p := ⟨_, fun _ => rfl⟩
  have cf := h.cf
  --> cf : Continuous fun p => f p.1 p.2
  refine (schur F hc he (fun i j => E2 (IR i) (IZ j) f) a fun p => by simp only [← ha, GI, S2, E2, Iv.E_mul]).trans ((add_le_add (plane0 F hc h (fun i j => E2 (IR i) (IZ j) f) fun _ _ => rfl) le_rfl).trans ?_)
  --> ⊢ (∑ i ∈ range nI, ∑ j ∈ range nJ, (vol i j * (Qc c i j (↑e ^ 2 / (2 * gs (i + 1))) f u v - tau c i j * ((E2 (IR i) (IZ j) fun x y => f x y ^ 2) - E2 (IR i) (IZ j) f ^ 2)) - De c i j * E2 (IR i) (IZ j) f ^ 2) + S2 fun i j => De c i j * E2 (IR i) (IZ j) f ^ 2 + (vol i j * ∑ p ∈ sec c e, a p * yb c p i j) * E2 (IR i) (IZ j) f - iT c i j * ∑ x ∈ range 2, ∑ y ∈ range 2, (∑ p ∈ sec c e, a p * dy c p i j x y) ^ 2) ≤ …
  simp only [LR, ha]
  --> ⊢ … ≤ GI (QD c e f u v) + ∑ p ∈ sec c e, a p * GI fun i j x y => bil ((IR i).c x) ((IZ j).c y) (yy c i j p) * f x y
  rw [← (HG.sum (sec c e) fun p => HG.mul (f := fun i j x y => bil ((IR i).c x) ((IZ j).c y) (yy c i j p) * f x y) ⟨fun i j => by unfold bil lp; fun_prop, rfl⟩ (a p)).2]
  --> ⊢ … ≤ GI (QD c e f u v) + GI fun i j x y => ∑ k ∈ sec c e, a k * (bil ((IR i).c x) ((IZ j).c y) (yy c i j k) * f x y)
  simp only [GI, S2, ← sum_add_distrib]
  refine S2_le fun i hi j hj => ?_
  --> i : ℕ;  hi : i < nI;  j : ℕ;  hj : j < nJ
  --> ⊢ … - De c i j * E2 (IR i) (IZ j) f ^ 2 + (… - …) ≤ vol i j * E2 (IR i) (IZ j) (QD c e f u v i j) + vol i j * E2 (IR i) (IZ j) fun x y => …
  have k := fluct (IR i) (IZ j) cf (fun x y => ∑ p ∈ sec c e, a p * dy c p i j x y) ((F.2.2.2.2.2.2.2.2.2.1.2 c hc).1 i hi j hj).1
    (by simp only [← sum_add_distrib]; /-> ⊢ ∑ x ∈ sec c e, (a x * dy c x i j 0 0 + a x * dy c x i j 0 1 + a x * dy c x i j 1 0 + a x * dy c x i j 1 1) = 0 -/ exact sum_eq_zero fun p _ => by simp only [dy, yb]; ring)
  --> k : 0 ≤ (E2 (IR i) (IZ j) fun x y => (bil ((IR i).c x) ((IZ j).c y) fun x y => ∑ p ∈ sec c e, a p * dy c p i j x y) * f x y) + tau c i j * ((E2 (IR i) (IZ j) fun x y => f x y ^ 2) - E2 (IR i) (IZ j) f ^ 2) + (∑ x ∈ range 2, ∑ y ∈ range 2, (∑ p ∈ sec c e, a p * dy c p i j x y) ^ 2) / (16 * tau c i j)
  have r : E2 (IR i) (IZ j) (fun x y => ∑ p ∈ sec c e, a p * (bil ((IR i).c x) ((IZ j).c y) (yy c i j p) * f x y)) = _ := Eq.trans (by
    --> ⊢ (E2 (IR i) (IZ j) fun x y => ∑ p ∈ sec c e, a p * (bil ((IR i).c x) ((IZ j).c y) (yy c i j p) * f x y)) = E2 (IR i) (IZ j) fun x y => (bil ((IR i).c x) ((IZ j).c y) fun x y => ∑ p ∈ sec c e, a p * dy c p i j x y) * f x y + (∑ p ∈ sec c e, a p * yb c p i j) * f x y
    congr 1; ext x y; simp only [bil, lp, mul_sum, sum_mul, ← sum_add_distrib, ← sum_sub_distrib, dy]; exact sum_congr rfl fun _ _ => by ring)
    ((HE.has (IR i) (IZ j) (fun x y => bil ((IR i).c x) ((IZ j).c y) (fun x y => ∑ p ∈ sec c e, a p * dy c p i j x y) * f x y) (by unfold bil lp; fun_prop)).add ((HE.has _ _ f).mul (∑ p ∈ sec c e, a p * yb c p i j))).2
  --> r : (E2 (IR i) (IZ j) fun x y => ∑ p ∈ sec c e, a p * (bil ((IR i).c x) ((IZ j).c y) (yy c i j p) * f x y)) = (E2 (IR i) (IZ j) fun x y => (bil ((IR i).c x) ((IZ j).c y) fun x y => ∑ p ∈ sec c e, a p * dy c p i j x y) * f x y) + (∑ p ∈ sec c e, a p * yb c p i j) * E2 (IR i) (IZ j) f
  rw [r, iT]; unfold Qc QD
  linear_combination mul_nonneg (vol_pos i j).le k
lemma hm_lt (c p) : hm c p < 4 := Nat.mod_lt _ four_pos
theorem angular (F : Facts) (hc : c < 2) {f u v w : ℝ → ℝ → ℝ → ℝ} (cf : Continuous fun p : ℝ × ℝ × ℝ => f p.1 p.2.1 p.2.2)
    (cu : Continuous fun p : ℝ × ℝ × ℝ => u p.1 p.2.1 p.2.2) (cv : Continuous fun p : ℝ × ℝ × ℝ => v p.1 p.2.1 p.2.2) (cw : Continuous fun p : ℝ × ℝ × ℝ => w p.1 p.2.1 p.2.2)
    (du : ∀ r z t, HasDerivAt (f · z t) (u r z t) r) (dv : ∀ r z t, HasDerivAt (f r · t) (v r z t) z) (dw : ∀ r z t, HasDerivAt (f r z) (r * w r z t) t)
    (per : ∀ r z, f r z π = f r z (-π)) :
    0 ≤ GI (fun i j r z => IT.E fun t => (u r z t ^ 2 + v r z t ^ 2 + w r z t ^ 2) / 2 + bil ((IR i).c r) ((IZ j).c z) (pp c i j) * f r z t ^ 2) +
      ∑ p ∈ range nP, ∑ β ∈ range 2, dm (hm c p) * LR c p fun r z => cof (hm c p) β (f r z) := by
  have h0 (e β) : C1 (fun r z => cof e β (f r z)) (fun r z => cof e β (u r z)) fun r z => cof e β (v r z) := by
    unfold cof
    --> ⊢ C1 (fun r z => IT.E fun t => tb e β t * f r z t) (fun r z => IT.E fun t => tb e β t * u r z t) fun r z => IT.E fun t => tb e β t * v r z t
    exact ⟨by fun_prop, by fun_prop, by fun_prop, fun r z => IT.E_d (f := fun r t => tb e β t * f r z t) (f' := fun r t => tb e β t * u r z t) (fun r t => (du r z t).const_mul _) (by fun_prop) (by fun_prop) r,
      fun r z => IT.E_d (f := fun z t => tb e β t * f r z t) (f' := fun z t => tb e β t * v r z t) (fun z t => (dv r z t).const_mul _) (by fun_prop) (by fun_prop) z⟩
  have h1 (t) : C1 (fun r z => f r z t - PJ (f r z) t) (fun r z => u r z t - PJ (u r z) t) fun r z => v r z t - PJ (v r z) t :=
    ⟨by unfold PJ cof; fun_prop, by unfold PJ cof; fun_prop, by unfold PJ cof; /-> t : ℝ  ⊢ Continuous fun p => v p.1 p.2 t - ∑ e ∈ range 4, ∑ β ∈ range 2, (dm e * IT.E fun t => tb e β t * v p.1 p.2 t) * tb e β t -/ fun_prop,
      fun r z => (du r z t).fun_sub (.fun_sum fun e _ => .fun_sum fun β _ => (((h0 e β).du r z).const_mul _).mul_const _),
      fun r z => (dv r z t).fun_sub (.fun_sum fun e _ => .fun_sum fun β _ => (((h0 e β).dv r z).const_mul _).mul_const _)⟩
  let g (i j : ℕ) (r z t : ℝ) := QD c 4 (fun r z => f r z t - PJ (f r z) t) (fun r z => u r z t - PJ (u r z) t) (fun r z => v r z t - PJ (v r z) t) i j r z
  have cg (i j) : Continuous fun p : ℝ × ℝ × ℝ => g i j p.1 p.2.1 p.2.2 := by simp only [g, QD, PJ, cof, bil, lp]; fun_prop
  have sw (I J : Iv) {g : ℝ → ℝ → ℝ → ℝ} (h : Continuous fun p : ℝ × ℝ × ℝ => g p.1 p.2.1 p.2.2) : IT.H (fun t => E2 I J (g · · t)) (E2 I J fun r z => IT.E (g r z)) := by
    unfold E2
    --> ⊢ IT.H (fun t => I.E fun x => J.E ((fun x1 x2 => g x1 x2 t) x)) (I.E fun x => J.E ((fun r z => IT.E (g r z)) x))
    refine ⟨by fun_prop, ?_⟩
    --> ⊢ (IT.E fun t => I.E fun x => J.E ((fun x1 x2 => g x1 x2 t) x)) = I.E fun x => J.E ((fun r z => IT.E (g r z)) x)
    rw [IT.comm _ _ (by fun_prop)]; congr 1; ext r
    --> r : ℝ  ⊢ (IT.E fun x => J.E ((fun x1 x2 => g x1 x2 x) r)) = J.E ((fun r z => IT.E (g r z)) r)
    exact IT.comm _ _ (by fun_prop)
  have p1 : 0 ≤ GI fun i j r z => IT.E (g i j r z) := (IT.const 0).le (Iv.H.sum (range nI) fun i _ => Iv.H.sum (range nJ) fun j _ => (sw (IR i) (IZ j) (cg i j)).mul (vol i j)) fun t _ => by
    --> t : ℝ;  x✝ : t ∈ Set.Ioo IT.a IT.b
    --> ⊢ 0 ≤ ∑ i ∈ range nI, ∑ i_1 ∈ range nJ, vol i i_1 * E2 (IR i) (IZ i_1) fun x1 x2 => g i i_1 x1 x2 t
    have := plane F hc (e := 4) (by norm_num) (h1 t)
    --> this : 0 ≤ GI (QD c 4 (fun r z => f r z t - PJ (f r z) t) (fun r z => u r z t - PJ (u r z) t) fun r z => v r z t - PJ (v r z) t) + ∑ p ∈ sec c 4, LR c p fun r z => f r z t - PJ (f r z) t
    rwa [sec, filter_false_of_mem fun p _ => (hm_lt c p).ne, sum_empty, add_zero] at this
  have p2 := sum_nonneg (s := range 4) fun e he => sum_nonneg (s := range 2) fun β _ => mul_nonneg (dm_pos e).le (plane F hc (e := e) (by rw [mem_range] at he; omega) (h0 e β))
  --> p2 : 0 ≤ ∑ i ∈ range 4, ∑ i_1 ∈ range 2, dm i * (GI (QD c i (fun r z => cof i i_1 (f r z)) (fun r z => cof i i_1 (u r z)) fun r z => cof i i_1 (v r z)) + ∑ p ∈ sec c i, LR c p fun r z => cof i i_1 (f r z))
  simp only [mul_add, sum_add_distrib] at p2
  --> p2 : 0 ≤ ∑ x ∈ range 4, ∑ x_1 ∈ range 2, dm x * GI (QD c x (fun r z => cof x x_1 (f r z)) (fun r z => cof x x_1 (u r z)) fun r z => cof x x_1 (v r z)) + ∑ x ∈ range 4, ∑ x_1 ∈ range 2, dm x * ∑ p ∈ sec c x, LR c p fun r z => cof x x_1 (f r z)
  refine (add_nonneg p1 p2).trans ?_
  --> ⊢ (GI fun i j r z => IT.E (g i j r z)) + (∑ x ∈ range 4, ∑ x_1 ∈ range 2, dm x * GI (QD c x (fun r z => cof x x_1 (f r z)) (fun r z => cof x x_1 (u r z)) fun r z => cof x x_1 (v r z)) + ∑ x ∈ range 4, ∑ x_1 ∈ range 2, dm x * ∑ p ∈ sec c x, LR c p fun r z => cof x x_1 (f r z)) ≤ …
  rw [← add_assoc]; refine add_le_add ?_ (le_of_eq ?_); swap
  --> ⊢ (∑ x ∈ range 4, …) = …
  · rw [← sum_fiberwise_of_maps_to (s := range nP) (t := range 4) (g := hm c) fun p _ => mem_range.2 (hm_lt c p)]
    --> ⊢ … = ∑ j ∈ range 4, ∑ i ∈ range nP with hm c i = j, ∑ β ∈ range 2, dm (hm c i) * LR c i fun r z => cof (hm c i) β (f r z)
    refine sum_congr rfl fun e _ => ?_
    --> e : ℕ;  x✝ : e ∈ range 4
    --> ⊢ (∑ x ∈ range 2, dm e * ∑ p ∈ sec c e, LR c p fun r z => cof e x (f r z)) = ∑ i ∈ range nP with hm c i = e, …
    simp only [mul_sum]; rw [sum_comm]; /-> ⊢ (∑ y ∈ sec c e, ∑ x ∈ range 2, dm e * LR c y fun r z => cof e x (f r z)) = … -/ exact sum_congr rfl fun p hp => by rw [show hm c p = e by simp only [sec, mem_filter] at hp; /-> p : ℕ;  hp : p ∈ range nP ∧ hm c p = e -/ exact hp.2]
  --> ⊢ (GI fun i j r z => IT.E (g i j r z)) + ∑ x ∈ range 4, ∑ x_1 ∈ range 2, dm x * GI (QD c x (fun r z => cof x x_1 (f r z)) (fun r z => cof x x_1 (u r z)) fun r z => cof x x_1 (v r z)) ≤ GI fun i j r z => IT.E fun t => (u r z t ^ 2 + v r z t ^ 2 + w r z t ^ 2) / 2 + bil ((IR i).c r) ((IZ j).c z) (pp c i j) * f r z t ^ 2
  refine (HG.add (f := fun i j r z => IT.E (g i j r z)) ⟨fun i j => IT.E_c ((cg i j).comp (f := fun p : (ℝ × ℝ) × ℝ => (p.1.1, p.1.2, p.2)) (by fun_prop)), rfl⟩
    (HG.sum (range 4) fun e => HG.sum (range 2) fun β => HG.mul ⟨fun i j => by simp only [QD, cof, bil, lp]; fun_prop, rfl⟩ (dm e))).le ⟨fun i j => by unfold bil lp; fun_prop, rfl⟩ fun i j r hr z => ?_
  --> i j : ℕ;  r : ℝ;  hr : r ∈ Set.Ioo (IR i).a (IR i).b;  z : ℝ
  --> ⊢ IT.E (g i j r z) + ∑ k ∈ range 4, ∑ k_1 ∈ range 2, dm k * QD c k (fun r z => cof k k_1 (f r z)) (fun r z => cof k k_1 (u r z)) (fun r z => cof k k_1 (v r z)) i j r z ≤ …
  simp only [g, QD]
  generalize bil ((IR i).c r) ((IZ j).c z) (pp c i j) = B
  --> B : ℝ
  --> ⊢ (IT.E fun t => ((u r z t - PJ (u r z) t) ^ 2 + (v r z t - PJ (v r z) t) ^ 2) / 2 + (B + ↑4 ^ 2 / (2 * gs (i + 1))) * (f r z t - PJ (f r z) t) ^ 2) + ∑ k ∈ range 4, ∑ k_1 ∈ range 2, dm k * ((cof k k_1 (u r z) ^ 2 + cof k k_1 (v r z) ^ 2) / 2 + (B + ↑k ^ 2 / (2 * gs (i + 1))) * cof k k_1 (f r z) ^ 2) ≤ IT.E fun t => … + B * f r z t ^ 2
  have c1 : Continuous (f r z) := by fun_prop
  have c2 : Continuous (u r z) := by fun_prop
  have c3 : Continuous (v r z) := by fun_prop
  have c4 : Continuous (w r z) := cw.comp (f := fun t => (r, z, t)) (by fun_prop)
  have W := wirt4 (dw r z) (by fun_prop) (per r z)
  --> W : ∑ e ∈ range 4, ∑ β ∈ range 2, dm e * (↑e ^ 2 - 16) * cof e β (f r z) ^ 2 ≤ (IT.E fun x => (r * w r z x) ^ 2) - 16 * IT.E fun x => f r z x ^ 2
  simp only [mul_pow, Iv.E_mul] at W
  --> W : … ≤ (r ^ 2 * IT.E fun x => w r z x ^ 2) - 16 * IT.E fun x => f r z x ^ 2
  have r2 : r ^ 2 ≤ gs (i + 1) := pow_le_pow_left₀ ((gr_nn i).trans hr.1.le) (IR_b i ▸ hr.2.le) 2
  have gp := gs_pos i
  --> gp : 0 < gs (i + 1)
  have W' : (∑ e ∈ range 4, ∑ β ∈ range 2, dm e * ((e:ℝ) ^ 2 - 16) * cof e β (f r z) ^ 2 + 16 * IT.E fun x => f r z x ^ 2) / (2 * gs (i + 1)) ≤ IT.E (fun x => w r z x ^ 2) / 2 := by
    rw [div_le_iff₀ (by positivity)]
    --> ⊢ … ≤ (IT.E fun x => w r z x ^ 2) / 2 * (2 * gs (i + 1))
    linarith [mul_le_mul_of_nonneg_right r2 ((sq_nonneg _).trans (IT.jen c4))]
  have := ((((bessel c2).add (bessel c3)).mul (1 / 2)).add ((bessel c1).mul (B + ((4:ℕ):ℝ) ^ 2 / (2 * gs (i + 1))))).2
  --> this : (IT.E fun x => 1 / 2 * ((u r z x - PJ (u r z) x) ^ 2 + (v r z x - PJ (v r z) x) ^ 2) + (B + ↑4 ^ 2 / (2 * gs (i + 1))) * (f r z x - PJ (f r z) x) ^ 2) = 1 / 2 * ((IT.E fun t => u r z t ^ 2) - PS (u r z) + ((IT.E fun t => v r z t ^ 2) - PS (v r z))) + (B + ↑4 ^ 2 / (2 * gs (i + 1))) * ((IT.E fun t => f r z t ^ 2) - PS (f r z))
  have that := (((((IT.has fun t => u r z t ^ 2).add (IT.has fun t => v r z t ^ 2)).add (IT.has fun t => w r z t ^ 2)).mul (1 / 2)).add ((IT.has fun t => f r z t ^ 2).mul B)).2
  --> that : (IT.E fun x => 1 / 2 * (u r z x ^ 2 + v r z x ^ 2 + w r z x ^ 2) + B * f r z x ^ 2) = 1 / 2 * (((IT.E fun t => u r z t ^ 2) + IT.E fun t => v r z t ^ 2) + IT.E fun t => w r z t ^ 2) + B * IT.E fun t => f r z t ^ 2
  simp only [one_div_mul_eq_div] at this that
  --> this : (IT.E fun x => … / 2 + …) = … / 2 + …
  --> that : (IT.E fun x => … / 2 + B * f r z x ^ 2) = … / 2 + B * IT.E fun t => f r z t ^ 2
  rw [this, that]
  --> ⊢ ((IT.E fun t => u r z t ^ 2) - PS (u r z) + ((IT.E fun t => v r z t ^ 2) - PS (v r z))) / 2 + (B + ↑4 ^ 2 / (2 * gs (i + 1))) * ((IT.E fun t => f r z t ^ 2) - PS (f r z)) + … ≤ (((IT.E fun t => u r z t ^ 2) + IT.E fun t => v r z t ^ 2) + IT.E fun t => w r z t ^ 2) / 2 + B * IT.E fun t => f r z t ^ 2
  simp only [PS, sum_range_succ, range_zero, sum_empty] at W' ⊢; push_cast at W' ⊢
  linear_combination W'

lemma pw_map (a : ℕ → ℕ → Space → ℝ) (g : ℝ → Space → ℝ) (h : ∀ y, g 0 y = 0) (y) : g (pw a (fun _ => 0) y) y = pw (fun i j y => g (a i j y) y) (fun _ => 0) y := by
  rcases where_ y with ⟨i, j, k⟩ | k <;> simp only [k.pw, h]
def GP (c p : ℕ) := pw (fun i j _ => ov c p i j) fun _ => 0
def YP (c p : ℕ) := pw (fun i j => bl i j (yy c i j p)) fun _ => 0
def MO (G χ : Space → ℝ) (e β : ℕ) := ∫ y, G y * (tb e β (ar y) * χ y)
lemma MO_eq {a : ℕ → ℕ → Space → ℝ} (h : ∀ i j, Continuous (a i j)) {χ : Space → ℝ} (k : Continuous χ) (e β) :
    HasI (fun y => pw a (fun _ => 0) y * (tb e β (ar y) * χ y)) (GI fun i j r z => IT.E fun t => a i j (cy r z t) * (tb e β t * χ (cy r z t))) :=
  (hasI_lift (fun i j y t => a i j y * (tb e β t * χ y)) fun i j => by have := h i j; fun_prop).congr (pw_map a (fun a y => a * (tb e β (ar y) * χ y)) (by simp)) rfl
theorem one_body (F : Facts) (hc : c < 2) {χ} (t : TF χ) :
    0 ≤ T1 χ + Mn (pw (fun i j => bl i j (pp c i j)) fun _ => 0) χ + ∑ p ∈ range nP, ∑ β ∈ range 2, dm (hm c p) * (MO (GP c p) χ (hm c p) β * MO (YP c p) χ (hm c p) β) := by
  obtain ⟨D, hD, cD⟩ : ∃ D : Fin 3 → Space → ℝ, (∀ k y, fderiv ℝ χ y (ee k) = D k y) ∧ ∀ k, Continuous (D k) := ⟨_, fun _ _ => rfl, fun k => (t.D _).c⟩
  have c0 := cD 0; have c1 := cD 1; have c2 := cD 2; have cx := t.c
  --> c0 : Continuous (D 0);  c1 : Continuous (D 1);  c2 : Continuous (D 2);  cx : Continuous χ
  have ch {γ : ℝ → Space} {v s} (h : HasDerivAt γ v s) : HasDerivAt (fun s => χ (γ s)) (fderiv ℝ χ (γ s) v) s := (smd t.sm _).hasFDerivAt.comp_hasDerivAt s h
  have cd {a b z : ℝ → ℝ} {a' b' z' s} (h : HasDerivAt a a' s) (k : HasDerivAt b b' s) (l : HasDerivAt z z' s) :=
    ch (((h.smul_const (ee 0)).fun_add (k.smul_const (ee 1))).fun_add (l.smul_const (ee 2)))
  --> cd : ∀ {a b z : ℝ → ℝ} {a' b' z' s : ℝ}, HasDerivAt a a' s → HasDerivAt b b' s → HasDerivAt z z' s → HasDerivAt (fun s => χ (a s • ee 0 + b s • ee 1 + z s • ee 2)) ((fderiv ℝ χ (a s • ee 0 + b s • ee 1 + z s • ee 2)) (a' • ee 0 + b' • ee 1 + z' • ee 2)) s
  refine (angular F hc (f := fun r z t => χ (cy r z t)) (u := fun r z t => cos t * D 0 (cy r z t) + sin t * D 1 (cy r z t)) (v := fun r z t => D 2 (cy r z t))
    (w := fun r z t => cos t * D 1 (cy r z t) - sin t * D 0 (cy r z t)) (by fun_prop) (by fun_prop) (by fun_prop) (by fun_prop)
    (fun r z t => (cd (hasDerivAt_mul_const (cos t)) (hasDerivAt_mul_const (sin t)) (hasDerivAt_const r z)).congr_deriv (by simp [hD, cy]))
    (fun r z t => (cd (hasDerivAt_const z (r * cos t)) (hasDerivAt_const z (r * sin t)) (hasDerivAt_id' z)).congr_deriv (by simp [hD, cy]))
    (fun r z t => (cd ((hasDerivAt_cos t).const_mul r) ((hasDerivAt_sin t).const_mul r) (hasDerivAt_const t z)).congr_deriv (by simp [hD, cy]; /-> r z t : ℝ  ⊢ -(r * sin t * D 0 ((r * cos t) • ee 0 + (r * sin t) • ee 1 + z • ee 2)) + r * cos t * D 1 ((r * cos t) • ee 0 + (r * sin t) • ee 1 + z • ee 2) = r * (cos t * D 1 ((r * cos t) • ee 0 + (r * sin t) • ee 1 + z • ee 2) - sin t * D 0 ((r * cos t) • ee 0 + (r * sin t) • ee 1 + z • ee 2)) -/ ring))
    (by simp [cy])).trans (add_le_add ?_ (sum_le_sum fun p _ => sum_le_sum fun β _ => le_of_eq ?_))
  --> ⊢ (GI fun i j r z => IT.E fun t => ((cos t * D 0 (cy r z t) + sin t * D 1 (cy r z t)) ^ 2 + D 2 (cy r z t) ^ 2 + (cos t * D 1 (cy r z t) - sin t * D 0 (cy r z t)) ^ 2) / 2 + bil ((IR i).c r) ((IZ j).c z) (pp c i j) * χ (cy r z t) ^ 2) ≤ …
  · have cg := g1_cont t.sm
    --> cg : Continuous (g1 χ)
    refine le_trans (le_of_eq ?_) ((hasI_pw (a := fun i j y => g1 χ y / 2 + bl i j (pp c i j) y * χ y ^ 2) fun _ _ => by fun_prop).le
      (t.t1.add (t.mn (pw_LI (fun _ _ => bl_cont _) continuous_const))) fun y => ?_)
    --> ⊢ … = ∑ i ∈ range nI, ∑ j ∈ range nJ, E3 i j fun y => g1 χ y / 2 + bl i j (pp c i j) y * χ y ^ 2
    · refine sum_congr rfl fun i _ => sum_congr rfl fun j _ => ?_
      --> i : ℕ;  x✝¹ : i ∈ range nI;  j : ℕ;  x✝ : j ∈ range nJ
      --> ⊢ vol i j * E2 (IR i) (IZ j) ((fun i j r z => …) i j) = …
      refine congrArg (fun g => vol i j * E2 (IR i) (IZ j) g) (funext₂ fun r z => congrArg IT.E (funext fun s => ?_))
      --> r z s : ℝ
      --> ⊢ ((cos s * D 0 (cy r z s) + sin s * D 1 (cy r z s)) ^ 2 + D 2 (cy r z s) ^ 2 + (cos s * D 1 (cy r z s) - sin s * D 0 (cy r z s)) ^ 2) / 2 + … * χ (cy r z s) ^ 2 = (fun y => …) (cy r z s)
      simp only [bl, cy_ss, cy_z, IR_c, IZ_c, g1, hD, Fin.sum_univ_three]
      --> ⊢ … + bil (lam i (r ^ 2)) (muz j z) (pp c i j) * χ (cy r z s) ^ 2 = (D 0 (cy r z s) ^ 2 + D 1 (cy r z s) ^ 2 + D 2 (cy r z s) ^ 2) / 2 + bil (lam i (r ^ 2)) (muz j z) (pp c i j) * χ (cy r z s) ^ 2
      linear_combination (D 0 (cy r z s) ^ 2 + D 1 (cy r z s) ^ 2) / 2 * cos_sq_add_sin_sq s
    --> y : Space
    --> ⊢ pw (fun i j y => g1 χ y / 2 + bl i j (pp c i j) y * χ y ^ 2) (fun x => 0) y ≤ g1 χ y / 2 + pw (fun i j => bl i j (pp c i j)) (fun x => 0) y * χ y ^ 2
    rcases where_ y with ⟨i, j, k⟩ | k <;> simp only [k.pw, le_rfl]
    --> k : Far y  ⊢ 0 ≤ g1 χ y / 2 + 0 * χ y ^ 2
    unfold g1; /-> ⊢ 0 ≤ (∑ k, (fderiv ℝ χ y) (ee k) ^ 2) / 2 + 0 * χ y ^ 2 -/ positivity
  --> p : ℕ;  x✝¹ : p ∈ range nP;  β : ℕ;  x✝ : β ∈ range 2
  --> ⊢ (dm (hm c p) * LR c p fun r z => cof (hm c p) β fun t => χ (cy r z t)) = …
  rw [MO, MO, GP, YP, (MO_eq (fun _ _ => continuous_const) cx _ _).2, (MO_eq (fun _ _ => bl_cont _) cx _ _).2]
  --> ⊢ … = dm (hm c p) * ((GI fun i j r z => IT.E fun t => ov c p i j * (tb (hm c p) β t * χ (cy r z t))) * GI fun i j r z => IT.E fun t => bl i j (yy c i j p) (cy r z t) * (tb (hm c p) β t * χ (cy r z t)))
  simp only [LR, cof, bl, cy_ss, cy_z, IR_c, IZ_c, Iv.E_mul]
end

section
open Numerics Real
lemma eta_pos : 0 < eta := by simp only [eta]; /-> ⊢ 0 < 1 / 1000000000000 -/ norm_num
def sbu : ContDiffBump (1 / 2 : ℝ) := ⟨1 / (2 * (1 + eta)), 1 / 2, by simp only [eta]; norm_num, by simp only [eta]; /-> ⊢ 1 / (2 * (1 + 1 / 1000000000000)) < 1 / 2 -/ norm_num⟩
def sd : ℝ → ℝ := sbu.normed volume
def sg (x : ℝ) : ℝ := ∫ t in (0:ℝ)..x, sd t
lemma sd_c : Continuous sd := sbu.continuous_normed
lemma sg_d (x) : HasDerivAt sg (sd x) x := (sd_c.integral_hasStrictDerivAt 0 x).hasDerivAt
@[fun_prop] lemma sg_sm : ContDiff ℝ (⊤:ℕ∞) sg :=
  contDiff_infty_iff_deriv.2 ⟨fun x => (sg_d x).differentiableAt, by rw [funext fun x => (sg_d x).deriv]; /-> ⊢ ContDiff ℝ (↑⊤) sd -/ exact sbu.contDiff_normed⟩
lemma sd_nn (x) : 0 ≤ sd x := sbu.nonneg_normed x
lemma sd_le (x) : sd x ≤ 1 + eta := by
  refine (sbu.normed_le_div_measure_closedBall_rIn volume x).trans ?_
  --> ⊢ 1 / volume.real (Metric.closedBall (1 / 2) sbu.rIn) ≤ 1 + eta
  rw [Real.volume_real_closedBall sbu.rIn_pos.le]; simp only [sbu, eta]; /-> ⊢ 1 / (2 * (1 / (2 * (1 + 1 / 1000000000000)))) ≤ 1 + 1 / 1000000000000 -/ norm_num
lemma sd_s : Function.support sd = Set.Ioo 0 1 := by
  rw [sd, sbu.support_normed_eq, Real.ball_eq_Ioo]; /-> ⊢ Set.Ioo (1 / 2 - sbu.rOut) (1 / 2 + sbu.rOut) = Set.Ioo 0 1 -/ norm_num [sbu]
lemma sd_0 {x} (h : x ≤ 0 ∨ 1 ≤ x) : sd x = 0 := by
  by_contra k
  --> k : ¬sd x = 0  ⊢ False
  have : x ∈ Set.Ioo (0:ℝ) 1 := sd_s ▸ k
  rcases h with h | h <;> linarith [this.1, this.2]
lemma sg_0 {x} (h : x ≤ 0) : sg x = 0 := by
  rw [sg, intervalIntegral.integral_congr (g := fun _ => 0) fun t ht => sd_0 (.inl (by rw [Set.uIcc_of_ge h] at ht; exact ht.2))]; /-> ⊢ ∫ (x : ℝ) in 0..x, 0 = 0 -/ simp
lemma sg_1 {x} (h : 1 ≤ x) : sg x = 1 := by
  rw [sg, intervalIntegral.integral_eq_integral_of_support_subset (by rw [sd_s]; exact fun t k => ⟨k.1, k.2.le.trans h⟩)]; /-> ⊢ ∫ (x : ℝ), sd x ∂volume = 1 -/ exact sbu.integral_normed
lemma U01.sg {x} (h : U01 x) : U01 (sg x) ∧ |sg x - x| ≤ eta := by
  have a := monotone_of_hasDerivAt_nonneg sg_d sd_nn
  --> a : Monotone BL.sg
  have b := monotone_of_hasDerivAt_nonneg (fun x => ((hasDerivAt_id' x).const_mul (1 + eta)).fun_sub (sg_d x)) fun x => by simpa using sd_le x
  --> b : Monotone fun i => (1 + eta) * i - BL.sg i
  have a0 := a h.1; have a1 := a h.2; have b0 := b h.1; have b1 := b h.2
  --> a0 : BL.sg 0 ≤ BL.sg x;  a1 : BL.sg x ≤ BL.sg 1
  --> b0 : (fun i => (1 + eta) * i - BL.sg i) 0 ≤ (fun i => (1 + eta) * i - BL.sg i) x
  --> b1 : (fun i => (1 + eta) * i - BL.sg i) x ≤ (fun i => (1 + eta) * i - BL.sg i) 1
  simp only [sg_0 le_rfl, sg_1 le_rfl] at a0 a1 b0 b1
  --> a0 : 0 ≤ BL.sg x;  a1 : BL.sg x ≤ 1;  b0 : (1 + eta) * 0 - 0 ≤ (1 + eta) * x - BL.sg x
  --> b1 : (1 + eta) * x - BL.sg x ≤ (1 + eta) * 1 - 1
  refine ⟨⟨a0, a1⟩, abs_le.2 ⟨?_, ?_⟩⟩ <;> nlinarith [h.1, h.2, eta_pos]
def loc (g : ℕ → ℝ) (k : ℕ) (s : ℝ) := (s - g k) / (g (k + 1) - g k)
def ipl (g : ℕ → ℝ) (n : ℕ) (a : ℕ → ℝ) (s : ℝ) := a 0 + ∑ k ∈ range n, (a (k + 1) - a k) * sg (loc g k s)
def ipd (g : ℕ → ℝ) (n : ℕ) (a : ℕ → ℝ) (s : ℝ) := ∑ k ∈ range n, sd (loc g k s) * ((a (k + 1) - a k) / (g (k + 1) - g k))
section
variable {g : ℕ → ℝ} {n i k : ℕ} {s : ℝ}
lemma loc_lo (m : StrictMono g) (h : s < g i) (l : i ≤ k) : loc g k s ≤ 0 :=
  div_nonpos_of_nonpos_of_nonneg (by linarith [m.monotone l]) (sub_pos.2 (m k.lt_succ_self)).le
lemma loc_hi (m : StrictMono g) (h : g i ≤ s) (l : k < i) : 1 ≤ loc g k s :=
  (one_le_div (sub_pos.2 (m k.lt_succ_self))).2 (by linarith [m.monotone (show k + 1 ≤ i from l)])
lemma ip_hi (m : StrictMono g) (h : g n ≤ s) (a) : ipl g n a s = a n ∧ ipd g n a s = 0 := by
  refine ⟨?_, sum_eq_zero fun k hk => by rw [sd_0 (.inr (loc_hi m h (mem_range.1 hk))), zero_mul]⟩
  --> ⊢ ipl g n a s = a n
  rw [ipl, sum_congr rfl fun k hk => by rw [sg_1 (loc_hi m h (mem_range.1 hk)), mul_one], sum_range_sub]; /-> ⊢ a 0 + (a n - a 0) = a n -/ ring
lemma ip_lo (m : StrictMono g) (h : s < g i) (l : i ≤ n) (a) : ipl g n a s = ipl g i a s ∧ ipd g n a s = ipd g i a s := by
  obtain ⟨n, rfl⟩ := Nat.exists_eq_add_of_le l
  --> l : i ≤ i + n  ⊢ ipl g (i + n) a s = ipl g i a s ∧ ipd g (i + n) a s = ipd g i a s
  have z (k) := loc_lo m h (Nat.le_add_right i k)
  --> z : ∀ (k : ℕ), loc g (i + k) s ≤ 0
  simp [ipl, ipd, sum_range_add, sg_0 (z _), sd_0 (.inl (z _))]
lemma ip_in (m : StrictMono g) (h : s ∈ Set.Ico (g i) (g (i + 1))) (l : i < n) (a) :
    ipl g n a s = lp (sg (loc g i s)) (a i) (a (i + 1)) ∧ ipd g n a s = sd (loc g i s) * ((a (i + 1) - a i) / (g (i + 1) - g i)) := by
  simp only [ip_lo m h.2 l a]
  --> ⊢ ipl g (i + 1) a s = … ∧ ipd g (i + 1) a s = …
  have := ip_hi m h.1 a
  --> this : ipl g i a s = a i ∧ ipd g i a s = 0
  simp only [ipl, ipd, sum_range_succ, lp] at *
  --> this : a 0 + ∑ k ∈ range i, (a (k + 1) - a k) * sg (loc g k s) = a i ∧ ∑ k ∈ range i, sd (loc g k s) * ((a (k + 1) - a k) / (g (k + 1) - g k)) = 0
  --> ⊢ a 0 + (∑ k ∈ range i, (a (k + 1) - a k) * sg (loc g k s) + (a (i + 1) - a i) * sg (loc g i s)) = (1 - sg (loc g i s)) * a i + sg (loc g i s) * a (i + 1) ∧ ∑ k ∈ range i, sd (loc g k s) * ((a (k + 1) - a k) / (g (k + 1) - g k)) + … = sd (loc g i s) * ((a (i + 1) - a i) / (g (i + 1) - g i))
  constructor <;> linarith [this.1, this.2]
lemma ip_zero {a : ℕ → ℝ} (h : ∀ k < n + 1, a k = 0) (g s) : ipl g n a s = 0 ∧ ipd g n a s = 0 := by
  have : ∀ k ∈ range n, a (k + 1) - a k = 0 := fun k hk => by rw [mem_range] at hk; /-> k : ℕ;  hk : k < n  ⊢ a (k + 1) - a k = 0 -/ rw [h _ (by omega), h _ (by omega), sub_self]
  exact ⟨by rw [ipl, h 0 (by omega), zero_add]; exact sum_eq_zero fun k hk => by simp [this k hk], sum_eq_zero fun k hk => by simp [this k hk]⟩
lemma ip_d (g n) {a : ℕ → ℝ → ℝ} {a' : ℕ → ℝ} {s : ℝ → ℝ} {s' t} (h : ∀ k, HasDerivAt (a k) (a' k) t) (l : HasDerivAt s s' t) :
    HasDerivAt (fun t => ipl g n (a · t) (s t)) (ipl g n a' (s t) + ipd g n (a · t) (s t) * s') t := by
  refine ((h 0).fun_add (HasDerivAt.fun_sum (u := range n) fun k _ => ((h (k + 1)).fun_sub (h k)).fun_mul ((sg_d _).comp t ((l.sub_const (g k)).div_const (g (k + 1) - g k))))).congr_deriv ?_
  --> ⊢ a' 0 + ∑ i ∈ range n, ((a' (i + 1) - a' i) * (sg ∘ fun x => (s x - g i) / (g (i + 1) - g i)) t + (a (i + 1) t - a i t) * (sd ((s t - g i) / (g (i + 1) - g i)) * (s' / (g (i + 1) - g i)))) = ipl g n a' (s t) + ipd g n (fun x => a x t) (s t) * s'
  rw [ipl, ipd, add_assoc, sum_mul, ← sum_add_distrib]; congr 1
  --> ⊢ … = ∑ x ∈ range n, ((a' (x + 1) - a' x) * sg (loc g x (s t)) + sd (loc g x (s t)) * ((a (x + 1) t - a x t) / (g (x + 1) - g x)) * s')
  exact sum_congr rfl fun k _ => by simp only [loc, Function.comp]; /-> k : ℕ;  x✝ : k ∈ range n  ⊢ (a' (k + 1) - a' k) * sg ((s t - g k) / (g (k + 1) - g k)) + (a (k + 1) t - a k t) * (sd ((s t - g k) / (g (k + 1) - g k)) * (s' / (g (k + 1) - g k))) = (a' (k + 1) - a' k) * sg ((s t - g k) / (g (k + 1) - g k)) + sd ((s t - g k) / (g (k + 1) - g k)) * ((a (k + 1) t - a k t) / (g (k + 1) - g k)) * s' -/ ring
end
variable {i j : ℕ} {y : Space} {t u : ℝ}
lemma GG_pos (h : 0 ≤ t) : 0 < GG t := by simp only [GG]; /-> ⊢ 0 < √(t ^ 3 + 8589934592) -/ positivity
lemma GG_sq (h : 0 ≤ t) : GG t ^ 2 = t ^ 3 + 8589934592 := sq_sqrt (by positivity)
lemma GD_nn (t) : 0 ≤ GD t := by simp only [GD, GG]; /-> ⊢ 0 ≤ 3 * t ^ 2 / (2 * √(t ^ 3 + 8589934592)) -/ positivity
lemma GG_d (h : 0 ≤ t) : HasDerivAt GG (GD t) t :=
  (((hasDerivAt_pow 3 t).add_const 8589934592).sqrt (by positivity)).congr_deriv (by simp [GD, GG])
lemma GD_le (h : 0 ≤ t) (k : t ≤ u) : GD t ≤ GD u := by
  have l := h.trans k; have := GG_pos h; have := GG_pos l
  --> l : 0 ≤ u;  this✝ : 0 < GG t;  this : 0 < GG u
  simp only [GD]; rw [div_le_div_iff₀ (by positivity) (by positivity)]
  --> ⊢ 3 * t ^ 2 * (2 * GG u) ≤ 3 * u ^ 2 * (2 * GG t)
  refine le_of_sq_le_sq ?_ (by positivity)
  --> ⊢ (3 * t ^ 2 * (2 * GG u)) ^ 2 ≤ (3 * u ^ 2 * (2 * GG t)) ^ 2
  simp only [mul_pow, GG_sq h, GG_sq l]
  --> ⊢ 3 ^ 2 * (t ^ 2) ^ 2 * (2 ^ 2 * (u ^ 3 + 8589934592)) ≤ 3 ^ 2 * (u ^ 2) ^ 2 * (2 ^ 2 * (t ^ 3 + 8589934592))
  linarith [pow_le_pow_left₀ h k 4, mul_le_mul_of_nonneg_left k (by positivity : 0 ≤ t ^ 3 * u ^ 3)]
lemma GG_tan (h : 0 ≤ t) (k : 0 ≤ u) : GG t + GD t * (u - t) ≤ GG u := by
  have a := GG_pos h; have := GG_pos k
  --> a : 0 < GG t;  this : 0 < GG u
  have e : GG t * GD t = 3 / 2 * t ^ 2 := by simp only [GD]; /-> ⊢ GG t * (3 * t ^ 2 / (2 * GG t)) = 3 / 2 * t ^ 2 -/ field_simp
  obtain ⟨p, hp, rfl⟩ : ∃ p, 0 ≤ p ∧ p ^ 2 = t := ⟨_, sqrt_nonneg t, sq_sqrt h⟩
  --> ⊢ GG (p ^ 2) + GD (p ^ 2) * (u - p ^ 2) ≤ GG u
  obtain ⟨q, hq, rfl⟩ : ∃ p, 0 ≤ p ∧ p ^ 2 = u := ⟨_, sqrt_nonneg u, sq_sqrt k⟩
  --> ⊢ GG (p ^ 2) + GD (p ^ 2) * (q ^ 2 - p ^ 2) ≤ GG (q ^ 2)
  have : p ^ 3 * q ^ 3 + 8589934592 ≤ GG (p ^ 2) * GG (q ^ 2) := le_of_sq_le_sq (by
    --> ⊢ (p ^ 3 * q ^ 3 + 8589934592) ^ 2 ≤ (GG (p ^ 2) * GG (q ^ 2)) ^ 2
    rw [mul_pow, GG_sq h, GG_sq k]; linarith [sq_nonneg (p ^ 3 - q ^ 3)]) (by positivity)
  refine le_of_mul_le_mul_left ?_ a
  --> ⊢ GG (p ^ 2) * (GG (p ^ 2) + GD (p ^ 2) * (q ^ 2 - p ^ 2)) ≤ GG (p ^ 2) * GG (q ^ 2)
  rw [mul_add, ← mul_assoc, e]
  --> ⊢ GG (p ^ 2) * GG (p ^ 2) + 3 / 2 * (p ^ 2) ^ 2 * (q ^ 2 - p ^ 2) ≤ GG (p ^ 2) * GG (q ^ 2)
  linarith [GG_sq h, (by positivity : 0 ≤ p ^ 3 * (q - p) ^ 2 * (2 * q + p))]
def ww (y : Space) : ℝ := ipl gs nI (fun i => ipl gz nJ (wm i) (y 2)) (ss y) + kw * GG (ss y + y 2 ^ 2)
lemma ww_sm : ContDiff ℝ (⊤:ℕ∞) ww :=
  ContDiff.add (by unfold ipl loc; fun_prop) (contDiff_const.mul (ContDiff.sqrt (by fun_prop) fun y => by have := ss_nn y; /-> this : 0 ≤ ss y  ⊢ (ss y + y.ofLp 2 ^ 2) ^ 3 + 8589934592 ≠ 0 -/ positivity))
lemma ww_g (y) : g1 ww y = 4 * ss y * (ipd gs nI (fun i => ipl gz nJ (wm i) (y 2)) (ss y) + kw * GD (ss y + y 2 ^ 2)) ^ 2 +
    (ipl gs nI (fun i => ipd gz nJ (wm i) (y 2)) (ss y) + 2 * (kw * GD (ss y + y 2 ^ 2) * y 2)) ^ 2 := by
  have z (g n s) : ipl g n (fun _ => 0) s = 0 := by simp [ipl]
  --> z : ∀ (g : ℕ → ℝ) (n : ℕ) (s : ℝ), ipl g n (fun x => 0) s = 0
  have D (e : Space) : fderiv ℝ ww y e = ipl gs nI (fun i => ipd gz nJ (wm i) (y 2) * e 2) (ss y) + ipd gs nI (fun i => ipl gz nJ (wm i) (y 2)) (ss y) * (2 * y 0 * e 0 + 2 * y 1 * e 1) +
      kw * (GD (ss y + y 2 ^ 2) * (2 * y 0 * e 0 + 2 * y 1 * e 1 + 2 * y 2 * e 2)) := by
    have c (k) : HasDerivAt (fun t : ℝ => (y + t • e) k) (e k) 0 := (hasDerivAt_mul_const (e k)).const_add (y k)
    have s : HasDerivAt (fun t : ℝ => ss (y + t • e)) _ 0 := ((c 0).fun_pow 2).fun_add ((c 1).fun_pow 2)
    --> s : HasDerivAt (fun t => ss (y + t • e)) (↑2 * (y + 0 • e).ofLp 0 ^ (2 - 1) * e.ofLp 0 + ↑2 * (y + 0 • e).ofLp 1 ^ (2 - 1) * e.ofLp 1) 0
    have q : HasDerivAt (fun t : ℝ => ss (y + t • e) + (y + t • e) 2 ^ 2) _ 0 := s.fun_add ((c 2).fun_pow 2)
    --> q : HasDerivAt (fun t => ss (y + t • e) + (y + t • e).ofLp 2 ^ 2) (↑2 * (y + 0 • e).ofLp 0 ^ (2 - 1) * e.ofLp 0 + ↑2 * (y + 0 • e).ofLp 1 ^ (2 - 1) * e.ofLp 1 + ↑2 * (y + 0 • e).ofLp 2 ^ (2 - 1) * e.ofLp 2) 0
    have g0 := GG_d (add_nonneg (ss_nn (y + (0:ℝ) • e)) (sq_nonneg ((y + (0:ℝ) • e) 2)))
    --> g0 : HasDerivAt GG (GD (ss (y + 0 • e) + (y + 0 • e).ofLp 2 ^ 2)) (ss (y + 0 • e) + (y + 0 • e).ofLp 2 ^ 2)
    have g := HasDerivAt.comp (h := fun t : ℝ => ss (y + t • e) + (y + t • e) 2 ^ 2) (0:ℝ) g0 q
    --> g : HasDerivAt (GG ∘ fun t => ss (y + t • e) + (y + t • e).ofLp 2 ^ 2) (GD (ss (y + 0 • e) + (y + 0 • e).ofLp 2 ^ 2) * (↑2 * (y + 0 • e).ofLp 0 ^ (2 - 1) * e.ofLp 0 + ↑2 * (y + 0 • e).ofLp 1 ^ (2 - 1) * e.ofLp 1 + ↑2 * (y + 0 • e).ofLp 2 ^ (2 - 1) * e.ofLp 2)) 0
    rw [(fd_line ww_sm y e).unique ((ip_d gs nI (fun i => ip_d gz nJ (fun j => hasDerivAt_const (0:ℝ) (wm i j)) (c 2)) s).fun_add
      (g.const_mul kw))]
    simp [z]
  simp only [g1, D, Fin.sum_univ_three]; simp [ee, z]
  rw [show 4 * ss y = 4 * (y 0 ^ 2 + y 1 ^ 2) from rfl]; ring
lemma Far.w (h : Far y) (F : Facts) : kw * ‖y‖ ^ 3 ≤ ww y ∧ ww y ≤ 1.001 * (kw * ‖y‖ ^ 3) ∧ g1 ww y ≤ 9 * kw ^ 2 * ‖y‖ ^ 4 := by
  obtain ⟨k0, k1, k2⟩ := F.2.2.2.2.1
  --> k0 : 0 < kw;  k1 : ∀ j < nJ + 1, wm nI j = 0;  k2 : ∀ i < nI + 1, wm i 0 = 0 ∧ wm i nJ = 0
  have : (ipl gs nI (fun i => ipl gz nJ (wm i) (y 2)) (ss y) = 0 ∧ ipd gs nI (fun i => ipl gz nJ (wm i) (y 2)) (ss y) = 0) ∧ ipl gs nI (fun i => ipd gz nJ (wm i) (y 2)) (ss y) = 0 := by
    rcases h.out with o | o | o
    --> o : gs nI ≤ ss y
    · simp [ip_hi gs_mono o, ip_zero k1]
    --> o : y.ofLp 2 < gz 0
    · simp only [ip_lo gz_mono o (Nat.zero_le nJ)]
      --> ⊢ (ipl gs nI (fun i => ipl gz 0 (wm i) (y.ofLp 2)) (ss y) = 0 ∧ ipd gs nI (fun i => ipl gz 0 (wm i) (y.ofLp 2)) (ss y) = 0) ∧ ipl gs nI (fun i => ipd gz 0 (wm i) (y.ofLp 2)) (ss y) = 0
      exact ⟨ip_zero (fun i hi => by simp [ipl, k2 i hi]) _ _, by simp [ipl, ipd]⟩
    --> o : gz nJ ≤ y.ofLp 2
    · simp only [ip_hi gz_mono o]
      --> ⊢ (ipl gs nI (fun i => wm i nJ) (ss y) = 0 ∧ ipd gs nI (fun i => wm i nJ) (ss y) = 0) ∧ ipl gs nI (fun i => 0) (ss y) = 0
      exact ⟨ip_zero (fun i hi => (k2 i hi).2) _ _, by simp [ipl]⟩
  have r := h.norm F; have r2 := sq_nonneg ‖y‖; have p := GG_pos r2
  --> r : 128 ≤ ‖y‖;  r2 : 0 ≤ ‖y‖ ^ 2;  p : 0 < GG (‖y‖ ^ 2)
  have a : ‖y‖ ^ 3 ≤ GG (‖y‖ ^ 2) := le_of_sq_le_sq (by rw [GG_sq r2]; linarith) p.le
  have b : GG (‖y‖ ^ 2) ≤ 1.001 * ‖y‖ ^ 3 := le_of_sq_le_sq (by rw [GG_sq r2]; have := pow_le_pow_left₀ (by norm_num) r 6; norm_num at *; linarith) (by positivity)
  have d : GD (‖y‖ ^ 2) ≤ 3 / 2 * ‖y‖ := by simp only [GD]; rw [div_le_iff₀ (by positivity)]; /-> ⊢ 3 * (‖y‖ ^ 2) ^ 2 ≤ 3 / 2 * ‖y‖ * (2 * GG (‖y‖ ^ 2)) -/ nlinarith
  rw [ww_g]; simp only [ww, this, zero_add, ← nss]
  --> ⊢ kw * ‖y‖ ^ 3 ≤ kw * GG (‖y‖ ^ 2) ∧ kw * GG (‖y‖ ^ 2) ≤ 1.001 * (kw * ‖y‖ ^ 3) ∧ 4 * ss y * (kw * GD (‖y‖ ^ 2)) ^ 2 + (2 * (kw * GD (‖y‖ ^ 2) * y.ofLp 2)) ^ 2 ≤ 9 * kw ^ 2 * ‖y‖ ^ 4
  refine ⟨by gcongr, by nlinarith, ?_⟩
  --> ⊢ 4 * ss y * (kw * GD (‖y‖ ^ 2)) ^ 2 + (2 * (kw * GD (‖y‖ ^ 2) * y.ofLp 2)) ^ 2 ≤ 9 * kw ^ 2 * ‖y‖ ^ 4
  have := mul_le_mul_of_nonneg_left (pow_le_pow_left₀ (GD_nn _) d 2) (by positivity : 0 ≤ 4 * kw ^ 2 * ‖y‖ ^ 2)
  --> this : 4 * kw ^ 2 * ‖y‖ ^ 2 * GD (‖y‖ ^ 2) ^ 2 ≤ 4 * kw ^ 2 * ‖y‖ ^ 2 * (3 / 2 * ‖y‖) ^ 2
  linear_combination this - 4 * kw ^ 2 * GD (‖y‖ ^ 2) ^ 2 * nss y
lemma In.tx (h : In i j y) (z) : ss y + (y 2 - z) ^ 2 ≤ tx i j z := by
  obtain ⟨⟨-, a⟩, b, c⟩ := h.c
  --> a : ss y < gs (i + 1);  b : gz j ≤ y.ofLp 2;  c : y.ofLp 2 < gz (j + 1)
  simp only [Numerics.tx, Numerics.t0]
  --> ⊢ ss y + (y.ofLp 2 - z) ^ 2 ≤ max (gs (i + 1) + (gz j - z) ^ 2) (gs (i + 1) + (gz (j + 1) - z) ^ 2)
  rcases le_total (y 2) z with k | k
  --> k : y.ofLp 2 ≤ z
  · exact le_max_of_le_left (by nlinarith)
  --> k : z ≤ y.ofLp 2
  · exact le_max_of_le_right (by nlinarith)
lemma gb_ok (x) {d g lo hi : ℝ} (a : -lo ≤ g) (b : g ≤ hi) : (sd x * d + g) ^ 2 ≤ gb d lo hi := by
  have k (d : ℝ) : sd x * d ≤ (1 + eta) * max d 0 := (mul_le_mul_of_nonneg_left (le_max_left d 0) (sd_nn x)).trans (mul_le_mul_of_nonneg_right (sd_le x) (le_max_right _ _))
  exact sq_le_sq' (neg_le.1 (le_max_of_le_right (by linarith [k (-d)]))) (le_max_of_le_left (by linarith [k d]))
lemma U01.sgsq (h : U01 t) {a b A B : ℝ} (k : a ^ 2 ≤ A) (l : b ^ 2 ≤ B) : lp (BL.sg t) a b ^ 2 ≤ lp t A B + eta * |B - A| := by
  refine ((h.sg.1.sq a b).trans (h.sg.1.le k l)).trans ?_
  --> ⊢ lp (BL.sg t) A B ≤ lp t A B + eta * |B - A|
  have := mul_le_mul_of_nonneg_right h.sg.2 (abs_nonneg (B - A))
  --> this : |BL.sg t - t| * |B - A| ≤ eta * |B - A|
  rw [← abs_mul] at this
  --> this : |(BL.sg t - t) * (B - A)| ≤ eta * |B - A|
  unfold lp; /-> ⊢ (1 - BL.sg t) * A + BL.sg t * B ≤ (1 - t) * A + t * B + eta * |B - A| -/ linarith [(abs_le.1 this).2]
lemma In.w (h : In i j y) (F : Facts) : bl i j (wL i j) y ≤ ww y ∧ ww y ≤ bl i j (wU i j) y ∧ g1 ww y ≤ bl i j (wG i j) y := by
  have k0 := F.2.2.2.2.1.1.le
  --> k0 : 0 ≤ kw
  have l1 : loc gs i (ss y) = lam i (ss y) := rfl
  have l2 : loc gz j (y 2) = muz j (y 2) := rfl
  have t1 := h.t0 0; have t2 := h.tx 0
  --> t1 : ss y + (y.ofLp 2 - 0) ^ 2 ≤ bl i j (fun a b => Numerics.t0 (i + a) (j + b) 0) y ∧ bl i j (fun a b => Numerics.t0 (i + a) (j + b) 0 - dz j ^ 2 / 4) y ≤ ss y + (y.ofLp 2 - 0) ^ 2
  --> t2 : ss y + (y.ofLp 2 - 0) ^ 2 ≤ Numerics.tx i j 0
  have t3 := add_nonneg (ss_nn y) (sq_nonneg (y 2))
  --> t3 : 0 ≤ ss y + y.ofLp 2 ^ 2
  rw [sub_zero] at t1 t2
  --> t1 : ss y + y.ofLp 2 ^ 2 ≤ … ∧ … ≤ ss y + y.ofLp 2 ^ 2;  t2 : ss y + y.ofLp 2 ^ 2 ≤ Numerics.tx i j 0
  rw [ww_g]; simp only [ww, ip_in gs_mono h.c.1 h.i', ip_in gz_mono h.c.2 h.j', l1, l2]
  generalize ss y + y 2 ^ 2 = t at *
  --> t : ℝ
  --> t1 : t ≤ bl i j (fun a b => Numerics.t0 (i + a) (j + b) 0) y ∧ bl i j (fun a b => Numerics.t0 (i + a) (j + b) 0 - dz j ^ 2 / 4) y ≤ t
  --> t2 : t ≤ Numerics.tx i j 0;  t3 : 0 ≤ t  ⊢ (long)
  have wt {a b c d : ℝ} (x : ℝ) (h : U01 a ∧ |a - b| ≤ eta) (k : U01 d) (l : |c - d| ≤ eta) : |(a * (c - d) + d * (a - b)) * x| ≤ 2 * eta * |x| := by
    rw [abs_mul]; refine mul_le_mul_of_nonneg_right ((abs_add_le _ _).trans ?_) (abs_nonneg _)
    --> ⊢ |a * (c - d)| + |d * (a - b)| ≤ 2 * eta
    rw [abs_mul, abs_mul, abs_of_nonneg h.1.1, abs_of_nonneg k.1]
    --> ⊢ a * |c - d| + d * |a - b| ≤ 2 * eta
    nlinarith [h.1.2, h.2, k.2, abs_nonneg (c - d), abs_nonneg (a - b)]
  have fu {a : ℝ} (h : U01 a) : U01 (1 - a) := ⟨by linarith [h.2], by linarith [h.1]⟩
  have fl {a b : ℝ} (h : U01 a ∧ |a - b| ≤ eta) : U01 (1 - a) ∧ |1 - a - (1 - b)| ≤ eta := ⟨fu h.1, by rw [sub_sub_sub_cancel_left, abs_sub_comm]; /-> a b : ℝ;  h : U01 a ∧ |a - b| ≤ eta  ⊢ |a - b| ≤ eta -/ exact h.2⟩
  have w1 := abs_le.1 (wt (wm i j) (fl h.l.sg) (fu h.m) (fl h.m.sg).2)
  --> w1 : -(2 * eta * |wm i j|) ≤ ((1 - sg (lam i (ss y))) * (1 - sg (muz j (y.ofLp 2)) - (1 - muz j (y.ofLp 2))) + (1 - muz j (y.ofLp 2)) * (1 - sg (lam i (ss y)) - (1 - lam i (ss y)))) * wm i j ∧ ((1 - sg (lam i (ss y))) * (1 - sg (muz j (y.ofLp 2)) - (1 - muz j (y.ofLp 2))) + (1 - muz j (y.ofLp 2)) * (1 - sg (lam i (ss y)) - (1 - lam i (ss y)))) * wm i j ≤ 2 * eta * |wm i j|
  --> ⊢ (long)
  have w2 := abs_le.1 (wt (wm i (j + 1)) (fl h.l.sg) h.m h.m.sg.2)
  --> w2 : -(2 * eta * |wm i (j + 1)|) ≤ ((1 - sg (lam i (ss y))) * (sg (muz j (y.ofLp 2)) - muz j (y.ofLp 2)) + muz j (y.ofLp 2) * (1 - sg (lam i (ss y)) - (1 - lam i (ss y)))) * wm i (j + 1) ∧ ((1 - sg (lam i (ss y))) * (sg (muz j (y.ofLp 2)) - muz j (y.ofLp 2)) + muz j (y.ofLp 2) * (1 - sg (lam i (ss y)) - (1 - lam i (ss y)))) * wm i (j + 1) ≤ 2 * eta * |wm i (j + 1)|
  --> ⊢ (long)
  have w3 := abs_le.1 (wt (wm (i + 1) j) h.l.sg (fu h.m) (fl h.m.sg).2)
  --> w3 : -(2 * eta * |wm (i + 1) j|) ≤ (sg (lam i (ss y)) * (1 - sg (muz j (y.ofLp 2)) - (1 - muz j (y.ofLp 2))) + (1 - muz j (y.ofLp 2)) * (sg (lam i (ss y)) - lam i (ss y))) * wm (i + 1) j ∧ (sg (lam i (ss y)) * (1 - sg (muz j (y.ofLp 2)) - (1 - muz j (y.ofLp 2))) + (1 - muz j (y.ofLp 2)) * (sg (lam i (ss y)) - lam i (ss y))) * wm (i + 1) j ≤ 2 * eta * |wm (i + 1) j|
  --> ⊢ (long)
  have w4 := abs_le.1 (wt (wm (i + 1) (j + 1)) h.l.sg h.m h.m.sg.2)
  --> w4 : -(2 * eta * |wm (i + 1) (j + 1)|) ≤ (sg (lam i (ss y)) * (sg (muz j (y.ofLp 2)) - muz j (y.ofLp 2)) + muz j (y.ofLp 2) * (sg (lam i (ss y)) - lam i (ss y))) * wm (i + 1) (j + 1) ∧ (sg (lam i (ss y)) * (sg (muz j (y.ofLp 2)) - muz j (y.ofLp 2)) + muz j (y.ofLp 2) * (sg (lam i (ss y)) - lam i (ss y))) * wm (i + 1) (j + 1) ≤ 2 * eta * |wm (i + 1) (j + 1)|
  --> ⊢ (long)
  refine ⟨?_, ?_, ?_⟩
  --> ⊢ bl i j (wL i j) y ≤ lp (sg (lam i (ss y))) (lp (sg (muz j (y.ofLp 2))) (wm i j) (wm i (j + 1))) (lp (sg (muz j (y.ofLp 2))) (wm (i + 1) j) (wm (i + 1) (j + 1))) + kw * GG t
  · have a := mul_le_mul_of_nonneg_left (GG_tan (t := tc i j) (by simp only [tc, gs]; positivity) t3) k0
    --> a : kw * (GG (tc i j) + GD (tc i j) * (t - tc i j)) ≤ kw * GG t
    have b := mul_le_mul_of_nonneg_left t1.2 (mul_nonneg k0 (GD_nn (tc i j)))
    --> b : kw * GD (tc i j) * bl i j (fun a b => Numerics.t0 (i + a) (j + b) 0 - dz j ^ 2 / 4) y ≤ kw * GD (tc i j) * t
    simp only [bl, bil, lp, wL, dl, add_zero] at b ⊢
    --> b : kw * GD (tc i j) * ((1 - lam i (ss y)) * ((1 - muz j (y.ofLp 2)) * (Numerics.t0 i j 0 - dz j ^ 2 / 4) + muz j (y.ofLp 2) * (Numerics.t0 i (j + 1) 0 - dz j ^ 2 / 4)) + lam i (ss y) * ((1 - muz j (y.ofLp 2)) * (Numerics.t0 (i + 1) j 0 - dz j ^ 2 / 4) + muz j (y.ofLp 2) * (Numerics.t0 (i + 1) (j + 1) 0 - dz j ^ 2 / 4))) ≤ kw * GD (tc i j) * t
    --> ⊢ (long)
    linear_combination a + b + w1.1 + w2.1 + w3.1 + w4.1
  --> ⊢ lp (sg (lam i (ss y))) (lp (sg (muz j (y.ofLp 2))) (wm i j) (wm i (j + 1))) (lp (sg (muz j (y.ofLp 2))) (wm (i + 1) j) (wm (i + 1) (j + 1))) + kw * GG t ≤ bl i j (wU i j) y
  · have a := mul_le_mul_of_nonneg_left (h.le fun a _ b _ => GG_tan (u := Numerics.t0 (i + a) (j + b) 0) t3 (by simp only [Numerics.t0, gs]; positivity)) k0
    --> a : kw * bl i j (fun a b => GG t + GD t * (Numerics.t0 (i + a) (j + b) 0 - t)) y ≤ kw * bl i j (fun a b => GG (Numerics.t0 (i + a) (j + b) 0)) y
    have b := mul_le_mul_of_nonneg_left t1.1 (mul_nonneg k0 (GD_nn t))
    --> b : kw * GD t * t ≤ kw * GD t * bl i j (fun a b => Numerics.t0 (i + a) (j + b) 0) y
    simp only [bl, bil, lp, wU, dl, add_zero] at a b ⊢
    --> b : kw * GD t * t ≤ kw * GD t * ((1 - lam i (ss y)) * ((1 - muz j (y.ofLp 2)) * Numerics.t0 i j 0 + muz j (y.ofLp 2) * Numerics.t0 i (j + 1) 0) + lam i (ss y) * ((1 - muz j (y.ofLp 2)) * Numerics.t0 (i + 1) j 0 + muz j (y.ofLp 2) * Numerics.t0 (i + 1) (j + 1) 0))
    --> ⊢ (long)
    linear_combination a + b + w1.2 + w2.2 + w3.2 + w4.2
  have g0 := mul_nonneg k0 (GD_nn t)
  --> g0 : 0 ≤ kw * GD t  ⊢ (long)
  have g2 : kw * GD t ≤ gx i j := mul_le_mul_of_nonneg_left (GD_le t3 t2) k0
  have g3 {a b : ℝ} (h : a ≤ b) : kw * GD t * a ≤ gx i j * max b 0 :=
    (mul_le_mul_of_nonneg_left (le_max_of_le_left h) g0).trans (mul_le_mul_of_nonneg_right g2 (le_max_right _ _))
  have A (b) : (sd (lam i (ss y)) * ((wm (i + 1) (j + b) - wm i (j + b)) / (gs (i + 1) - gs i)) + kw * GD t) ^ 2 ≤ gA i j b := gb_ok _ (by linarith) g2
  have B (a) : (sd (muz j (y 2)) * ((wm (i + a) (j + 1) - wm (i + a) j) / (gz (j + 1) - gz j)) + 2 * (kw * GD t * y 2)) ^ 2 ≤ gB i j a :=
    gb_ok _ (by linarith [g3 (neg_le_neg h.c.2.1)]) (by linarith [g3 h.c.2.2.le])
  have a := mul_le_mul_of_nonneg_left (h.m.sgsq (A 0) (A 1)) (ss_nn y)
  --> a : ss y * lp (sg (muz j (y.ofLp 2))) (sd (lam i (ss y)) * ((wm (i + 1) (j + 0) - wm i (j + 0)) / (gs (i + 1) - gs i)) + kw * GD t) (sd (lam i (ss y)) * ((wm (i + 1) (j + 1) - wm i (j + 1)) / (gs (i + 1) - gs i)) + kw * GD t) ^ 2 ≤ ss y * (lp (muz j (y.ofLp 2)) (gA i j 0) (gA i j 1) + eta * |gA i j 1 - gA i j 0|)
  --> ⊢ (long)
  have b := h.l.sgsq (B 0) (B 1)
  --> b : lp (sg (lam i (ss y))) (sd (muz j (y.ofLp 2)) * ((wm (i + 0) (j + 1) - wm (i + 0) j) / (gz (j + 1) - gz j)) + 2 * (kw * GD t * y.ofLp 2)) (sd (muz j (y.ofLp 2)) * ((wm (i + 1) (j + 1) - wm (i + 1) j) / (gz (j + 1) - gz j)) + 2 * (kw * GD t * y.ofLp 2)) ^ 2 ≤ lp (lam i (ss y)) (gB i j 0) (gB i j 1) + eta * |gB i j 1 - gB i j 0|
  --> ⊢ (long)
  have e := congrArg (· * (lp (muz j (y 2)) (gA i j 0) (gA i j 1) + eta * |gA i j 1 - gA i j 0|)) (lam_lp i (ss y))
  --> e : lp (lam i (ss y)) (gs i) (gs (i + 1)) * (lp (muz j (y.ofLp 2)) (gA i j 0) (gA i j 1) + eta * |gA i j 1 - gA i j 0|) = ss y * (lp (muz j (y.ofLp 2)) (gA i j 0) (gA i j 1) + eta * |gA i j 1 - gA i j 0|)
  --> ⊢ (long)
  simp only [bl, bil, lp, wG, add_zero] at a b e ⊢
  --> e : ((1 - lam i (ss y)) * gs i + lam i (ss y) * gs (i + 1)) * ((1 - muz j (y.ofLp 2)) * gA i j 0 + muz j (y.ofLp 2) * gA i j 1 + eta * |gA i j 1 - gA i j 0|) = ss y * ((1 - muz j (y.ofLp 2)) * gA i j 0 + muz j (y.ofLp 2) * gA i j 1 + eta * |gA i j 1 - gA i j 0|)
  --> a : ss y * ((1 - sg (muz j (y.ofLp 2))) * (sd (lam i (ss y)) * ((wm (i + 1) j - wm i j) / (gs (i + 1) - gs i)) + kw * GD t) + sg (muz j (y.ofLp 2)) * …) ^ 2 ≤ ss y * ((1 - muz j (y.ofLp 2)) * gA i j 0 + muz j (y.ofLp 2) * gA i j 1 + eta * |gA i j 1 - gA i j 0|)
  --> b : ((1 - sg (lam i (ss y))) * (sd (muz j (y.ofLp 2)) * ((wm i (j + 1) - wm i j) / (gz (j + 1) - gz j)) + 2 * (kw * GD t * y.ofLp 2)) + sg (lam i (ss y)) * …) ^ 2 ≤ (1 - lam i (ss y)) * gB i j 0 + lam i (ss y) * gB i j 1 + eta * |gB i j 1 - gB i j 0|
  --> ⊢ (long)
  generalize gs (i + 1) - gs i = d1, gz (j + 1) - gz j = d2 at a b ⊢
  --> d1 d2 : ℝ
  --> a : ss y * ((1 - sg (muz j (y.ofLp 2))) * (sd (lam i (ss y)) * ((wm (i + 1) j - wm i j) / d1) + kw * GD t) + sg (muz j (y.ofLp 2)) * (sd (lam i (ss y)) * ((wm (i + 1) (j + 1) - wm i (j + 1)) / d1) + kw * GD t)) ^ 2 ≤ …
  --> b : ((1 - sg (lam i (ss y))) * (sd (muz j (y.ofLp 2)) * ((wm i (j + 1) - wm i j) / d2) + 2 * (kw * GD t * y.ofLp 2)) + sg (lam i (ss y)) * (sd (muz j (y.ofLp 2)) * ((wm (i + 1) (j + 1) - wm (i + 1) j) / d2) + 2 * (kw * GD t * y.ofLp 2))) ^ 2 ≤ …
  --> ⊢ (long)
  linear_combination 4 * a + b - 4 * e
end

section
open Numerics Real
variable {c N m l n : ℕ} {s γ : ℝ}
def LBd (g : Space → ℝ) : Prop := Measurable g ∧ ∃ h : Space → ℝ, Continuous h ∧ ∀ y, |g y| ≤ h y
section
variable {f g : Space → ℝ}
lemma LBd.cont (h : Continuous f) : LBd f := ⟨h.measurable, _, h.abs, fun _ => le_rfl⟩
lemma LBd.const (a : ℝ) : LBd fun _ => a := .cont continuous_const
lemma LBd.add : LBd f → LBd g → LBd fun y => f y + g y := fun ⟨a, _, b, c⟩ ⟨d, _, e, k⟩ => ⟨a.add d, _, b.add e, fun y => (abs_add_le _ _).trans (add_le_add (c y) (k y))⟩
lemma LBd.mul : LBd f → LBd g → LBd fun y => f y * g y := fun ⟨a, _, b, c⟩ ⟨d, _, e, k⟩ =>
  ⟨a.mul d, _, b.mul e, fun y => (abs_mul _ _).trans_le (mul_le_mul (c y) (k y) (abs_nonneg _) ((abs_nonneg _).trans (c y)))⟩
lemma LBd.sum (s : Finset ℕ) {f : ℕ → Space → ℝ} (h : ∀ i, LBd (f i)) : LBd fun x => ∑ i ∈ s, f i x := by
  induction s using Finset.induction_on with
  --> ⊢ LBd fun x => ∑ i ∈ ∅, f i x
  | empty => exact .const 0
  --> a : ℕ;  k : a ∉ s;  ih : LBd fun x => ∑ i ∈ s, f i x  ⊢ LBd fun x => ∑ i ∈ insert a s, f i x
  | insert a s k ih => simpa only [sum_insert k] using (h a).add ih
lemma LBd.cos (h : Measurable f) : LBd fun y => cos (f y) := ⟨h.cos, _, continuous_const, fun _ => abs_cos_le_one _⟩
lemma LBd.pw {a : ℕ → ℕ → Space → ℝ} (h : ∀ i j, Continuous (a i j)) (k : Continuous f) : LBd (pw a f) :=
  (LBd.cont k).add (.sum _ fun i => .sum _ fun j => ⟨((h i j).sub k).measurable.indicator (cell_meas i j), _, ((h i j).sub k).norm, fun y => norm_indicator_le_norm_self (fun y => a i j y - f y) y⟩)
lemma LBd.li : LBd f → LI f := fun ⟨a, _, b, c⟩ => LocallyIntegrable.mono b.locallyIntegrable a.aestronglyMeasurable (.of_forall fun y => (c y).trans (le_abs_self _))
end
lemma polar (a b : ℝ) : ∃ R δ : ℝ, a = R * cos δ ∧ b = R * sin δ := ⟨_, _, (Complex.norm_mul_cos_arg ⟨a, b⟩).symm, (Complex.norm_mul_sin_arg ⟨a, b⟩).symm⟩
lemma ar_eq (y : Space) : y 0 = √(ss y) * cos (ar y) ∧ y 1 = √(ss y) * sin (ar y) := by
  rw [show √(ss y) = ‖(⟨y 0, y 1⟩ : ℂ)‖ by rw [Complex.norm_eq_sqrt_sq_add_sq, ss]]
  --> ⊢ y.ofLp 0 = ‖{ re := y.ofLp 0, im := y.ofLp 1 }‖ * cos (ar y) ∧ y.ofLp 1 = ‖{ re := y.ofLp 0, im := y.ofLp 1 }‖ * sin (ar y)
  exact ⟨(Complex.norm_mul_cos_arg ⟨y 0, y 1⟩).symm, (Complex.norm_mul_sin_arg ⟨y 0, y 1⟩).symm⟩
def Ph (γ s : ℝ) : Prop := ∀ a, cos (a + 2 * γ) = s * cos a
lemma Ph0 : Ph 0 1 := by simp [Ph]
lemma Ph.neg (h : Ph γ s) : Ph (-γ) s := fun a => by rw [← cos_neg a, ← h, ← cos_neg]; /-> ⊢ cos (-(a + 2 * -γ)) = cos (-a + 2 * γ) -/ ring_nf
lemma Ph.ite (h : Ph γ s) (x y : ℕ) (a b : ℝ) (k : x = y → a = b + 2 * γ) : (if x = y then cos a else 0) = (if x = y then s else 0) * cos b := by
  split_ifs with e
  --> e : x = y  ⊢ cos a = s * cos b
  · rw [k e, h]
  --> e : ¬x = y  ⊢ 0 = 0 * cos b
  simp
lemma ker2 (h : Ph γ s) (hm : m < 4) (hn : n < 4) (δ φ : ℝ) : AH (fun θ => cos (m * θ + (γ - δ)) * cos (n * θ + (γ - n * φ))) (cc2 s m n * cos (m * φ - δ)) := by
  refine (AH2 (by omega) (by omega) _ _).congr (fun _ => rfl) ?_
  --> ⊢ cc2 s m n * cos (↑m * φ - δ) = ((if m = n then cos (γ - δ - (γ - ↑n * φ)) else 0) + if m + n = 0 then cos (γ - δ + (γ - ↑n * φ)) else 0) / 2
  rw [Ph0.ite m n _ (m * φ - δ) (by rintro rfl; ring), h.ite (m + n) 0 _ (m * φ - δ) (by simp only [Nat.add_eq_zero_iff]; rintro ⟨rfl, rfl⟩; push_cast; ring), cc2, show (1.0:ℝ) = 1 by norm_num]; /-> ⊢ ((if m = n then 1 else 0) + if m + n = 0 then s else 0) / 2 * cos (↑m * φ - δ) = ((if m = n then 1 else 0) * cos (↑m * φ - δ) + (if m + n = 0 then s else 0) * cos (↑m * φ - δ)) / 2 -/ ring
lemma ker3 (h : Ph γ s) (hm : m < 4) (hl : l < 4) (hn : n < 4) (δ φ : ℝ) :
    AH (fun θ => cos (m * θ + (0 - δ)) * cos (l * θ + (γ - l * φ)) * cos (n * θ + (γ - n * φ))) (cc3 s m l n * cos (m * φ - δ)) := by
  refine (AH3 hm hl hn _ _ _).congr (fun _ => rfl) ?_
  --> ⊢ cc3 s m l n * cos (↑m * φ - δ) = ((((if m + l + n = 0 then cos (0 - δ + (γ - ↑l * φ) + (γ - ↑n * φ)) else 0) + if m = l + n then cos (0 - δ - (γ - ↑l * φ) - (γ - ↑n * φ)) else 0) + if m + l = n then cos (0 - δ + (γ - ↑l * φ) - (γ - ↑n * φ)) else 0) + if m + n = l then cos (0 - δ - (γ - ↑l * φ) + (γ - ↑n * φ)) else 0) / 4
  rw [h.ite (m + l + n) 0 _ (m * φ - δ) (by simp only [Nat.add_eq_zero_iff]; rintro ⟨⟨rfl, rfl⟩, rfl⟩; push_cast; ring), h.neg.ite m (l + n) _ (m * φ - δ) (by rintro rfl; push_cast; /-> hm : l + n < 4  ⊢ 0 - δ - (γ - ↑l * φ) - (γ - ↑n * φ) = (↑l + ↑n) * φ - δ + 2 * -γ -/ ring),
    Ph0.ite (m + l) n _ (m * φ - δ) (by rintro rfl; push_cast; ring), Ph0.ite (m + n) l _ (m * φ - δ) (by rintro rfl; push_cast; ring), cc3, show (1.0:ℝ) = 1 by norm_num]; /-> ⊢ ((((if m + l + n = 0 then s else 0) + if m = l + n then s else 0) + if m + l = n then 1 else 0) + if m + n = l then 1 else 0) / 4 * cos (↑m * φ - δ) = ((if m + l + n = 0 then s else 0) * cos (↑m * φ - δ) + (if m = l + n then s else 0) * cos (↑m * φ - δ) + (if m + l = n then 1 else 0) * cos (↑m * φ - δ) + (if m + n = l then 1 else 0) * cos (↑m * φ - δ)) / 4 -/ ring
lemma ker4 (h : Ph γ s) (hm : m < 4) (hl : l < 4) (hn : n < 4) (δ φ : ℝ) :
    AH (fun θ => cos (m * θ + (γ - δ)) * cos (l * θ + (γ - l * φ)) * cos (n * θ + (0 - n * φ))) (cc3 s n l m * cos (m * φ - δ)) := by
  refine (AH3 hm hl hn _ _ _).congr (fun _ => rfl) ?_
  --> ⊢ cc3 s n l m * cos (↑m * φ - δ) = ((((if m + l + n = 0 then cos (γ - δ + (γ - ↑l * φ) + (0 - ↑n * φ)) else 0) + if m = l + n then cos (γ - δ - (γ - ↑l * φ) - (0 - ↑n * φ)) else 0) + if m + l = n then cos (γ - δ + (γ - ↑l * φ) - (0 - ↑n * φ)) else 0) + if m + n = l then cos (γ - δ - (γ - ↑l * φ) + (0 - ↑n * φ)) else 0) / 4
  rw [h.ite (m + l + n) 0 _ (m * φ - δ) (by simp only [Nat.add_eq_zero_iff]; rintro ⟨⟨rfl, rfl⟩, rfl⟩; push_cast; ring), Ph0.ite m (l + n) _ (m * φ - δ) (by rintro rfl; push_cast; /-> hm : l + n < 4  ⊢ γ - δ - (γ - ↑l * φ) - (0 - ↑n * φ) = (↑l + ↑n) * φ - δ + 2 * 0 -/ ring),
    h.ite (m + l) n _ (m * φ - δ) (by rintro rfl; push_cast; ring), Ph0.ite (m + n) l _ (m * φ - δ) (by rintro rfl; push_cast; ring), cc3, show (1.0:ℝ) = 1 by norm_num]
  --> ⊢ ((((if n + l + m = 0 then s else 0) + if n = l + m then s else 0) + if n + l = m then 1 else 0) + if n + m = l then 1 else 0) / 4 * cos (↑m * φ - δ) = ((if m + l + n = 0 then s else 0) * cos (↑m * φ - δ) + (if m = l + n then 1 else 0) * cos (↑m * φ - δ) + (if m + l = n then s else 0) * cos (↑m * φ - δ) + (if m + n = l then 1 else 0) * cos (↑m * φ - δ)) / 4
  simp only [show n + l + m = 0 ↔ m + l + n = 0 by omega, show n = l + m ↔ m + l = n by omega, show n + l = m ↔ m = l + n by omega, show n + m = l ↔ m + n = l by omega]; /-> ⊢ ((((if m + l + n = 0 then s else 0) + if m + l = n then s else 0) + if m = l + n then 1 else 0) + if m + n = l then 1 else 0) / 4 * cos (↑m * φ - δ) = … -/ ring
def ga (c x : ℕ) : ℝ := if xs c x = 0 then 0 else π / 2
lemma ga_ph (c x) : Ph (ga c x) (xg c x) := fun a => by unfold ga xg; /-> ⊢ cos (a + 2 * if xs c x = 0 then 0 else π / 2) = (if xs c x = 0 then 1.0 else -1) * cos a -/ split_ifs <;> norm_num [mul_div_cancel₀]
def FP (c l k : ℕ) := pw (ni fun i j => FF c i j l k) fun y => (far c y).F l k
def OI (c : ℕ) (z : ℕ → ℝ) (γ θ : ℝ) (y : Space) := ∑ p ∈ range nP, z p * GP c p y * cos (hm c p * θ + (γ - hm c p * ar y))
def FV (c x l : ℕ) (y : Space) := ∑ k ∈ range (rk c l), xV c x l k * FP c l k y
def FX (c x : ℕ) (θ : ℝ) (y : Space) := ∑ l ∈ range 4, FV c x l y * cos (l * θ + (ga c x - l * ar y))
lemma OI_bd (c z γ θ) : LBd (OI c z γ θ) := .sum _ fun p => ((LBd.const _).mul (.pw (fun _ _ => continuous_const) continuous_const)).mul (.cos (by fun_prop))
lemma FX_bd (c x θ) : LBd (FX c x θ) := .sum _ fun l => (LBd.sum _ fun k => (LBd.const _).mul (.pw (fun _ _ => bl_cont _) (by simp only [far, ss]; split_ifs <;> fun_prop))).mul (.cos (by fun_prop))
lemma IsPt.FP {y A} (h : IsPt c y A) (l k) : A.F l k = FP c l k y := by
  rcases h with ⟨i, j, h, rfl⟩ | ⟨h, rfl⟩ <;> rw [BL.FP, h.pw]; /-> i j : ℕ;  h : In i j y  ⊢ (cel c i j y).F l k = ni (fun i j => FF c i j l k) i j y -/ rfl
lemma OI_norm (P : Ph γ s) {f : Space → ℝ} (cf : Continuous f) (g : ℕ → ℕ → ℕ → ℕ → ℝ) (h : ∀ i j y, In i j y → f y ^ 2 ≤ bl i j (g i j) y)
    (e : ∀ i j, wa c i j = (g i j 0 0 + g i j 0 1 + g i j 1 0 + g i j 1 1) / 4) (z θ) : L2 (fun y => OI c z γ θ y * f y) ∧
    ip (fun y => OI c z γ θ y * f y) (fun y => OI c z γ θ y * f y) ≤ ∑ p ∈ range nP, ∑ q ∈ range nP, z p * z q * cc2 s (hm c p) (hm c q) * Gram c p q := by
  let o (i j : ℕ) (t : ℝ) := ∑ p ∈ range nP, z p * ov c p i j * cos (hm c p * θ + (γ - hm c p * t))
  have a := (hasI_lift (fun i j y t => f y ^ 2 * o i j t ^ 2) fun _ _ => by fun_prop).congr (g := fun y => (OI c z γ θ y * f y) ^ 2) (fun y => by
    --> y : Space  ⊢ (OI c z γ θ y * f y) ^ 2 = pw (fun i j y => f y ^ 2 * o i j (ar y) ^ 2) (fun x => 0) y
    rcases where_ y with ⟨i, j, k⟩ | k <;> simp only [OI, GP, k.pw, o]; ring; simp) rfl
  --> a : HasI (fun y => (OI c z γ θ y * f y) ^ 2) (GI fun i j r z => IT.E fun t => f (cy r z t) ^ 2 * o i j t ^ 2)
  have L : L2 fun y => OI c z γ θ y * f y := .of ((OI_bd _ _ _ _).1.mul cf.measurable) a
  refine ⟨L, (L.sq.le (hasI_lift (fun i j y t => bl i j (g i j) y * o i j t ^ 2) fun _ _ => by fun_prop) fun y => ?_).trans_eq ?_⟩
  --> y : Space
  --> ⊢ (OI c z γ θ y * f y) ^ 2 ≤ pw (fun i j y => bl i j (g i j) y * o i j (ar y) ^ 2) (fun x => 0) y
  · rcases where_ y with ⟨i, j, k⟩ | k <;> simp only [OI, GP, k.pw]
    --> i j : ℕ;  k : In i j y
    --> ⊢ ((∑ x ∈ range nP, z x * ov c x i j * cos (↑(hm c x) * θ + (γ - ↑(hm c x) * ar y))) * f y) ^ 2 ≤ bl i j (g i j) y * o i j (ar y) ^ 2
    · linarith [mul_le_mul_of_nonneg_right (h i j y k) (sq_nonneg (o i j (ar y)))]
    --> k : Far y  ⊢ ((∑ x ∈ range nP, z x * 0 * cos (↑(hm c x) * θ + (γ - ↑(hm c x) * ar y))) * f y) ^ 2 ≤ 0
    simp
  --> ⊢ (GI fun i j r z => IT.E fun t => bl i j (g i j) (cy r z t) * o i j t ^ 2) = …
  have b (i j) : AH (fun t => o i j t ^ 2) _ := (AH.sum (range nP) fun p _ => AH.sum (range nP) fun q _ => (ker2 P.neg (hm_lt c p) (hm_lt c q) (hm c p * θ) θ).mul (z p * z q * ov c p i j * ov c q i j)).congr (fun t => by
    --> i j : ℕ;  t : ℝ
    --> ⊢ o i j t ^ 2 = ∑ i_1 ∈ range nP, ∑ i_2 ∈ range nP, z i_1 * z i_2 * ov c i_1 i j * ov c i_2 i j * (cos (↑(hm c i_1) * t + (-γ - ↑(hm c i_1) * θ)) * cos (↑(hm c i_2) * t + (-γ - ↑(hm c i_2) * θ)))
    have this (m : ℝ) : cos (m * θ + (γ - m * t)) = cos (m * t + (-γ - m * θ)) := by rw [← cos_neg]; /-> ⊢ cos (-(m * θ + (γ - m * t))) = cos (m * t + (-γ - m * θ)) -/ ring_nf
    rw [sq, sum_mul_sum]; exact sum_congr rfl fun _ _ => sum_congr rfl fun _ _ => by rw [this, this]; ring) rfl
  --> b : ∀ (i j : ℕ), AH (fun t => o i j t ^ 2) (∑ i_1 ∈ range nP, ∑ i_2 ∈ range nP, z i_1 * z i_2 * ov c i_1 i j * ov c i_2 i j * (cc2 s (hm c i_1) (hm c i_2) * cos (↑(hm c i_1) * θ - ↑(hm c i_1) * θ)))
  simp only [GI, bl, cy_ss, cy_z, ← IR_c, ← IZ_c, Iv.E_mul]
  --> ⊢ (∑ x ∈ range nI, ∑ x_1 ∈ range nJ, vol x x_1 * E2 (IR x) (IZ x_1) fun r z => bil ((IR x).c r) ((IZ x_1).c z) (g x x_1) * IT.E fun x_2 => o x x_1 x_2 ^ 2) = …
  simp only [mul_comm (bil _ _ _), ((HE.bil _ _ _).mul _).2, ← e, (b _ _).1.2, sub_self, cos_zero]
  --> ⊢ ∑ x ∈ range nI, ∑ x_1 ∈ range nJ, vol x x_1 * ((∑ x_2 ∈ range nP, ∑ x_3 ∈ range nP, z x_2 * z x_3 * ov c x_2 x x_1 * ov c x_3 x x_1 * (cc2 s (hm c x_2) (hm c x_3) * 1)) * wa c x x_1) = …
  have d (p q) : z p * z q * cc2 s (hm c p) (hm c q) * Gram c p q = z p * z q * cc2 s (hm c p) (hm c q) * S2 fun i j => vw c i j * ov c p i j * ov c q i j := by
    rw [Gram]; split_ifs with k
    --> k : hm c p = hm c q
    --> ⊢ z p * z q * cc2 s (hm c p) (hm c q) * ∑ i ∈ range nI, ∑ j ∈ range nJ, vw c i j * ov c p i j * ov c q i j = …
    · rfl
    --> k : ¬hm c p = hm c q  ⊢ z p * z q * cc2 s (hm c p) (hm c q) * 0 = …
    rw [cc2, if_neg k, if_neg (by omega)]; /-> ⊢ z p * z q * ((0 + 0) / 2) * 0 = z p * z q * ((0 + 0) / 2) * S2 fun i j => vw c i j * ov c p i j * ov c q i j -/ simp
  simp only [d, S2_lin]; simp only [S2]
  --> ⊢ … = ∑ x ∈ range nP, ∑ x_1 ∈ range nI, ∑ x_2 ∈ range nJ, ∑ p ∈ range nP, z x * z p * cc2 s (hm c x) (hm c p) * (vw c x_1 x_2 * ov c x x_1 x_2 * ov c p x_1 x_2)
  rw [sum_comm (s := range nP)]; refine sum_congr rfl fun i _ => ?_
  --> i : ℕ;  x✝ : i ∈ range nI
  --> ⊢ ∑ x ∈ range nJ, vol i x * ((∑ x_1 ∈ range nP, ∑ x_2 ∈ range nP, z x_1 * z x_2 * ov c x_1 i x * ov c x_2 i x * (cc2 s (hm c x_1) (hm c x_2) * 1)) * wa c i x) = ∑ x ∈ range nP, ∑ x_1 ∈ range nJ, ∑ p ∈ range nP, z x * z p * cc2 s (hm c x) (hm c p) * (vw c i x_1 * ov c x i x_1 * ov c p i x_1)
  rw [sum_comm (s := range nP)]; simp only [mul_sum, sum_mul, vw]
  --> ⊢ ∑ x ∈ range nJ, ∑ x_1 ∈ range nP, ∑ i_1 ∈ range nP, vol i x * (z x_1 * z i_1 * ov c x_1 i x * ov c i_1 i x * (cc2 s (hm c x_1) (hm c i_1) * 1) * wa c i x) = ∑ y ∈ range nJ, ∑ x ∈ range nP, ∑ p ∈ range nP, z x * z p * cc2 s (hm c x) (hm c p) * (vol i y * wa c i y * ov c x i y * ov c p i y)
  exact sum_congr rfl fun _ _ => sum_congr rfl fun _ _ => sum_congr rfl fun _ _ => by ring
lemma YP_eq (F : Facts) (hc : c < 2) {p} (hp : p < nP) (y) : ck c * dm (hm c p) * YP c p y = ∑ q ∈ range nP, GP c q y * (XN c p q + ∑ l ∈ range 4, ∑ k ∈ range (rk c l), XA c p l k q * FP c l k y) := by
  rcases where_ y with ⟨i, j, o⟩ | o <;> simp only [YP, GP, FP, o.pw]
  swap; /-> o : Far y  ⊢ ck c * dm (hm c p) * 0 = ∑ x ∈ range nP, 0 * (XN c p x + ∑ x_1 ∈ range 4, ∑ x_2 ∈ range (rk c x_1), XA c p x_1 x_2 x * (far c y).F x_1 x_2) -/ · simp
  --> i j : ℕ;  o : In i j y
  --> ⊢ ck c * dm (hm c p) * bl i j (yy c i j p) y = ∑ x ∈ range nP, ov c x i j * (XN c p x + ∑ x_1 ∈ range 4, ∑ x_2 ∈ range (rk c x_1), XA c p x_1 x_2 x * ni (fun i j => FF c i j x_1 x_2) i j y)
  have A := (F.2.2.2.2.2.2.2.2.2.1.2 c hc).2.2.2 p hp
  --> A : ∀ l < 4, ∀ k < rk c l, ∀ q < nP, ↑(An (ax c p l k + q)) = XA c p l k q * 16384 + 2199023255552 ∧ qlo c (hm c p) l + qln c (hm c p) l ≤ nP ∧ (qlo c (hm c p) l ≤ q ∧ q < qlo c (hm c p) l + qln c (hm c p) l ∨ XA c p l k q = 0)
  have D (l) (hl : l < 4) (k) (hk : k < rk c l) : (Dql c i j p l k : ℝ) = OZ c i j (hm c p) l + ∑ q ∈ range nP, XA c p l k q * 16384 * On (ox c i j + q) := by
    have e : Dql c i j p l k = Dqq c i j p l k := by interval_cases l <;> simp [Dql, Dq0, Dq1, Dq2, Dq3]
    have r := (A l hl k hk p hp).2.1
    --> r : qlo c (hm c p) l + qln c (hm c p) l ≤ nP
    rw [e, Dqq, dotn, OZ, ← sum_subset (s₁ := Ico (qlo c (hm c p) l) (qlo c (hm c p) l + qln c (hm c p) l)) (s₂ := range nP) (fun q h => by simp only [mem_Ico, mem_range] at h ⊢; omega) (fun q h n => by
      --> q : ℕ;  h : q ∈ range nP;  n : q ∉ Ico (qlo c (hm c p) l) (qlo c (hm c p) l + qln c (hm c p) l)
      --> ⊢ XA c p l k q * 16384 * ↑(On (ox c i j + q)) = 0
      rw [(A l hl k hk q (mem_range.1 h)).2.2.resolve_left (by rwa [mem_Ico] at n)]; simp), sum_Ico_eq_sum_range, Nat.add_sub_cancel_left]
    --> ⊢ ↑(∑ q ∈ range (qln c (hm c p) l), An (ax c p l k + qlo c (hm c p) l + q) * On (ox c i j + qlo c (hm c p) l + q)) = 2199023255552 * ∑ q ∈ range (qln c (hm c p) l), ↑(On (ox c i j + qlo c (hm c p) l + q)) + ∑ k_1 ∈ range (qln c (hm c p) l), XA c p l k (qlo c (hm c p) l + k_1) * 16384 * ↑(On (ox c i j + (qlo c (hm c p) l + k_1)))
    push_cast; simp only [mul_sum, ← sum_add_distrib, add_assoc]
    --> ⊢ ∑ x ∈ range (qln c (hm c p) l), ↑(An (ax c p l k + (qlo c (hm c p) l + x))) * ↑(On (ox c i j + (qlo c (hm c p) l + x))) = ∑ x ∈ range (qln c (hm c p) l), (2199023255552 * ↑(On (ox c i j + (qlo c (hm c p) l + x))) + XA c p l k (qlo c (hm c p) l + x) * 16384 * ↑(On (ox c i j + (qlo c (hm c p) l + x))))
    exact sum_congr rfl fun q hq => by rw [(A l hl k hk (qlo c (hm c p) l + q) (by rw [mem_range] at hq; omega)).1]; /-> q : ℕ;  hq : q ∈ range (qln c (hm c p) l)  ⊢ (XA c p l k (qlo c (hm c p) l + q) * 16384 + 2199023255552) * ↑(On (ox c i j + (qlo c (hm c p) l + q))) = 2199023255552 * ↑(On (ox c i j + (qlo c (hm c p) l + q))) + XA c p l k (qlo c (hm c p) l + q) * 16384 * ↑(On (ox c i j + (qlo c (hm c p) l + q))) -/ ring
  have B (a b) : ck c * dm (hm c p) * yy c i j p a b = ∑ q ∈ range nP, ov c q i j * (XN c p q + ∑ l ∈ range 4, ∑ k ∈ range (rk c l), XA c p l k q * FF c (i + a) (j + b) l k) := by
    rw [yy, mul_div_cancel₀ _ (mul_pos (F.2.2.2.2.2.1 c hc).2.1 (dm_pos _)).ne', add_comm]
    --> ⊢ NG c i j p + ow c i j / 16384 * (∑ l ∈ range 4, (∑ k ∈ range (rk c l), FT c (i + a) (j + b) l k * ↑(Dql c i j p l k) - OZ c i j (hm c p) l * FSm c (i + a) (j + b) l) - FZs c (i + a) (j + b) p) = …
    simp only [mul_add, sum_add_distrib]; congr 1
    --> ⊢ NG c i j p = ∑ x ∈ range nP, ov c x i j * XN c p x
    · exact sum_congr rfl fun _ _ => mul_comm _ _
    --> ⊢ … = ∑ x ∈ range nP, ov c x i j * ∑ l ∈ range 4, ∑ k ∈ range (rk c l), XA c p l k x * FF c (i + a) (j + b) l k
    simp only [FZs, FSm, mul_sum, ← sum_sub_distrib]
    --> ⊢ ∑ x ∈ range 4, ∑ i_1 ∈ range (rk c x), ow c i j / 16384 * (FT c (i + a) (j + b) x i_1 * ↑(Dql c i j p x i_1) - OZ c i j (hm c p) x * FT c (i + a) (j + b) x i_1 - FT c (i + a) (j + b) x i_1 * AZ c p x i_1) = ∑ x ∈ range nP, ∑ x_1 ∈ range 4, ∑ i_1 ∈ range (rk c x_1), ov c x i j * (XA c p x_1 i_1 x * FF c (i + a) (j + b) x_1 i_1)
    rw [sum_comm (s := range nP)]; refine sum_congr rfl fun l hl => ?_
    --> l : ℕ;  hl : l ∈ range 4
    --> ⊢ ∑ i_1 ∈ range (rk c l), ow c i j / 16384 * (FT c (i + a) (j + b) l i_1 * ↑(Dql c i j p l i_1) - OZ c i j (hm c p) l * FT c (i + a) (j + b) l i_1 - FT c (i + a) (j + b) l i_1 * AZ c p l i_1) = ∑ x ∈ range nP, ∑ i_1 ∈ range (rk c l), ov c x i j * (XA c p l i_1 x * FF c (i + a) (j + b) l i_1)
    rw [sum_comm]; refine sum_congr rfl fun k hk => ?_
    --> k : ℕ;  hk : k ∈ range (rk c l)
    --> ⊢ ow c i j / 16384 * (FT c (i + a) (j + b) l k * ↑(Dql c i j p l k) - OZ c i j (hm c p) l * FT c (i + a) (j + b) l k - FT c (i + a) (j + b) l k * AZ c p l k) = ∑ x ∈ range nP, ov c x i j * (XA c p l k x * FF c (i + a) (j + b) l k)
    rw [FT, if_pos (mem_range.1 hk), D l (mem_range.1 hl) k (mem_range.1 hk), AZ, show ∀ f o s t : ℝ, f * (o + s) - o * f - f * t = f * (s - t) from fun _ _ _ _ => by ring]
    --> ⊢ ow c i j / 16384 * (FF c (i + a) (j + b) l k * (∑ q ∈ range nP, XA c p l k q * 16384 * ↑(On (ox c i j + q)) - 268435456 * ∑ q ∈ range nP, XA c p l k q)) = …
    simp only [mul_sum, ← sum_sub_distrib]
    --> ⊢ ∑ i_1 ∈ range nP, ow c i j / 16384 * (FF c (i + a) (j + b) l k * (XA c p l k i_1 * 16384 * ↑(On (ox c i j + i_1)) - 268435456 * XA c p l k i_1)) = …
    exact sum_congr rfl fun q hq => by rw [ov]; /-> q : ℕ;  hq : q ∈ range nP  ⊢ ow c i j / 16384 * (FF c (i + a) (j + b) l k * (XA c p l k q * 16384 * ↑(On (ox c i j + q)) - 268435456 * XA c p l k q)) = ow c i j * (↑(On (ox c i j + q)) - 16384) * (XA c p l k q * FF c (i + a) (j + b) l k) -/ ring
  have d := bl_aff (i := i) (j := j) (y := y) 0 (ck c * dm (hm c p)) (yy c i j p)
  --> d : bl i j (fun a b => 0 + ck c * dm (hm c p) * yy c i j p a b) y = 0 + ck c * dm (hm c p) * bl i j (yy c i j p) y
  simp only [zero_add, B] at d
  --> d : bl i j (fun a b => ∑ q ∈ range nP, ov c q i j * (XN c p q + ∑ l ∈ range 4, ∑ k ∈ range (rk c l), XA c p l k q * FF c (i + a) (j + b) l k)) y = …
  rw [← d]; simp only [ni, bl, bil]
  have this (t : ℝ) (u v : ℕ → ℕ → ℝ) : lp t (∑ q ∈ range nP, ov c q i j * (XN c p q + ∑ l ∈ range 4, ∑ k ∈ range (rk c l), XA c p l k q * u l k)) (∑ q ∈ range nP, ov c q i j * (XN c p q + ∑ l ∈ range 4, ∑ k ∈ range (rk c l), XA c p l k q * v l k)) =
      ∑ q ∈ range nP, ov c q i j * (XN c p q + ∑ l ∈ range 4, ∑ k ∈ range (rk c l), XA c p l k q * lp t (u l k) (v l k)) := by
    have a (s : Finset ℕ) (f g : ℕ → ℝ) : lp t (∑ i ∈ s, f i) (∑ i ∈ s, g i) = ∑ i ∈ s, lp t (f i) (g i) := by simp only [lp, mul_sum, sum_mul, ← sum_sub_distrib, ← sum_add_distrib]
    have b (a x y : ℝ) : lp t (a * x) (a * y) = a * lp t x y ∧ lp t (a + x) (a + y) = a + lp t x y := by unfold lp; /-> ⊢ (1 - t) * (a * x) + t * (a * y) = a * ((1 - t) * x + t * y) ∧ (1 - t) * (a + x) + t * (a + y) = a + ((1 - t) * x + t * y) -/ constructor <;> ring
    simp only [a, b]
  simp only [this]
lemma kernel (F : Facts) (hc : c < 2) {χ} (t : TF χ) : ck c * ∑ p ∈ range nP, ∑ β ∈ range 2, dm (hm c p) * (MO (GP c p) χ (hm c p) β * MO (YP c p) χ (hm c p) β) =
    ∑ x ∈ range nX, av fun θ => ip (OI c (xI c x) 0 θ) χ * ip (fun y => FX c x θ y * OI c (xA c x) (ga c x) θ y) χ - ip (OI c (xA c x) (ga c x) θ) χ * ip (fun y => FX c x θ y * OI c (xI c x) 0 θ y) χ +
      ((xl c x ^ 2 - nr c x) * ip (OI c (xI c x) 0 θ) χ * ip (OI c (xI c x) 0 θ) χ - nr c x * ip (OI c (xA c x) (ga c x) θ) χ * ip (OI c (xA c x) (ga c x) θ) χ) := by
  have I {g} (h : LBd g) : HasI (fun y => g y * χ y) (ip g χ) := ⟨h.li.int t, rfl⟩
  have G (p β) : HasI (fun y => GP c p y * (tb (hm c p) β (ar y) * χ y)) (MO (GP c p) χ (hm c p) β) := ⟨(MO_eq (fun _ _ => continuous_const) t.c _ _).1, rfl⟩
  have Y (p β) : HasI (fun y => YP c p y * (tb (hm c p) β (ar y) * χ y)) (MO (YP c p) χ (hm c p) β) := ⟨(MO_eq (fun _ _ => bl_cont _) t.c _ _).1, rfl⟩
  choose R δ r0 r1 using fun p => polar (MO (GP c p) χ (hm c p) 0) (MO (GP c p) χ (hm c p) 1)
  --> R δ : ℕ → ℝ;  r0 : ∀ (p : ℕ), MO (GP c p) χ (hm c p) 0 = R p * cos (δ p)
  --> r1 : ∀ (p : ℕ), MO (GP c p) χ (hm c p) 1 = R p * sin (δ p)
  have O (z γ θ) : ip (OI c z γ θ) χ = ∑ p ∈ range nP, z p * R p * cos (hm c p * θ + (γ - δ p)) :=
    ((HasI.sum (range nP) fun p _ => ((G p 0).cmul (z p * cos (hm c p * θ + γ))).add ((G p 1).cmul (z p * sin (hm c p * θ + γ)))).congr
      (fun y => by rw [OI, sum_mul]; /-> z : ℕ → ℝ;  γ θ : ℝ;  y : Space  ⊢ ∑ i ∈ range nP, z i * GP c i y * cos (↑(hm c i) * θ + (γ - ↑(hm c i) * ar y)) * χ y = ∑ i ∈ range nP, (z i * cos (↑(hm c i) * θ + γ) * (GP c i y * (tb (hm c i) 0 (ar y) * χ y)) + z i * sin (↑(hm c i) * θ + γ) * (GP c i y * (tb (hm c i) 1 (ar y) * χ y))) -/ exact sum_congr rfl fun p _ => by rw [← add_sub_assoc, cos_sub, tb0, tb1]; /-> p : ℕ;  x✝ : p ∈ range nP  ⊢ z p * GP c p y * (cos (↑(hm c p) * θ + γ) * cos (↑(hm c p) * ar y) + sin (↑(hm c p) * θ + γ) * sin (↑(hm c p) * ar y)) * χ y = z p * cos (↑(hm c p) * θ + γ) * (GP c p y * (cos (↑(hm c p) * ar y) * χ y)) + z p * sin (↑(hm c p) * θ + γ) * (GP c p y * (sin (↑(hm c p) * ar y) * χ y)) -/ ring)
      (sum_congr rfl fun p _ => by rw [← add_sub_assoc, cos_sub, r0, r1]; ring)).2
  refine ((HasI.sum _ fun p _ => HasI.sum _ fun β _ => ((Y p β).cmul _).cmul _).cmul _).eq (HasI.sum _ fun x _ => (HasI.sum _ fun k _ =>
    (((I ((FX_bd _ _ _).mul (OI_bd _ _ _ _))).cmul _).sub ((I ((FX_bd _ _ _).mul (OI_bd _ _ _ _))).cmul _)).add (((I (OI_bd _ _ _ _)).cmul _).sub ((I (OI_bd _ _ _ _)).cmul _))).cmul _) fun y => ?_
  --> y : Space  ⊢ (long)
  have A (x) := AH.sum (range nP) fun p _ => AH.sum (range nP) fun q _ => ((((ker2 Ph0 (hm_lt c p) (hm_lt c q) (δ p) (ar y)).mul ((xl c x ^ 2 - nr c x) * xI c x p * xI c x q)).add
    ((ker2 (ga_ph c x) (hm_lt c p) (hm_lt c q) (δ p) (ar y)).mul (-nr c x * xA c x p * xA c x q))).add (AH.sum (range 4) fun l hl =>
    ((ker3 (ga_ph c x) (hm_lt c p) (mem_range.1 hl) (hm_lt c q) (δ p) (ar y)).mul (FV c x l y * xI c x p * xA c x q)).add
    ((ker4 (ga_ph c x) (hm_lt c p) (mem_range.1 hl) (hm_lt c q) (δ p) (ar y)).mul (-FV c x l y * xA c x p * xI c x q)))).mul (R p * GP c q y * χ y)
  refine Eq.trans ?_ (sum_congr rfl fun x _ => (A x).2.symm.trans (congrArg _ (sum_congr rfl fun k _ => ?_)))
  · rw [sum_comm (s := range nX), mul_sum]; refine sum_congr rfl fun p hp => ?_
    --> p : ℕ;  hp : p ∈ range nP  ⊢ (long)
    trans ck c * dm (hm c p) * YP c p y * (R p * χ y * cos (hm c p * ar y - δ p))
    --> ⊢ ck c * ∑ i ∈ range 2, dm (hm c p) * (MO (GP c p) χ (hm c p) i * (YP c p y * (tb (hm c p) i (ar y) * χ y))) = ck c * dm (hm c p) * YP c p y * (R p * χ y * cos (↑(hm c p) * ar y - δ p))
    · simp only [sum_range_succ, sum_range_zero, r0, r1, tb0, tb1, cos_sub]; /-> ⊢ ck c * (0 + dm (hm c p) * (R p * cos (δ p) * (YP c p y * (cos (↑(hm c p) * ar y) * χ y))) + dm (hm c p) * (R p * sin (δ p) * (YP c p y * (sin (↑(hm c p) * ar y) * χ y)))) = ck c * dm (hm c p) * YP c p y * (R p * χ y * (cos (↑(hm c p) * ar y) * cos (δ p) + sin (↑(hm c p) * ar y) * sin (δ p))) -/ ring
    rw [YP_eq F hc (mem_range.1 hp), sum_comm (s := range nX), sum_mul]; refine sum_congr rfl fun q _ => ?_
    --> q : ℕ;  x✝ : q ∈ range nP  ⊢ (long)
    have this (l : ℕ) : ∑ k ∈ range (rk c l), XA c p l k q * FP c l k y = ∑ x ∈ range nX, FV c x l y * (xI c x p * xA c x q * ct3 c (hm c p) l (hm c q) x - xA c x p * xI c x q * ct3 c (hm c q) l (hm c p) x) := by
      simp only [FV, sum_mul]; rw [sum_comm]; refine sum_congr rfl fun k hk => ?_
      --> k : ℕ;  hk : k ∈ range (rk c l)
      --> ⊢ XA c p l k q * FP c l k y = ∑ x ∈ range nX, xV c x l k * FP c l k y * …
      rw [XA, if_pos (mem_range.1 hk), sum_mul]; /-> ⊢ ∑ i ∈ range nX, xV c i l k * (xI c i p * xA c i q * ct3 c (hm c p) l (hm c q) i - xA c i p * xI c i q * ct3 c (hm c q) l (hm c p) i) * FP c l k y = … -/ exact sum_congr rfl fun _ _ => by ring
    simp only [this, XN, sum_range_succ _ 3, sum_range_succ _ 2, sum_range_succ _ 1, sum_range_one, ← sum_add_distrib, mul_sum, sum_mul, ct3]
    exact sum_congr rfl fun _ _ => by ring
  --> x : ℕ;  x✝¹ : x ∈ range nX;  k : ℕ;  x✝ : k ∈ range 16  ⊢ (long)
  generalize (k : ℝ) * (π / 8) = θ
  --> θ : ℝ  ⊢ (long)
  simp only [O, mul_sum _ _ (xl c x ^ 2 - nr c x), mul_sum _ _ (nr c x), sum_mul, ← sum_sub_distrib, ← sum_add_distrib]
  refine sum_congr rfl fun p _ => ?_
  --> p : ℕ;  x✝ : p ∈ range nP  ⊢ (long)
  simp only [OI, mul_sum, sum_mul, ← sum_sub_distrib, ← sum_add_distrib]
  refine sum_congr rfl fun q _ => ?_
  --> q : ℕ;  x✝ : q ∈ range nP  ⊢ (long)
  simp only [FX, sum_range_succ, sum_range_zero]; ring
def bx (c x : ℕ) := (∑ k ∈ range (rk c 0), xV c x 0 k * bb c k) * cos (ga c x)
def MM (c : ℕ) (x : Cf N) := ∑ n ∈ range nX, av fun θ => (∑ j, FX c n θ (x j) - bx c n) ^ 2 / 2 + xl c n ^ 2 * (2 * nrI c n)
theorem exch (F : Facts) (hc : c < 2) {f : Space → ℝ} (cf : Continuous f) (g : ℕ → ℕ → ℕ → ℕ → ℝ) (h : ∀ i j y, In i j y → f y ^ 2 ≤ bl i j (g i j) y)
    (e : ∀ i j, wa c i j = (g i j 0 0 + g i j 0 1 + g i j 1 0 + g i j 1 1) / 4) : ∃ q, Dom (N := N + 1) q (MM c) ∧ ∀ φ χ : Space → ℝ, TF χ → (∀ y, f y * φ y = χ y) →
    ck c * ∑ p ∈ range nP, ∑ β ∈ range 2, dm (hm c p) * (MO (GP c p) χ (hm c p) β * MO (YP c p) χ (hm c p) β) ≤ q φ := by
  have a (x θ) := OI_norm Ph0 cf g h e (xI c x) θ
  --> a : ∀ (x : ℕ) (θ : ℝ), (L2 fun y => OI c (xI c x) 0 θ y * f y) ∧ (ip (fun y => OI c (xI c x) 0 θ y * f y) fun y => OI c (xI c x) 0 θ y * f y) ≤ ∑ p ∈ range nP, ∑ q ∈ range nP, xI c x p * xI c x q * cc2 1 (hm c p) (hm c q) * Gram c p q
  have b (x θ) := OI_norm (ga_ph c x) cf g h e (xA c x) θ
  --> b : ∀ (x : ℕ) (θ : ℝ), (L2 fun y => OI c (xA c x) (ga c x) θ y * f y) ∧ (ip (fun y => OI c (xA c x) (ga c x) θ y * f y) fun y => OI c (xA c x) (ga c x) θ y * f y) ≤ ∑ p ∈ range nP, ∑ q ∈ range nP, xA c x p * xA c x q * cc2 (xg c x) (hm c p) (hm c q) * Gram c p q
  refine ⟨_, Dom.sum (range nX) fun x => (Dom.sum (range 16) fun k : ℕ => (dom_ex (a x (k * (π / 8))).1 (b x (k * (π / 8))).1 (FX_bd c x (k * (π / 8))).1
    (by simpa only [sq] using ((FX_bd _ _ _).mul (FX_bd _ _ _)).li) (bx c x)).add ((dom_pauli (a x (k * (π / 8))).1 (g := nrI c x) (a x _).2).mul (sq_nonneg (xl c x)))).mul (c := 1 / 16) (by norm_num), fun φ χ t k => ?_⟩
  --> φ χ : Space → ℝ;  t : TF χ;  k : ∀ (y : Space), f y * φ y = χ y  ⊢ (long)
  rw [kernel F hc t]
  refine sum_le_sum fun x _ => mul_le_mul_of_nonneg_left (sum_le_sum fun n _ => ?_) (by norm_num)
  --> x : ℕ;  x✝¹ : x ∈ range nX;  n : ℕ;  x✝ : n ∈ range 16  ⊢ (long)
  generalize (n : ℝ) * (π / 8) = θ
  --> θ : ℝ  ⊢ (long)
  have e1 (u : Space → ℝ) : ip (fun y => u y * f y) φ = ip u χ := by simp only [ip, mul_assoc, k]
  have e2 (u v : Space → ℝ) : ip (fun y => v y * (u y * f y)) φ = ip (fun y => v y * u y) χ := by simp only [ip, mul_assoc, k]
  have p : _ ≤ nrI c x := (a x θ).2
  --> p : (ip (fun y => OI c (xI c x) 0 θ y * f y) fun y => OI c (xI c x) 0 θ y * f y) ≤ nrI c x  ⊢ (long)
  have q : _ ≤ nrA c x := (b x θ).2
  --> q : (ip (fun y => OI c (xA c x) (ga c x) θ y * f y) fun y => OI c (xA c x) (ga c x) θ y * f y) ≤ nrA c x
  --> ⊢ (long)
  simp only [e1, e2, nr]
  linear_combination (1 / 2) * mul_le_mul_of_nonneg_right (add_le_add p q) (by positivity : 0 ≤ ip (OI c (xI c x) 0 θ) χ ^ 2 + ip (OI c (xA c x) (ga c x) θ) χ ^ 2)
def SA (c : ℕ) (x : Cf N) (l β k : ℕ) := ∑ j, FP c l k (x j) * tb l β (ar (x j)) - if l = 0 ∧ β = 0 then bb c k else 0
def SQ (c : ℕ) (x : Cf N) := ∑ l ∈ range 4, ∑ β ∈ range 2, ∑ k ∈ range (rk c l), SA c x l β k ^ 2
lemma sq_av (a : ℕ → ℕ → ℝ) (γ C : ℝ) : av (fun θ => (∑ l ∈ range 4, (a l 0 * cos (l * θ + γ) + a l 1 * sin (l * θ + γ))) ^ 2 / 2 + C) ≤ C + (∑ l ∈ range 4, ∑ β ∈ range 2, a l β ^ 2 / dm l) / 2 := by
  choose R δ r0 r1 using fun l => polar (a l 0) (a l 1)
  --> R δ : ℕ → ℝ;  r0 : ∀ (l : ℕ), a l 0 = R l * cos (δ l);  r1 : ∀ (l : ℕ), a l 1 = R l * sin (δ l)
  have this (l : ℕ) (θ : ℝ) : a l 0 * cos (l * θ + γ) + a l 1 * sin (l * θ + γ) = R l * cos (l * θ + (γ - δ l)) := by rw [← add_sub_assoc, cos_sub, r0, r1]; /-> ⊢ R l * cos (δ l) * cos (↑l * θ + γ) + R l * sin (δ l) * sin (↑l * θ + γ) = R l * (cos (↑l * θ + γ) * cos (δ l) + sin (↑l * θ + γ) * sin (δ l)) -/ ring
  have e (l) : ∑ β ∈ range 2, a l β ^ 2 / dm l = R l ^ 2 / dm l := by
    simp only [sum_range_succ, sum_range_zero, r0, r1]; /-> ⊢ 0 + (R l * cos (δ l)) ^ 2 / dm l + (R l * sin (δ l)) ^ 2 / dm l = R l ^ 2 / dm l -/ linear_combination R l ^ 2 / dm l * cos_sq_add_sin_sq (δ l)
  simp only [this, e]
  --> ⊢ (av fun θ => (∑ x ∈ range 4, R x * cos (↑x * θ + (γ - δ x))) ^ 2 / 2 + C) ≤ C + (∑ x ∈ range 4, R x ^ 2 / dm x) / 2
  rw [((((AH.sum (range 4) fun l hl => AH.sum (range 4) fun m hm => (AH2 (m := l) (n := m) (by rw [mem_range] at hl; omega) (by rw [mem_range] at hm; omega) (γ - δ l) (γ - δ m)).mul (R l * R m)).mul (1 / 2)).add (.const C)).congr
    (fun θ => by simp only [sum_range_succ, sum_range_zero]; ring) rfl).2]
  --> ⊢ 1 / 2 * ∑ i ∈ range 4, ∑ i_1 ∈ range 4, R i * R i_1 * (((if i = i_1 then cos (γ - δ i - (γ - δ i_1)) else 0) + if i + i_1 = 0 then cos (γ - δ i + (γ - δ i_1)) else 0) / 2) + C ≤ …
  simp [sum_range_succ, dm_eq]; /-> ⊢ 2⁻¹ * (R 0 * R 0 * ((1 + cos (γ - δ 0 + (γ - δ 0))) / 2) + R 1 * R 1 * 2⁻¹ + R 2 * R 2 * 2⁻¹ + R 3 * R 3 * 2⁻¹) + C ≤ C + (R 0 ^ 2 + R 1 ^ 2 / 2 + R 2 ^ 2 / 2 + R 3 ^ 2 / 2) / 2 -/ linarith [mul_le_mul_of_nonneg_left (cos_le_one (γ - δ 0 + (γ - δ 0))) (sq_nonneg (R 0))]
lemma MM_le (F : Facts) (hc : c < 2) (x : Cf N) : MM c x ≤ mm c + SQ c x / 2 := by
  obtain ⟨a, ha⟩ : ∃ a : ℕ → ℕ → ℕ → ℝ, ∀ n l β, a n l β = ∑ k ∈ range (rk c l), xV c n l k * SA c x l β k := ⟨_, fun _ _ _ => rfl⟩
  have e (n θ) : ∑ j, FX c n θ (x j) - bx c n = ∑ l ∈ range 4, (a n l 0 * cos (l * θ + ga c n) + a n l 1 * sin (l * θ + ga c n)) := by
    have this (l β : ℕ) : a n l β = ∑ j, FV c n l (x j) * tb l β (ar (x j)) - if l = 0 ∧ β = 0 then ∑ k ∈ range (rk c l), xV c n l k * bb c k else 0 := by
      simp only [ha, SA, mul_sub, sum_sub_distrib, FV, mul_sum, sum_mul, mul_assoc]; rw [sum_comm]; /-> ⊢ (∑ y, ∑ x_1 ∈ range (rk c l), xV c n l x_1 * (FP c l x_1 (x y) * tb l β (ar (x y))) - ∑ x ∈ range (rk c l), xV c n l x * if l = 0 ∧ β = 0 then bb c x else 0) = ∑ j, ∑ x_1 ∈ range (rk c l), xV c n l x_1 * (FP c l x_1 (x j) * tb l β (ar (x j))) - … -/ split_ifs <;> simp
    have b (l : ℕ) : ∑ j, FV c n l (x j) * cos (l * θ + (ga c n - l * ar (x j))) = (∑ j, FV c n l (x j) * tb l 0 (ar (x j))) * cos (l * θ + ga c n) + (∑ j, FV c n l (x j) * tb l 1 (ar (x j))) * sin (l * θ + ga c n) := by
      simp only [sum_mul, ← sum_add_distrib]; /-> ⊢ … = ∑ x_1, (FV c n l (x x_1) * tb l 0 (ar (x x_1)) * cos (↑l * θ + ga c n) + FV c n l (x x_1) * tb l 1 (ar (x x_1)) * sin (↑l * θ + ga c n)) -/ exact sum_congr rfl fun _ _ => by rw [← add_sub_assoc, cos_sub, tb0, tb1]; /-> x✝¹ : Fin N;  x✝ : x✝¹ ∈ univ  ⊢ FV c n l (x x✝¹) * (cos (↑l * θ + ga c n) * cos (↑l * ar (x x✝¹)) + sin (↑l * θ + ga c n) * sin (↑l * ar (x x✝¹))) = FV c n l (x x✝¹) * cos (↑l * ar (x x✝¹)) * cos (↑l * θ + ga c n) + FV c n l (x x✝¹) * sin (↑l * ar (x x✝¹)) * sin (↑l * θ + ga c n) -/ ring
    simp only [FX]; rw [sum_comm]; simp only [b, this, bx]
    simp [sum_range_succ]; ring
  simp only [MM, e]
  --> ⊢ (∑ x ∈ range nX, av fun θ => (∑ l ∈ range 4, (a x l 0 * cos (↑l * θ + ga c x) + a x l 1 * sin (↑l * θ + ga c x))) ^ 2 / 2 + xl c x ^ 2 * (2 * nrI c x)) ≤ mm c + SQ c x / 2
  refine (sum_le_sum fun n _ => sq_av (a n) _ _).trans ?_
  --> ⊢ ∑ i ∈ range nX, (xl c i ^ 2 * (2 * nrI c i) + (∑ l ∈ range 4, ∑ β ∈ range 2, a i l β ^ 2 / dm l) / 2) ≤ mm c + SQ c x / 2
  rw [sum_add_distrib, ← sum_div, sum_comm]
  --> ⊢ ∑ x ∈ range nX, xl c x ^ 2 * (2 * nrI c x) + (∑ y ∈ range 4, ∑ x ∈ range nX, ∑ β ∈ range 2, a x y β ^ 2 / dm y) / 2 ≤ mm c + SQ c x / 2
  refine add_le_add le_rfl (div_le_div_of_nonneg_right (sum_le_sum fun l hl => ?_) two_pos.le)
  --> l : ℕ;  hl : l ∈ range 4
  --> ⊢ ∑ x ∈ range nX, ∑ β ∈ range 2, a x l β ^ 2 / dm l ≤ ∑ β ∈ range 2, ∑ k ∈ range (rk c l), SA c x l β k ^ 2
  rw [sum_comm]; refine sum_le_sum fun β _ => ?_
  --> β : ℕ;  x✝ : β ∈ range 2
  --> ⊢ ∑ x ∈ range nX, a x l β ^ 2 / dm l ≤ ∑ k ∈ range (rk c l), SA c x l β k ^ 2
  rw [← sum_div, div_le_iff₀ (dm_pos l), ← sub_nonneg]
  --> ⊢ 0 ≤ (∑ k ∈ range (rk c l), SA c x l β k ^ 2) * dm l - ∑ i ∈ range nX, a i l β ^ 2
  refine ((F.2.2.2.2.2.2.2.2.2.1.2 c hc).2.2.1 l (mem_range.1 hl) (SA c x l β)).trans_eq ?_
  --> ⊢ ∑ i ∈ range (rk c l), ∑ j ∈ range (rk c l), SA c x l β i * (fun k n => (if k = n then dm l else 0) - ∑ x ∈ range nX, xV c x l k * xV c x l n) i j * SA c x l β j = …
  simp only [mul_sub, sub_mul, sum_sub_distrib]; congr 1
  --> ⊢ ∑ x_1 ∈ range (rk c l), ∑ x_2 ∈ range (rk c l), (SA c x l β x_1 * if x_1 = x_2 then dm l else 0) * SA c x l β x_2 = …
  · rw [sum_mul]; /-> ⊢ … = ∑ i ∈ range (rk c l), SA c x l β i ^ 2 * dm l -/ exact sum_congr rfl fun k hk => by simp only [mul_ite, ite_mul, mul_zero, zero_mul, sum_ite_eq, hk, if_true]; /-> k : ℕ;  hk : k ∈ range (rk c l)  ⊢ SA c x l β k * dm l * SA c x l β k = SA c x l β k ^ 2 * dm l -/ ring
  --> ⊢ ∑ x_1 ∈ range (rk c l), ∑ x_2 ∈ range (rk c l), (SA c x l β x_1 * ∑ x ∈ range nX, xV c x l x_1 * xV c x l x_2) * SA c x l β x_2 = ∑ i ∈ range nX, a i l β ^ 2
  simp only [ha, sq, sum_mul_sum]; simp only [mul_sum, sum_mul]
  --> ⊢ ∑ x_1 ∈ range (rk c l), ∑ x_2 ∈ range (rk c l), ∑ i ∈ range nX, SA c x l β x_1 * (xV c i l x_1 * xV c i l x_2) * SA c x l β x_2 = ∑ x_1 ∈ range nX, ∑ i ∈ range (rk c l), ∑ j ∈ range (rk c l), xV c x_1 l i * SA c x l β i * (xV c x_1 l j * SA c x l β j)
  rw [sum_comm (s := range nX)]; refine sum_congr rfl fun k _ => ?_
  --> k : ℕ;  x✝ : k ∈ range (rk c l)
  --> ⊢ ∑ x_1 ∈ range (rk c l), ∑ i ∈ range nX, SA c x l β k * (xV c i l k * xV c i l x_1) * SA c x l β x_1 = ∑ x_1 ∈ range nX, ∑ j ∈ range (rk c l), xV c x_1 l k * SA c x l β k * (xV c x_1 l j * SA c x l β j)
  rw [sum_comm]; /-> ⊢ ∑ y ∈ range nX, ∑ x_1 ∈ range (rk c l), SA c x l β k * (xV c y l k * xV c y l x_1) * SA c x l β x_1 = … -/ exact sum_congr rfl fun _ _ => sum_congr rfl fun _ _ => by ring
theorem pair_sum' (F : Facts) (hc : c < 2) {N : ℕ} (hN : (9 - c : ℝ) = N) {x : Cf (N + 1)} (inj : ∀ i j, i ≠ j → x i ≠ x j)
    {A : Fin (N + 1) → Atom} (h : ∀ i, IsPt c (x i) (A i)) :
    SQ c x / 2 + ∑ i, (uT c (A i) + (A i).th * ∑ j, (A (i.succAbove j)).U) ≤ b2 c + ∑ i, LL * (A i).w * rep i x := …  -- left out, as it's much like another proof
end

section
open Numerics Real
variable {c i j : ℕ} {y : Space} {A : Atom} {Z E : ℝ}
lemma ZS_pos (F : Facts) : 0 < ZS := lt_of_lt_of_le (by norm_num) F.2.2.2.2.2.2.2.2.1.1
def PP (c : ℕ) (y : Space) := ck c * pw (fun i j => bl i j (pp c i j)) (fun _ => 0) y - eH c * ZS * V2 y
lemma E3_bl (q f) : E3 i j (fun y => q * bl i j f y) = vol i j * (q * ((f 0 0 + f 0 1 + f 1 0 + f 1 1) / 4)) := by
  have a (I : Iv) (a b) : I.E (fun x => lp (I.c x) a b) = (a + b) / 2 := (I.simpson (lp · a b) fun _ => by simp only [lp]; ring).trans (by simp only [lp]; /-> I : Iv;  a b : ℝ  ⊢ ((1 - 0) * a + 0 * b + 4 * ((1 - 1 / 2) * a + 1 / 2 * b) + ((1 - 1) * a + 1 * b)) / 6 = (a + b) / 2 -/ ring)
  have b (l) : (IZ j).E (fun z => bil l ((IZ j).c z) f) = lp l ((f 0 0 + f 0 1) / 2) ((f 1 0 + f 1 1) / 2) :=
    ((IZ j).simpson (bil l · f) fun _ => by simp only [bil, lp]; ring).trans (by simp only [bil, lp]; /-> l : ℝ  ⊢ ((1 - l) * ((1 - 0) * f 0 0 + 0 * f 0 1) + l * ((1 - 0) * f 1 0 + 0 * f 1 1) + 4 * ((1 - l) * ((1 - 1 / 2) * f 0 0 + 1 / 2 * f 0 1) + l * ((1 - 1 / 2) * f 1 0 + 1 / 2 * f 1 1)) + ((1 - l) * ((1 - 1) * f 0 0 + 1 * f 0 1) + l * ((1 - 1) * f 1 0 + 1 * f 1 1))) / 6 = (1 - l) * ((f 0 0 + f 0 1) / 2) + l * ((f 1 0 + f 1 1) / 2) -/ ring)
  simp only [E3, E2, bl, cy_ss, cy_z, (IT.const _).2, Iv.E_mul, ← IR_c, ← IZ_c, b, a]; /-> ⊢ vol i j * (q * (((f 0 0 + f 0 1) / 2 + (f 1 0 + f 1 1) / 2) / 2)) = … -/ ring
lemma ob {N : ℕ} (F : Facts) (hc : c < 2) {w : Space → ℝ} (cw : Continuous w) (f : ℕ → ℕ → ℕ → ℕ → ℝ) (h : ∀ i j y, In i j y → w y ≤ bl i j (f i j) y)
    (e : ∀ i j, wa c i j = (f i j 0 0 + f i j 0 1 + f i j 1 0 + f i j 1 1) / 4) : OX (N := N + 1) w (PP c) (MM c) := by
  obtain ⟨e0, c0, -⟩ := F.2.2.2.2.2.1 c hc
  --> e0 : 0 < eH c;  c0 : 0 < ck c
  have l := pw_LI (a := fun i j => bl i j (pp c i j)) (f := fun _ => 0) (fun _ _ => bl_cont _) continuous_const
  --> l : LI (pw (fun i j => bl i j (pp c i j)) fun x => 0)
  have L : LI (PP c) := (LI.cmul continuous_const l).sub (LI.cmul continuous_const LI_V2)
  refine ⟨L, fun g sg eg => ?_⟩
  --> g : Space → ℝ;  sg : ContDiff ℝ (↑⊤) g;  eg : ∀ (y : Space), g y ^ 2 = w y
  --> ⊢ ∃ q, Dom q (MM c) ∧ ∀ (φ : Space → ℝ), TF φ → 0 ≤ ((T1 fun y => g y * φ y) + Mn (PP c) fun y => g y * φ y) + q φ
  obtain ⟨q, q1, q2⟩ := exch (N := N) F hc sg.continuous f (by simpa only [eg] using h) e
  --> q : (Space → ℝ) → ℝ;  q1 : Dom q (MM c)
  --> q2 : ∀ (φ χ : Space → ℝ), TF χ → (∀ (y : Space), g y * φ y = χ y) → ck c * ∑ p ∈ range nP, ∑ β ∈ range 2, dm (hm c p) * (MO (GP c p) χ (hm c p) β * MO (YP c p) χ (hm c p) β) ≤ q φ
  refine ⟨q, q1, fun φ tφ => ?_⟩
  --> φ : Space → ℝ;  tφ : TF φ
  have t := tφ.mul sg
  --> t : TF fun x => g x * φ x
  have q3 := q2 φ _ t fun _ => rfl
  --> q3 : ck c * ∑ p ∈ range nP, ∑ β ∈ range 2, dm (hm c p) * (MO (GP c p) (fun x => g x * φ x) (hm c p) β * MO (YP c p) (fun x => g x * φ x) (hm c p) β) ≤ q φ
  generalize (fun y => g y * φ y) = χ at *
  --> χ : Space → ℝ;  t : TF χ
  --> q3 : ck c * ∑ p ∈ range nP, ∑ β ∈ range 2, dm (hm c p) * (MO (GP c p) χ (hm c p) β * MO (YP c p) χ (hm c p) β) ≤ q φ
  --> ⊢ 0 ≤ T1 χ + Mn (PP c) χ + q φ
  rw [(t.mn L).eq (((t.mn l).cmul (ck c)).sub ((t.mn LI_V2).cmul (eH c * ZS))) fun y => by unfold PP; /-> y : Space  ⊢ (ck c * pw (fun i j => bl i j (pp c i j)) (fun x => 0) y - eH c * ZS * V2 y) * χ y ^ 2 = ck c * (pw (fun i j => bl i j (pp c i j)) (fun x => 0) y * χ y ^ 2) - eH c * ZS * (V2 y * χ y ^ 2) -/ ring]
  --> ⊢ 0 ≤ T1 χ + (ck c * Mn (pw (fun i j => bl i j (pp c i j)) fun x => 0) χ - eH c * ZS * Mn V2 χ) + q φ
  have a := mul_nonneg c0.le (one_body F hc t)
  --> a : 0 ≤ ck c * (T1 χ + Mn (pw (fun i j => bl i j (pp c i j)) fun x => 0) χ + ∑ p ∈ range nP, ∑ β ∈ range 2, dm (hm c p) * (MO (GP c p) χ (hm c p) β * MO (YP c p) χ (hm c p) β))
  have b := mul_le_mul_of_nonneg_left (V2_le t) (mul_pos e0 (ZS_pos F)).le
  --> b : eH c * ZS * Mn V2 χ ≤ eH c * ZS * (8 * T1 χ)
  have d : ck c = 1 - 8 * eH c * ZS := rfl
  linear_combination a + b + q3 + T1 χ * d
lemma In.PP (h : In i j y) (F : Facts) (hc : c < 2) : PP c y + ZS * VV y ≤ bl i j (WW c i j) y := by
  obtain ⟨e0, c0, -⟩ := F.2.2.2.2.2.1 c hc
  --> e0 : 0 < eH c;  c0 : 0 < ck c
  have a (n) : 1 / ‖y - Rn n‖ ≤ bl i j (vb c i j (nz n)) y + eH c * (1 / ‖y - Rn n‖ ^ 2) := by
    unfold vb; split_ifs with k
    swap; /-> k : ¬dz j ^ 2 / 3 < min (Numerics.t0 i j (nz n)) (Numerics.t0 i (j + 1) (nz n))  ⊢ 1 / ‖y - Rn n‖ ≤ bl i j (fun a b => 1 / (4 * eH c)) y + eH c * (1 / ‖y - Rn n‖ ^ 2) -/ · rw [bl_c]; /-> ⊢ 1 / ‖y - Rn n‖ ≤ 1 / (4 * eH c) + eH c * (1 / ‖y - Rn n‖ ^ 2) -/ exact amg e0 _
    --> k : dz j ^ 2 / 3 < min (Numerics.t0 i j (nz n)) (Numerics.t0 i (j + 1) (nz n))
    --> ⊢ 1 / ‖y - Rn n‖ ≤ bl i j (fun a b => 1 / √(Numerics.t0 (i + a) (j + b) (nz n) - dz j ^ 2 / 4)) y + eH c * (1 / ‖y - Rn n‖ ^ 2)
    refine le_add_of_le_of_nonneg ?_ (by positivity)
    --> ⊢ 1 / ‖y - Rn n‖ ≤ bl i j (fun a b => 1 / √(Numerics.t0 (i + a) (j + b) (nz n) - dz j ^ 2 / 4)) y
    have p : ∀ a < 2, ∀ b < 2, 0 < Numerics.t0 (i + a) (j + b) (nz n) - dz j ^ 2 / 4 := fun a _ b hb => by
      --> a : ℕ;  x✝ : a < 2;  b : ℕ;  hb : b < 2  ⊢ 0 < Numerics.t0 (i + a) (j + b) (nz n) - dz j ^ 2 / 4
      have := gs_mono.monotone (Nat.le_add_right i a); have := sq_nonneg (dz j)
      --> this✝ : gs i ≤ gs (i + a);  this : 0 ≤ dz j ^ 2
      rw [lt_min_iff] at k
      --> k : dz j ^ 2 / 3 < Numerics.t0 i j (nz n) ∧ dz j ^ 2 / 3 < Numerics.t0 i (j + 1) (nz n)
      interval_cases b <;> simp only [Numerics.t0, add_zero] at k ⊢ <;> linarith [k.1, k.2]
    have q := (h.t0 (nz n)).2
    --> q : bl i j (fun a b => Numerics.t0 (i + a) (j + b) (nz n) - dz j ^ 2 / 4) y ≤ ss y + (y.ofLp 2 - nz n) ^ 2
    rw [ss, ← Rn_sq] at q
    --> q : bl i j (fun a b => Numerics.t0 (i + a) (j + b) (nz n) - dz j ^ 2 / 4) y ≤ ‖y - Rn n‖ ^ 2
    have r0 : 0 < ‖y - Rn n‖ := (norm_nonneg _).lt_of_ne' fun z => by rw [z] at q; /-> q : bl i j (fun a b => Numerics.t0 (i + a) (j + b) (nz n) - dz j ^ 2 / 4) y ≤ 0 ^ 2;  z : ‖y - Rn n‖ = 0  ⊢ False -/ linarith [h.pos p]
    generalize ‖y - Rn n‖ = r at *
    --> r : ℝ;  q : bl i j (fun a b => Numerics.t0 (i + a) (j + b) (nz n) - dz j ^ 2 / 4) y ≤ r ^ 2
    --> r0 : 0 < r  ⊢ 1 / r ≤ bl i j (fun a b => 1 / √(Numerics.t0 (i + a) (j + b) (nz n) - dz j ^ 2 / 4)) y
    refine h.jen (f := fun a b => Numerics.t0 (i + a) (j + b) (nz n) - dz j ^ 2 / 4) _ (-(1 / (2 * r ^ 3))) fun a ha b hb => ?_
    --> a : ℕ;  ha : a < 2;  b : ℕ;  hb : b < 2
    --> ⊢ 1 / r + -(1 / (2 * r ^ 3)) * (Numerics.t0 (i + a) (j + b) (nz n) - dz j ^ 2 / 4 - bl i j (fun a b => Numerics.t0 (i + a) (j + b) (nz n) - dz j ^ 2 / 4) y) ≤ …
    have s0 := sqrt_pos.2 (p a ha b hb); have s2 := sq_sqrt (p a ha b hb).le
    --> s0 : 0 < √(Numerics.t0 (i + a) (j + b) (nz n) - dz j ^ 2 / 4)
    --> s2 : √(Numerics.t0 (i + a) (j + b) (nz n) - dz j ^ 2 / 4) ^ 2 = Numerics.t0 (i + a) (j + b) (nz n) - dz j ^ 2 / 4
    generalize √(Numerics.t0 (i + a) (j + b) (nz n) - dz j ^ 2 / 4) = s at *
    --> s : ℝ;  s0 : 0 < s;  s2 : s ^ 2 = Numerics.t0 (i + a) (j + b) (nz n) - dz j ^ 2 / 4
    --> ⊢ 1 / r + -(1 / (2 * r ^ 3)) * (Numerics.t0 (i + a) (j + b) (nz n) - dz j ^ 2 / 4 - bl i j (fun a b => Numerics.t0 (i + a) (j + b) (nz n) - dz j ^ 2 / 4) y) ≤ 1 / s
    have : 1 / s = 1 / r - 1 / (2 * r ^ 3) * (s ^ 2 - r ^ 2) + (s - r) ^ 2 * (s + 2 * r) / (2 * r ^ 3 * s) := by field_simp; /-> ⊢ r ^ 3 * 2 = s * (r ^ 2 * 2 - (s ^ 2 - r ^ 2)) + (s - r) ^ 2 * (s + r * 2) -/ ring
    rw [← s2, this]
    --> ⊢ 1 / r + -(1 / (2 * r ^ 3)) * (s ^ 2 - …) ≤ 1 / r - 1 / (2 * r ^ 3) * (s ^ 2 - r ^ 2) + (s - r) ^ 2 * (s + 2 * r) / (2 * r ^ 3 * s)
    exact le_add_of_le_of_nonneg (by linarith [mul_le_mul_of_nonneg_left q (by positivity : 0 ≤ 1 / (2 * r ^ 3))]) (by positivity)
  have b := mul_le_mul_of_nonneg_left (nq_le a) (ZS_pos F).le
  --> b : ZS * ∑ n ∈ range 4, nq n * (1 / ‖y - Rn n‖) ≤ ZS * ∑ n ∈ range 4, nq n * (bl i j (vb c i j (nz n)) y + eH c * (1 / ‖y - Rn n‖ ^ 2))
  have d := bl_aff (i := i) (j := j) (y := y) 0 (ck c) (pp c i j)
  --> d : bl i j (fun a b => 0 + ck c * pp c i j a b) y = 0 + ck c * bl i j (pp c i j) y
  rw [zero_add] at d
  --> d : bl i j (fun a b => 0 + ck c * pp c i j a b) y = ck c * bl i j (pp c i j) y
  rw [BL.PP, h.pw, ← d]
  --> ⊢ bl i j (fun a b => 0 + ck c * pp c i j a b) y - eH c * ZS * V2 y + ZS * VV y ≤ bl i j (WW c i j) y
  simp only [pp, mul_div_cancel₀ _ c0.ne', VV, V2, bl, bil, lp, sum_range_succ, sum_range_zero] at b ⊢
  linear_combination b
lemma Far.PP (h : Far y) (F : Facts) (hc : c < 2) : PP c y ≤ 0 := by
  have : 0 ≤ V2 y := sum_nonneg fun n _ => by have := nq_pos n; /-> n : ℕ;  x✝ : n ∈ range 4;  this : 0 < nq n  ⊢ 0 ≤ nq n * (1 / ‖y - Rn n‖ ^ 2) -/ positivity
  rw [BL.PP, h.pw]; /-> ⊢ ck c * 0 - eH c * ZS * V2 y ≤ 0 -/ linarith [mul_nonneg (mul_pos (F.2.2.2.2.2.1 c hc).1 (ZS_pos F)).le this]
lemma z_le (y : Space) : |y 2| ≤ ‖y‖ := abs_le_of_sq_le_sq (by linarith [nss y, ss_nn y]) (norm_nonneg _)
lemma VV_far (h : 128 ≤ ‖y‖) : ‖y‖ * VV y ≤ 1.001 := by
  have r0 : 0 < ‖y‖ := by linarith
  obtain ⟨u, hu⟩ : ∃ u, y 2 = u * ‖y‖ ^ 2 := ⟨y 2 / ‖y‖ ^ 2, by field_simp⟩
  have u1 : |u| ≤ 1 / 128 := by
    have := z_le y
    --> this : |y.ofLp 2| ≤ ‖y‖
    rw [hu, abs_mul, abs_sq] at this
    --> this : |u| * ‖y‖ ^ 2 ≤ ‖y‖
    have : |u| * ‖y‖ ≤ 1 := le_of_mul_le_mul_right (by linarith) r0
    nlinarith [abs_nonneg u]
  obtain ⟨u2, u3⟩ := abs_le.1 u1
  --> u2 : -(1 / 128) ≤ u;  u3 : u ≤ 1 / 128
  have a (n) : ‖y‖ * (1 / ‖y - Rn n‖) ≤ 1 + u * nz n + 11 / 10 * (u * nz n) ^ 2 := by
    have x : u * nz n ≤ 1 / 11 := by simp only [nz]; /-> ⊢ (u * if n = 0 then 2.266 else if n = 1 then -2.683 else if n = 2 then -5.932 else 4.916) ≤ 1 / 11 -/ split_ifs <;> norm_num <;> linarith
    have l : ‖y‖ * (1 - u * nz n) ≤ ‖y - Rn n‖ := le_of_sq_le_sq (by
      --> ⊢ (‖y‖ * (1 - u * nz n)) ^ 2 ≤ ‖y - Rn n‖ ^ 2
      have e := nss y; have p := mul_nonneg (ss_nn y) (sq_nonneg (nz n))
      --> e : ‖y‖ ^ 2 = ss y + y.ofLp 2 ^ 2;  p : 0 ≤ ss y * nz n ^ 2
      rw [Rn_sq, ← ss]; rw [show ss y = ‖y‖ ^ 2 - y 2 ^ 2 by linarith, hu] at p ⊢
      --> p : 0 ≤ (‖y‖ ^ 2 - (u * ‖y‖ ^ 2) ^ 2) * nz n ^ 2
      --> ⊢ (‖y‖ * (1 - u * nz n)) ^ 2 ≤ ‖y‖ ^ 2 - (u * ‖y‖ ^ 2) ^ 2 + (u * ‖y‖ ^ 2 - nz n) ^ 2
      exact le_of_mul_le_mul_left (by linarith) (pow_pos r0 2)) (norm_nonneg _)
    generalize u * nz n = t at *
    --> t : ℝ;  x : t ≤ 1 / 11;  l : ‖y‖ * (1 - t) ≤ ‖y - Rn n‖
    --> ⊢ ‖y‖ * (1 / ‖y - Rn n‖) ≤ 1 + t + 11 / 10 * t ^ 2
    have p : 0 ≤ 1 + t + 11 / 10 * t ^ 2 := by nlinarith [sq_nonneg (t + 1 / 2)]
    rw [mul_one_div]; refine div_le_of_le_mul₀ (norm_nonneg _) p ?_
    --> ⊢ ‖y‖ ≤ (1 + t + 11 / 10 * t ^ 2) * ‖y - Rn n‖
    linarith [mul_le_mul_of_nonneg_left l p, mul_le_mul_of_nonneg_left x (mul_nonneg r0.le (sq_nonneg t))]
  have := nq_le a
  --> this : ∑ n ∈ range 4, nq n * (‖y‖ * (1 / ‖y - Rn n‖)) ≤ ∑ n ∈ range 4, nq n * (1 + u * nz n + 11 / 10 * (u * nz n) ^ 2)
  simp only [mul_left_comm _ ‖y‖, ← mul_sum] at this
  --> this : ‖y‖ * ∑ i ∈ range 4, nq i * (1 / ‖y - Rn i‖) ≤ ∑ n ∈ range 4, nq n * (1 + u * nz n + 11 / 10 * (u * nz n) ^ 2)
  refine le_trans this ?_
  --> ⊢ ∑ n ∈ range 4, nq n * (1 + u * nz n + 11 / 10 * (u * nz n) ^ 2) ≤ 1.001
  norm_num [sum_range_succ, nq, nz]; /-> ⊢ 4 / 9 * (1 + u * (1133 / 500) + 11 / 10 * (u * (1133 / 500)) ^ 2) + 1 / 3 * (1 + -(u * (2683 / 1000)) + 11 / 10 * (u * (2683 / 1000)) ^ 2) + 1 / 9 * (1 + -(u * (1483 / 250)) + 11 / 10 * (u * (1483 / 250)) ^ 2) + 1 / 9 * (1 + u * (1229 / 250) + 11 / 10 * (u * (1229 / 250)) ^ 2) ≤ 1001 / 1000 -/ nlinarith
def UF := pw (ni (UU 0)) fun _ => 0
def TH := pw (ni (th 0)) fun y => ft 0 * ‖y‖ ^ 2
lemma UF_LI : LI UF := pw_LI (fun _ _ => bl_cont _) continuous_const
lemma IsPt.nn (h : IsPt c y A) (F : Facts) (hc : c < 2) : 0 ≤ A.th ∧ 0 ≤ A.U := by
  rcases h with ⟨i, j, h, rfl⟩ | ⟨h, rfl⟩
  --> i j : ℕ;  h : In i j y  ⊢ 0 ≤ (cel c i j y).th ∧ 0 ≤ (cel c i j y).U
  · exact ⟨h.nn (g := fun a b => th c (i + a) (j + b)) fun _ _ _ _ => by simp only [th]; /-> x✝² : x✝³ < 2;  x✝ : x✝¹ < 2  ⊢ 0 ≤ ↑(tn c (j + x✝¹) (i + x✝³)) / 4194304 -/ positivity,
      h.nn (g := fun a b => UU c (i + a) (j + b)) fun _ _ _ _ => by simp only [UU]; /-> x✝² : x✝³ < 2;  x✝ : x✝¹ < 2  ⊢ 0 ≤ ↑(Un c (j + x✝¹) (i + x✝³)) / 4194304 -/ positivity⟩
  --> h : Far y  ⊢ 0 ≤ (far c y).th ∧ 0 ≤ (far c y).U
  · exact ⟨mul_nonneg (F.2.2.2.1 c hc).2.2.2.1 (sq_nonneg _), le_rfl⟩
lemma In.cw (h : In i j y) : (LL * (cel c i j y).w) ^ 2 = bl i j (fun a b => (LL * wp c (i + a) (j + b)) ^ 2) y := by
  simp only [cel, edge, mix, node, mul_pow]
  --> ⊢ LL ^ 2 * √(lp (lam i (ss y)) (√(lp (muz j (y.ofLp 2)) (wp c i j ^ 2) (wp c i (j + 1) ^ 2)) ^ 2) (√(lp (muz j (y.ofLp 2)) (wp c (i + 1) j ^ 2) (wp c (i + 1) (j + 1) ^ 2)) ^ 2)) ^ 2 = bl i j (fun a b => LL ^ 2 * wp c (i + a) (j + b) ^ 2) y
  rw [sq_sqrt (h.l.nn (sq_nonneg _) (sq_nonneg _))]
  --> ⊢ LL ^ 2 * lp (lam i (ss y)) … … = …
  simp only [sq_sqrt (h.m.nn (sq_nonneg _) (sq_nonneg _))]
  --> ⊢ LL ^ 2 * lp (lam i (ss y)) … … = …
  simp only [bl, bil, lp, add_zero]; ring
lemma IsPt.en (h : IsPt 1 y A) (F : Facts) : PP 1 y + ZS * VV y + mu 1 ≤ UF y + uT 1 A ∧ LL * A.w ≤ 1 / 2 := by
  rcases h with ⟨i, j, h, rfl⟩ | ⟨h, rfl⟩
  --> i j : ℕ;  h : In i j y
  --> ⊢ PP 1 y + ZS * VV y + mu 1 ≤ UF y + uT 1 (cel 1 i j y) ∧ LL * (cel 1 i j y).w ≤ 1 / 2
  · have G := F.2.2.2.2.2.2.1 i h.i' j h.j'
    --> G : ∀ a < 2, ∀ b < 2, 0 < wL i j a b ∧ (LL * wp 0 (i + a) (j + b)) ^ 2 ≤ 2 * wa 0 i j * wL i j a b - wa 0 i j ^ 2 ∧ th 0 (i + a) (j + b) ≤ wL i j a b ∧ tV * th 0 (i + a) (j + b) ≤ wL i j a b * ∑ n ∈ range 4, nq n * (1 / √(tx i j (nz n))) ∧ (LL * wp 1 (i + a) (j + b)) ^ 2 ≤ 1 / 4 ∧ WW 1 i j a b ≤ uE (i + a) (j + b) ∧ ∀ e < 2, ∀ x < 2, ∀ y < 2, 0 ≤ crs e i j a b x y + crs e i j x y a b
    constructor
    --> ⊢ PP 1 y + ZS * VV y + mu 1 ≤ UF y + uT 1 (cel 1 i j y)
    · have a := (h.PP F one_lt_two).trans (h.le fun a ha b hb => (G a ha b hb).2.2.2.2.2.1)
      --> a : PP 1 y + ZS * VV y ≤ bl i j (fun a b => uE (i + a) (j + b)) y
      have b := uT_cel (c := 1) h
      --> b : ni (ut 1) i j y ≤ uT 1 (cel 1 i j y)
      rw [UF, h.pw]; simp only [ni, bl, bil, lp, uE] at a b ⊢; linear_combination a + b
    --> ⊢ LL * (cel 1 i j y).w ≤ 1 / 2
    refine le_of_sq_le_sq ?_ (by norm_num)
    --> ⊢ (LL * (cel 1 i j y).w) ^ 2 ≤ (1 / 2) ^ 2
    rw [h.cw]; /-> ⊢ bl i j (fun a b => (LL * wp 1 (i + a) (j + b)) ^ 2) y ≤ (1 / 2) ^ 2 -/ exact (h.le fun a ha b hb => (G a ha b hb).2.2.2.2.1).trans (by rw [bl_c]; /-> ⊢ 1 / 4 ≤ (1 / 2) ^ 2 -/ norm_num)
  --> h : Far y  ⊢ PP 1 y + ZS * VV y + mu 1 ≤ UF y + uT 1 (far 1 y) ∧ LL * (far 1 y).w ≤ 1 / 2
  obtain ⟨-, -, -, -, a, b, d⟩ := F.2.2.2.2.2.2.2.1
  --> a : fu 1 = 0;  b : fg 1 = 0;  d : ZS / 127 + mu 1 ≤ 0
  obtain ⟨-, -, k0, -, k1, -⟩ := F.2.2.2.1 1 one_lt_two
  --> k0 : 0 ≤ fk 1;  k1 : 2 * 0.65 ^ 3 * fk 1 ≤ fg 1 ^ 2
  have k : fk 1 = 0 := by rw [b] at k1; norm_num at k1; /-> k1 : 2197 / 4000 * fk 1 ≤ 0 -/ linarith
  refine ⟨?_, by simp [far, k]⟩
  --> ⊢ PP 1 y + ZS * VV y + mu 1 ≤ UF y + uT 1 (far 1 y)
  have v : VV y ≤ 1 / 127 := by have := VV_far (h.norm F); norm_num at this; /-> this : ‖y‖ * VV y ≤ 1001 / 1000 -/ nlinarith [VV_nn y, h.norm F]
  rw [UF, h.pw, uT_far F one_lt_two, a, b]
  --> ⊢ PP 1 y + ZS * VV y + mu 1 ≤ 0 + (((9 - ↑1) * 0 - 0 ^ 2 / 2) * ‖y‖ ^ 2 + bb 1 0 * 0 * y.ofLp 2)
  linarith [h.PP F one_lt_two, mul_le_mul_of_nonneg_left v (ZS_pos F).le]
theorem boundE (F : Facts) (hZ : Z ≤ ZS) (hE : E ≤ tH - ZS * tV + CC) (σ : Fin 9 → Prop) : LB σ (fun y => vZ Z y + UF y) E := by
  refine certE' (ob F one_lt_two continuous_const (fun _ _ _ _ => 1) (by simp) (by norm_num [wa])) ((LI_vZ Z).add UF_LI) σ fun x inj => ?_
  --> x : Cf (7 + 1 + 1);  inj : ∀ (i j : Fin (7 + 1 + 1)), i ≠ j → x i ≠ x j
  --> ⊢ ∑ i, PP 1 (x i) + MM 1 x + E ≤ pot (fun x => vZ Z x + UF x) x
  choose A hA using fun i => ex_pt 1 (x i)
  --> A : Fin (7 + 1 + 1) → Atom;  hA : ∀ (i : Fin (7 + 1 + 1)), IsPt 1 (x i) (A i)
  have a := pair_sum' F one_lt_two (by norm_num) inj hA
  --> a : SQ 1 x / 2 + ∑ i, (uT 1 (A i) + (A i).th * ∑ j, (A (i.succAbove j)).U) ≤ b2 1 + ∑ i, LL * (A i).w * rep i x
  have b : ∑ i, (PP 1 (x i) + mu 1 + LL * (A i).w * rep i x) ≤ pot (fun y => vZ Z y + UF y) x + ∑ i, (uT 1 (A i) + (A i).th * ∑ j, (A (i.succAbove j)).U) := by
    rw [pot, ← sum_add_distrib]; refine sum_le_sum fun i _ => ?_
    --> i : Fin (7 + 1 + 1);  x✝ : i ∈ univ
    --> ⊢ PP 1 (x i) + mu 1 + LL * (A i).w * rep i x ≤ vZ Z (x i) + UF (x i) + rep i x / 2 + …
    obtain ⟨p, q⟩ := (hA i).en F
    --> p : PP 1 (x i) + ZS * VV (x i) + mu 1 ≤ UF (x i) + uT 1 (A i);  q : LL * (A i).w ≤ 1 / 2
    have := mul_nonneg ((hA i).nn F one_lt_two).1 (sum_nonneg (s := univ) fun j _ => ((hA (i.succAbove j)).nn F one_lt_two).2)
    --> this : 0 ≤ (A i).th * ∑ i_1, (A (i.succAbove i_1)).U
    unfold vZ; /-> ⊢ … ≤ -(Z * VV (x i)) + UF (x i) + rep i x / 2 + … -/ linarith [mul_le_mul_of_nonneg_right q (rep_nn i x), mul_le_mul_of_nonneg_right hZ (VV_nn (x i))]
  rw [sum_add_distrib, sum_add_distrib, show ∑ i : Fin 9, mu 1 = 9 * mu 1 by simp] at b
  --> b : ∑ x_1, PP 1 (x x_1) + 9 * mu 1 + ∑ x_1, LL * (A x_1).w * rep x_1 x ≤ …
  linarith [F.2.2.2.2.2.2.2.2.1.2.2, MM_le F one_lt_two x]
lemma ww_pos (F : Facts) (y) : 0 < ww y := by
  rcases where_ y with ⟨i, j, h⟩ | h
  --> i j : ℕ;  h : In i j y
  · exact (h.pos fun a ha b hb => (F.2.2.2.2.2.2.1 i h.i' j h.j' a ha b hb).1).trans_le (h.w F).1
  --> h : Far y
  · exact (mul_pos F.2.2.2.2.1.1 (pow_pos (by linarith [h.norm F]) 3)).trans_le (h.w F).1
lemma IsPt.eq (h : IsPt 0 y A) : A.th = TH y ∧ A.U = UF y := by
  rcases h with ⟨i, j, h, rfl⟩ | ⟨h, rfl⟩ <;> rw [TH, UF, h.pw, h.pw] <;> exact ⟨rfl, rfl⟩
lemma TH_le (F : Facts) (y) : TH y ≤ ww y ∧ ((∀ n, y ≠ Rn n) → tV * TH y ≤ ww y * VV y) := by
  rcases where_ y with ⟨i, j, h⟩ | h <;> rw [TH, h.pw]
  --> i j : ℕ;  h : In i j y
  --> ⊢ ni (th 0) i j y ≤ ww y ∧ ((∀ (n : ℕ), y ≠ Rn n) → tV * ni (th 0) i j y ≤ ww y * VV y)
  · have G := F.2.2.2.2.2.2.1 i h.i' j h.j'
    --> G : ∀ a < 2, ∀ b < 2, 0 < wL i j a b ∧ (LL * wp 0 (i + a) (j + b)) ^ 2 ≤ 2 * wa 0 i j * wL i j a b - wa 0 i j ^ 2 ∧ th 0 (i + a) (j + b) ≤ wL i j a b ∧ tV * th 0 (i + a) (j + b) ≤ wL i j a b * ∑ n ∈ range 4, nq n * (1 / √(tx i j (nz n))) ∧ (LL * wp 1 (i + a) (j + b)) ^ 2 ≤ 1 / 4 ∧ WW 1 i j a b ≤ uE (i + a) (j + b) ∧ ∀ e < 2, ∀ x < 2, ∀ y < 2, 0 ≤ crs e i j a b x y + crs e i j x y a b
    refine ⟨(h.le fun a ha b hb => (G a ha b hb).2.2.1).trans (h.w F).1, fun ne => ?_⟩
    --> ne : ∀ (n : ℕ), y ≠ Rn n  ⊢ tV * ni (th 0) i j y ≤ ww y * VV y
    have a := h.le fun a ha b hb => (G a ha b hb).2.2.2.1
    --> a : bl i j (fun a b => tV * th 0 (i + a) (j + b)) y ≤ bl i j (fun a b => wL i j a b * ∑ n ∈ range 4, nq n * (1 / √(tx i j (nz n)))) y
    have b : ∑ n ∈ range 4, nq n * (1 / √(tx i j (nz n))) ≤ VV y := nq_le fun n =>
      one_div_le_one_div_of_le (norm_pos_iff.2 (sub_ne_zero.2 (ne n))) (le_sqrt_of_sq_le (by rw [Rn_sq]; /-> n : ℕ  ⊢ y.ofLp 0 ^ 2 + y.ofLp 1 ^ 2 + (y.ofLp 2 - nz n) ^ 2 ≤ tx i j (nz n) -/ exact h.tx _))
    have d := mul_le_mul (h.w F).1 b (sum_nonneg fun n _ => by have := nq_pos n; positivity) (ww_pos F y).le
    --> d : bl i j (wL i j) y * ∑ n ∈ range 4, nq n * (1 / √(tx i j (nz n))) ≤ ww y * VV y
    simp only [ni, bl, bil, lp] at a d ⊢; linear_combination a + d
  --> h : Far y  ⊢ ft 0 * ‖y‖ ^ 2 ≤ ww y ∧ ((∀ (n : ℕ), y ≠ Rn n) → tV * (ft 0 * ‖y‖ ^ 2) ≤ ww y * VV y)
  obtain ⟨-, a, b, -⟩ := F.2.2.2.2.2.2.2.1
  --> a : ft 0 ≤ kw;  b : tV * ft 0 ≤ 0.95 * kw
  have r := h.norm F; have w := (h.w F).1; have k := mul_nonneg F.2.2.2.2.1.1.le (sq_nonneg ‖y‖)
  --> r : 128 ≤ ‖y‖;  w : kw * ‖y‖ ^ 3 ≤ ww y;  k : 0 ≤ kw * ‖y‖ ^ 2
  refine ⟨by linarith [mul_le_mul_of_nonneg_right a (sq_nonneg ‖y‖), mul_le_mul_of_nonneg_left r k], fun _ => ?_⟩
  --> x✝ : ∀ (n : ℕ), y ≠ Rn n  ⊢ tV * (ft 0 * ‖y‖ ^ 2) ≤ ww y * VV y
  have v : 0.95 ≤ ‖y‖ * VV y := by
    have := VV_lo (y := y) (by linarith)
    --> this : 1 / (‖y‖ + 6) ≤ VV y
    rw [div_le_iff₀ (by linarith)] at this
    --> this : 1 ≤ VV y * (‖y‖ + 6)
    norm_num; /-> ⊢ 19 / 20 ≤ ‖y‖ * VV y -/ nlinarith [VV_nn y]
  linear_combination mul_le_mul_of_nonneg_right b (sq_nonneg ‖y‖) + mul_le_mul_of_nonneg_left v k + mul_le_mul_of_nonneg_right w (VV_nn y)
lemma In.prod (h : In i j y) {u w W G I : ℕ → ℕ → ℝ} (H : ∀ a < 2, ∀ b < 2, ∀ x < 2, ∀ z < 2, 0 ≤ u a b - w a b * W x z - G a b * I x z / 8 + (u x z - w x z * W a b - G x z * I a b / 8)) :
    bl i j w y * bl i j W y + bl i j G y * bl i j I y / 8 ≤ bl i j u y := by
  have := h.nn fun a ha b hb => h.nn (H a ha b hb)
  --> this : 0 ≤ bl i j (fun a b => bl i j (fun a_1 b_1 => u a b - w a b * W a_1 b_1 - G a b * I a_1 b_1 / 8 + (u a_1 b_1 - w a_1 b_1 * W a b - G a_1 b_1 * I a b / 8)) y) y
  simp only [bl, bil, lp] at this ⊢; linear_combination 1 / 2 * this
lemma IsPt.K (h : IsPt 0 y A) (F : Facts) : ww y * (PP 0 y + ZS * VV y) + g1 ww y / (8 * ww y) + mu 0 ≤ uT 0 A + CC * A.th ∧ LL * A.w ≤ ww y := by
  have w0 := ww_pos F y
  --> w0 : 0 < ww y
  rcases h with ⟨i, j, h, rfl⟩ | ⟨h, rfl⟩ <;> obtain ⟨w1, w2, w3⟩ := h.w F
  --> i j : ℕ;  h : In i j y;  w1 : bl i j (wL i j) y ≤ ww y;  w2 : ww y ≤ bl i j (wU i j) y
  --> w3 : g1 ww y ≤ bl i j (wG i j) y
  --> ⊢ … ≤ uT 0 (cel 0 i j y) + CC * (cel 0 i j y).th ∧ LL * (cel 0 i j y).w ≤ ww y
  · have G := F.2.2.2.2.2.2.1 i h.i' j h.j'
    --> G : ∀ a < 2, ∀ b < 2, 0 < wL i j a b ∧ (LL * wp 0 (i + a) (j + b)) ^ 2 ≤ 2 * wa 0 i j * wL i j a b - wa 0 i j ^ 2 ∧ th 0 (i + a) (j + b) ≤ wL i j a b ∧ tV * th 0 (i + a) (j + b) ≤ wL i j a b * ∑ n ∈ range 4, nq n * (1 / √(tx i j (nz n))) ∧ (LL * wp 1 (i + a) (j + b)) ^ 2 ≤ 1 / 4 ∧ WW 1 i j a b ≤ uE (i + a) (j + b) ∧ ∀ e < 2, ∀ x < 2, ∀ y < 2, 0 ≤ crs e i j a b x y + crs e i j x y a b
    constructor
    --> ⊢ ww y * (PP 0 y + ZS * VV y) + g1 ww y / (8 * ww y) + mu 0 ≤ uT 0 (cel 0 i j y) + CC * (cel 0 i j y).th
    · have a := mul_le_mul_of_nonneg_left (h.PP F two_pos) w0.le
      --> a : ww y * (PP 0 y + ZS * VV y) ≤ ww y * bl i j (WW 0 i j) y
      have b : 1 / ww y ≤ bl i j (fun a b => 1 / wL i j a b) y := h.jen (f := wL i j) _ (-(1 / ww y ^ 2)) fun a ha b hb => by
        --> a : ℕ;  ha : a < 2;  b : ℕ;  hb : b < 2
        --> ⊢ 1 / ww y + -(1 / ww y ^ 2) * (wL i j a b - bl i j (wL i j) y) ≤ 1 / wL i j a b
        have p := (G a ha b hb).1
        --> p : 0 < wL i j a b
        rw [show 1 / wL i j a b = 1 / ww y - 1 / ww y ^ 2 * (wL i j a b - ww y) + (wL i j a b - ww y) ^ 2 / (ww y ^ 2 * wL i j a b) by field_simp; /-> ⊢ ww y ^ 2 = wL i j a b * (ww y - (wL i j a b - ww y)) + (wL i j a b - ww y) ^ 2 -/ ring]
        --> ⊢ … ≤ 1 / ww y - 1 / ww y ^ 2 * (wL i j a b - ww y) + (wL i j a b - ww y) ^ 2 / (ww y ^ 2 * wL i j a b)
        exact le_add_of_le_of_nonneg (by linarith [mul_le_mul_of_nonneg_left w1 (by positivity : 0 ≤ 1 / ww y ^ 2)]) (by positivity)
      have d := mul_le_mul w3 b (by positivity) (le_trans (by unfold g1; positivity) w3)
      --> d : g1 ww y * (1 / ww y) ≤ bl i j (wG i j) y * bl i j (fun a b => 1 / wL i j a b) y
      have p (e) (he : e < 2) := h.prod (u := fun a b => uK (i + a) (j + b)) (w := fun a b => if e = 0 then wU i j a b else wL i j a b) (W := WW 0 i j) (G := wG i j)
        (I := fun a b => 1 / wL i j a b) fun a ha b hb => (G a ha b hb).2.2.2.2.2.2 e he
      --> p : ∀ e < 2, bl i j (fun a b => if e = 0 then wU i j a b else wL i j a b) y * bl i j (WW 0 i j) y + bl i j (wG i j) y * bl i j (fun a b => 1 / wL i j a b) y / 8 ≤ bl i j (fun a b => uK (i + a) (j + b)) y
      have p0 := p 0 two_pos; have p1 := p 1 one_lt_two
      --> p0 : bl i j (fun a b => if 0 = 0 then wU i j a b else wL i j a b) y * bl i j (WW 0 i j) y + bl i j (wG i j) y * bl i j (fun a b => 1 / wL i j a b) y / 8 ≤ bl i j (fun a b => uK (i + a) (j + b)) y
      --> p1 : bl i j (fun a b => if 1 = 0 then wU i j a b else wL i j a b) y * bl i j (WW 0 i j) y + bl i j (wG i j) y * bl i j (fun a b => 1 / wL i j a b) y / 8 ≤ bl i j (fun a b => uK (i + a) (j + b)) y
      simp only [if_true, one_ne_zero, if_false] at p0 p1
      --> p0 : bl i j (fun a b => wU i j a b) y * bl i j (WW 0 i j) y + … ≤ …
      --> p1 : bl i j (fun a b => wL i j a b) y * bl i j (WW 0 i j) y + … ≤ …
      have e : bl i j (fun a b => uK (i + a) (j + b)) y = ni (ut 0) i j y + CC * (cel 0 i j y).th - mu 0 := by
        simp only [ni, bl, bil, cel, edge, mix, node, lp, uK, add_zero]; ring
      have u := uT_cel (c := 0) h
      --> u : ni (ut 0) i j y ≤ uT 0 (cel 0 i j y)
      rw [show g1 ww y / (8 * ww y) = g1 ww y * (1 / ww y) / 8 by ring]
      --> ⊢ ww y * (PP 0 y + ZS * VV y) + g1 ww y * (1 / ww y) / 8 + mu 0 ≤ uT 0 (cel 0 i j y) + CC * (cel 0 i j y).th
      rcases le_total 0 (bl i j (WW 0 i j) y) with s | s
      --> s : 0 ≤ bl i j (WW 0 i j) y
      · linarith [mul_le_mul_of_nonneg_right w2 s]
      --> s : bl i j (WW 0 i j) y ≤ 0
      · linarith [mul_le_mul_of_nonpos_right w1 s]
    --> ⊢ LL * (cel 0 i j y).w ≤ ww y
    refine (le_of_sq_le_sq ?_ (h.pos fun a ha b hb => (G a ha b hb).1).le).trans w1
    --> ⊢ (LL * (cel 0 i j y).w) ^ 2 ≤ bl i j (wL i j) y ^ 2
    rw [h.cw]; refine (h.le fun a ha b hb => (G a ha b hb).2.1).trans ?_
    --> ⊢ bl i j (fun a b => 2 * wa 0 i j * wL i j a b - wa 0 i j ^ 2) y ≤ bl i j (wL i j) y ^ 2
    have := sq_nonneg (bl i j (wL i j) y - wa 0 i j)
    --> this : 0 ≤ (bl i j (wL i j) y - wa 0 i j) ^ 2
    simp only [bl, bil, lp] at this ⊢; /-> this : 0 ≤ ((1 - lam i (ss y)) * ((1 - muz j (y.ofLp 2)) * wL i j 0 0 + muz j (y.ofLp 2) * wL i j 0 1) + lam i (ss y) * ((1 - muz j (y.ofLp 2)) * wL i j 1 0 + muz j (y.ofLp 2) * wL i j 1 1) - wa 0 i j) ^ 2  ⊢ (long) -/ linear_combination this
  --> h : Far y;  w1 : kw * ‖y‖ ^ 3 ≤ ww y;  w2 : ww y ≤ 1.001 * (kw * ‖y‖ ^ 3)
  --> w3 : g1 ww y ≤ 9 * kw ^ 2 * ‖y‖ ^ 4
  --> ⊢ … ≤ uT 0 (far 0 y) + CC * (far 0 y).th ∧ LL * (far 0 y).w ≤ ww y
  obtain ⟨a, -, -, b, -⟩ := F.2.2.2.2.2.2.2.1
  --> a : LL * fk 0 ≤ kw
  --> b : (|bb 0 0 * fg 0| + 9 / 8 * kw) / 128 + |mu 0| / 16384 + 1.003 * kw * ZS ≤ 9 * fu 0 - fg 0 ^ 2 / 2 + CC * ft 0
  have r := h.norm F; have k := F.2.2.2.2.1.1; have z := ZS_pos F
  --> r : 128 ≤ ‖y‖;  k : 0 < kw;  z : 0 < ZS
  refine ⟨?_, by simp only [far]; /-> ⊢ LL * (fk 0 * ‖y‖ ^ 3) ≤ ww y -/ linarith [mul_le_mul_of_nonneg_right a (by positivity : 0 ≤ ‖y‖ ^ 3)]⟩
  --> ⊢ ww y * (PP 0 y + ZS * VV y) + g1 ww y / (8 * ww y) + mu 0 ≤ uT 0 (far 0 y) + CC * (far 0 y).th
  have g : g1 ww y / (8 * ww y) ≤ 9 / 8 * kw * ‖y‖ := by
    rw [div_le_iff₀ (by positivity)]; /-> ⊢ g1 ww y ≤ 9 / 8 * kw * ‖y‖ * (8 * ww y) -/ linarith [mul_le_mul_of_nonneg_left w1 (by positivity : 0 ≤ kw * ‖y‖)]
  have p1 := mul_le_mul_of_nonneg_left (h.PP F two_pos) w0.le
  --> p1 : ww y * PP 0 y ≤ ww y * 0
  have p2 := mul_le_mul_of_nonneg_right w2 (mul_nonneg z.le (VV_nn y))
  --> p2 : ww y * (ZS * VV y) ≤ 1.001 * (kw * ‖y‖ ^ 3) * (ZS * VV y)
  have p0 : 0 ≤ kw * ZS * ‖y‖ ^ 2 := by positivity
  have p3 := mul_le_mul_of_nonneg_left (VV_far r) p0
  --> p3 : kw * ZS * ‖y‖ ^ 2 * (‖y‖ * VV y) ≤ kw * ZS * ‖y‖ ^ 2 * 1.001
  have p4 := mul_le_mul_of_nonneg_right b (sq_nonneg ‖y‖)
  --> p4 : ((|bb 0 0 * fg 0| + 9 / 8 * kw) / 128 + |mu 0| / 16384 + 1.003 * kw * ZS) * ‖y‖ ^ 2 ≤ (9 * fu 0 - fg 0 ^ 2 / 2 + CC * ft 0) * ‖y‖ ^ 2
  have p5 := mul_le_mul_of_nonneg_left r (by positivity : 0 ≤ (|bb 0 0 * fg 0| + 9 / 8 * kw) * ‖y‖)
  --> p5 : (|bb 0 0 * fg 0| + 9 / 8 * kw) * ‖y‖ * 128 ≤ (|bb 0 0 * fg 0| + 9 / 8 * kw) * ‖y‖ * ‖y‖
  have p6 := mul_le_mul_of_nonneg_left (pow_le_pow_left₀ (by norm_num) r 2) (abs_nonneg (mu 0))
  --> p6 : |mu 0| * 128 ^ 2 ≤ |mu 0| * ‖y‖ ^ 2
  have p7 := mul_le_mul_of_nonneg_left (z_le y) (abs_nonneg (bb 0 0 * fg 0))
  --> p7 : |bb 0 0 * fg 0| * |y.ofLp 2| ≤ |bb 0 0 * fg 0| * ‖y‖
  rw [← abs_mul] at p7
  --> p7 : |bb 0 0 * fg 0 * y.ofLp 2| ≤ |bb 0 0 * fg 0| * ‖y‖
  rw [uT_far F two_pos, Nat.cast_zero]; simp only [far]
  --> ⊢ … ≤ ((9 - 0) * fu 0 - fg 0 ^ 2 / 2) * ‖y‖ ^ 2 + bb 0 0 * fg 0 * y.ofLp 2 + CC * (ft 0 * ‖y‖ ^ 2)
  linarith [(abs_le.1 p7).1, le_abs_self (mu 0)]
theorem boundK (F : Facts) (z : 0 < Z) (hZ : Z ≤ ZS) (h : LB (sp 9 5) (vZ Z) E) : LB (sp 10 5) (vZ Z) E := by
  have w0 := ww_pos F
  --> w0 : ∀ (y : Space), 0 < ww y
  refine certK' (C := CC - (ZS - Z) * tV) (θ := fun y => TH y / ww y) (ob F two_pos ww_sm.continuous wU (fun i j y h => (h.w F).2.1) (by simp [wa])) (LI_vZ Z) _ ww_sm w0 UF_LI
    ((pw_meas (fun _ _ => bl_cont _) (by fun_prop)).div ww_sm.continuous.measurable) (fun y => ?_) (fun i => ?_) (fun i => boundE F hZ (by linarith [trial_le F z h]) _) ?_
  --> y : Space  ⊢ 0 ≤ TH y / ww y ∧ TH y / ww y ≤ 1
  · obtain ⟨A, a⟩ := ex_pt 0 y
    --> A : Atom;  a : IsPt 0 y A
    exact ⟨div_nonneg (a.eq.1 ▸ (a.nn F two_pos).1) (w0 y).le, (div_le_one (w0 y)).2 (TH_le F y).1⟩
  --> i : Fin (8 + 1 + 1)  ⊢ LB (sp 10 5 ∘ i.succAbove) (vZ Z) E
  · refine h.perm (LI_vZ Z) (if i.val < 5 then Fin.revPerm else 1) ?_
    --> ⊢ ∀ (i_1 j : Fin 9), (sp 9 5 ((if ↑i < 5 then Fin.revPerm else 1) i_1) ↔ sp 9 5 ((if ↑i < 5 then Fin.revPerm else 1) j)) → ((sp 10 5 ∘ i.succAbove) i_1 ↔ (sp 10 5 ∘ i.succAbove) j)
    simp only [sp, Function.comp]; revert i; /-> ⊢ ∀ (i : Fin (8 + 1 + 1)) (i_1 j : Fin 9), (↑… < 5 ↔ ↑… < 5) → (↑(i.succAbove i_1) < 5 ↔ ↑(i.succAbove j) < 5) -/ decide +kernel
  --> ⊢ ∀ᵐ (x : Cf (8 + 1 + 1)), MM 0 x + ∑ i, (ww (x i) * PP 0 (x i) + g1 ww (x i) / (8 * ww (x i))) ≤ ∑ i, ww (x i) * (vZ Z (x i) + rep i x + TH (x i) / ww (x i) * (CC - (ZS - Z) * tV - ∑ j, UF (x (i.succAbove j))))
  have ne : ∀ᵐ x : Cf 10, ∀ i n, x i ≠ Rn n := ae_all_iff.2 fun i => ae_all_iff.2 fun n => Measure.ae_eval_ne _ i _
  filter_upwards [ne, ae_inj] with x ne inj
  --> x : Cf (8 + 1 + 1);  ne : ∀ (i : Fin 10) (n : ℕ), x i ≠ Rn n
  --> inj : ∀ (i j : Fin (8 + 1 + 1)), i ≠ j → x i ≠ x j
  choose A hA using fun i => ex_pt 0 (x i)
  --> A : Fin (8 + 1 + 1) → Atom;  hA : ∀ (i : Fin (8 + 1 + 1)), IsPt 0 (x i) (A i)
  have a := pair_sum' F two_pos (by norm_num) inj hA
  --> a : SQ 0 x / 2 + ∑ i, (uT 0 (A i) + (A i).th * ∑ j, (A (i.succAbove j)).U) ≤ b2 0 + ∑ i, LL * (A i).w * rep i x
  have b : ∑ i, (ww (x i) * PP 0 (x i) + g1 ww (x i) / (8 * ww (x i)) + mu 0 + LL * (A i).w * rep i x) ≤
      ∑ i, ww (x i) * (vZ Z (x i) + rep i x + TH (x i) / ww (x i) * (CC - (ZS - Z) * tV - ∑ j, UF (x (i.succAbove j)))) + ∑ i, (uT 0 (A i) + (A i).th * ∑ j, (A (i.succAbove j)).U) := by
    rw [← sum_add_distrib]; refine sum_le_sum fun i _ => ?_
    --> i : Fin (8 + 1 + 1);  x✝ : i ∈ univ  ⊢ … + LL * (A i).w * rep i x ≤ … + …
    obtain ⟨p, q⟩ := (hA i).K F
    --> p : ww (x i) * (PP 0 (x i) + ZS * VV (x i)) + g1 ww (x i) / (8 * ww (x i)) + mu 0 ≤ uT 0 (A i) + CC * (A i).th
    --> q : LL * (A i).w ≤ ww (x i)
    simp only [(hA _).eq] at p ⊢
    --> p : ww (x i) * (PP 0 (x i) + ZS * VV (x i)) + g1 ww (x i) / (8 * ww (x i)) + mu 0 ≤ uT 0 (A i) + CC * TH (x i)
    --> ⊢ … ≤ … + (uT 0 (A i) + TH (x i) * ∑ j, UF (x (i.succAbove j)))
    rw [mul_add (ww (x i)) (vZ Z (x i) + rep i x), ← mul_assoc (ww (x i)), mul_div_cancel₀ _ (w0 _).ne']
    --> ⊢ … ≤ ww (x i) * (vZ Z (x i) + rep i x) + TH (x i) * … + …
    unfold vZ; /-> ⊢ … ≤ ww (x i) * (-(Z * VV (x i)) + rep i x) + … + … -/ linarith [mul_le_mul_of_nonneg_right q (rep_nn i x), mul_le_mul_of_nonneg_left ((TH_le F (x i)).2 (ne i)) (sub_nonneg.2 hZ)]
  rw [sum_add_distrib, sum_add_distrib, show ∑ i : Fin 10, mu 0 = 10 * mu 0 by simp] at b
  --> b : ∑ x_1, (ww (x x_1) * PP 0 (x x_1) + g1 ww (x x_1) / (8 * ww (x x_1))) + 10 * mu 0 + ∑ x_1, LL * (A x_1).w * rep x_1 x ≤ …
  linarith [F.2.2.2.2.2.2.2.2.1.2.1, MM_le F two_pos x]
lemma binds (z : 0 < Z) : (molecule 10 5 (scaled Z)).groundEnergy < (molecule 9 5 (scaled Z)).groundEnergy ↔ GE (sp 10 5) (vZ Z) < GE (sp 9 5) (vZ Z) := by
  have e (y) : ((scaled Z).map fun n => n.1 / ‖y - n.2‖).sum = -vZ Z y := by
    simp [scaled, nuclei, vZ, VV, sum_range_succ, nq, Rn, nz]; /-> ⊢ Z * 4 / 9 / ‖y - !₂[0, 0, 2.266]‖ + (Z * 3 / 9 / ‖y - !₂[0, 0, -2.683]‖ + (Z / 9 / ‖y - !₂[0, 0, -5.932]‖ + Z / 9 / ‖y - !₂[0, 0, 4.916]‖)) = Z * (4 / 9 * ‖y - !₂[0, 0, 2.266]‖⁻¹ + 3 / 9 * ‖y - !₂[0, 0, -2.683]‖⁻¹ + 9⁻¹ * ‖y - !₂[0, 0, -5.932]‖⁻¹ + 9⁻¹ * ‖y - !₂[0, 0, 4.916]‖⁻¹) -/ ring
  rw [ground_eq (tail z) 5 _ e, ground_eq (tail z) 5 _ e, add_lt_add_iff_right]
theorem final (F : Facts) {a b : ℝ} (ha : a ≤ ZS) (hb : 9 < b) : Claim a ∧ ¬Claim b := by
  have z : 0 < (9 + b) / 2 := by linarith
  have m : (9 + b) / 2 ∈ {Z : ℝ | 0 < Z ∧ (molecule 10 5 (scaled Z)).groundEnergy < (molecule 9 5 (scaled Z)).groundEnergy} := by
    refine ⟨z, (binds z).2 ?_⟩
    --> ⊢ GE (sp 10 5) (vZ ((9 + b) / 2)) < GE (sp 9 5) (vZ ((9 + b) / 2))
    have e : sp 9 5 = sp 10 5 ∘ (Fin.last 9).succAbove := by ext i; /-> i : Fin 9  ⊢ sp 9 5 i ↔ (sp 10 5 ∘ (Fin.last 9).succAbove) i -/ simp only [sp, Function.comp, Fin.succAbove_last, Fin.val_castSucc]
    rw [e]; /-> ⊢ GE (sp 10 5) (vZ ((9 + b) / 2)) < GE (sp 10 5 ∘ (Fin.last 9).succAbove) (vZ ((9 + b) / 2)) -/ exact zhislin (tail z) _ (by push_cast; linarith) _
  refine ⟨le_csInf ⟨_, m⟩ fun Z h => ha.trans (le_of_not_ge fun k => ?_), not_le.2 ((csInf_le ⟨0, fun _ h => h.1.le⟩ m).trans_lt (by linarith))⟩
  --> Z : ℝ
  --> h : Z ∈ {Z | 0 < Z ∧ (molecule 10 5 (scaled Z)).groundEnergy < (molecule 9 5 (scaled Z)).groundEnergy}
  --> k : Z ≤ ZS  ⊢ False
  exact ((binds h.1).1 h.2).not_ge ((tail h.1).iff.1 (boundK F h.1 k ((tail h.1).iff.2 le_rfl)))
end

end BL
end

theorem main : Facts → Claim (6.87000) ∧ ¬Claim (9.00000000000000000001) :=
  fun F => BL.final F (le_trans (by norm_num) F.2.2.2.2.2.2.2.2.1.1) (by norm_num)
```
